# H₄O²⁺: mean of 4 levels: bounds proved in Lean

## Problem

I want rigorous lower and upper bounds on the mean of the 4 lowest energy levels, in hartree, of the cluster H₄O²⁺ with one O–H bond stretched to about 1.5 times its length, among states with total spin 0 and a wave function that is even under (x, y, z) → (x, z, y). Levels are counted with their spatial degeneracy, and each spin multiplet counts once. The Hamiltonian is the nonrelativistic Coulomb one, with fixed point nuclei, and the energy includes their repulsion. The Lean file below gives their positions in bohr.

## Result

The exact value is between -76.7021 and -76.14832. The bounds differ by 0.72% of the size of the lower one.

## The claim in Lean 4

```lean
import Mathlib

open MeasureTheory

abbrev Space := EuclideanSpace ℝ (Fin 3)

/-- `N` quantum particles: their masses, their potential energy, and a condition on their wave function. -/
structure Particles (N : ℕ) where
  mass : Fin N → ℝ
  potential : (Fin N → Space) → ℝ
  Allowed : ((Fin N → Space) → ℝ) → Prop

def Particles.IsState {N : ℕ} (S : Particles N) (ψ : (Fin N → Space) → ℝ) : Prop :=
  ContDiff ℝ (⊤ : ℕ∞) ψ ∧ HasCompactSupport ψ ∧ S.Allowed ψ ∧ ∫ x, ψ x ^ 2 = 1

noncomputable def kinetic {N : ℕ} (mass : Fin N → ℝ) (ψ : (Fin N → Space) → ℝ)
    (x : Fin N → Space) : ℝ :=
  ∑ i, ∑ k, fderiv ℝ ψ x (Pi.single i (EuclideanSpace.single k 1)) ^ 2 / (2 * mass i)

noncomputable def Particles.energy {N : ℕ} (S : Particles N) (ψ : (Fin N → Space) → ℝ) : ℝ :=
  ∫ x, (kinetic S.mass ψ x + S.potential x * ψ x ^ 2)

noncomputable def Particles.groundEnergy {N : ℕ} (S : Particles N) : ℝ :=
  sInf (S.energy '' {ψ | S.IsState ψ})

/-- The Pauli principle for electrons, of which the first `up` have spin up and the rest spin down. -/
def Pauli {N : ℕ} (up : ℕ) (ψ : (Fin N → Space) → ℝ) : Prop :=
  ∀ i j : Fin N, i ≠ j → (i.val < up ↔ j.val < up) → ∀ x, ψ (x ∘ Equiv.swap i j) = -ψ x

/-- The Coulomb energy of electrons at `x`, among nuclei given as (charge, position). -/
noncomputable def coulomb {N : ℕ} (nuclei : List (ℝ × Space)) (x : Fin N → Space) : ℝ :=
  ∑ i, ((∑ j ∈ Finset.Iio i, 1 / ‖x i - x j‖) - (nuclei.map fun n => n.1 / ‖x i - n.2‖).sum)

/-- The Coulomb repulsion of the nuclei, with each pair counted once. -/
noncomputable def nuclearRepulsion : List (ℝ × Space) → ℝ
  | [] => 0
  | n :: rest => (rest.map fun m => n.1 * m.1 / ‖n.2 - m.2‖).sum + nuclearRepulsion rest

/-- `N` electrons, `up` of them with spin up, among fixed nuclei. -/
noncomputable def molecule (N up : ℕ) (nuclei : List (ℝ × Space)) : Particles N where
  mass _ := 1
  potential x := coulomb nuclei x + nuclearRepulsion nuclei
  Allowed := Pauli up

/-- The same particles, with a further condition on their wave function. -/
def Particles.restrict {N : ℕ} (S : Particles N) (P : ((Fin N → Space) → ℝ) → Prop) : Particles N :=
  { S with Allowed := fun ψ => S.Allowed ψ ∧ P ψ }

/-- The same particles, with `V` added to their potential energy. -/
def Particles.perturb {N : ℕ} (S : Particles N) (V : (Fin N → Space) → ℝ) : Particles N :=
  { S with potential := fun x => S.potential x + V x }

/-- The energy levels, by the min-max principle. They are counted from 0, with multiplicity. -/
noncomputable def Particles.level {N : ℕ} (S : Particles N) (k : ℕ) : ℝ :=
  sInf {E | ∃ ψ : Fin (k + 1) → (Fin N → Space) → ℝ, ∀ c : Fin (k + 1) → ℝ, ∑ a, c a ^ 2 = 1 →
    S.IsState (∑ a, c a • ψ a) ∧ S.energy (∑ a, c a • ψ a) ≤ E}

noncomputable def mean {N : ℕ} (f ψ : (Fin N → Space) → ℝ) : ℝ :=
  ∫ x, f x * ψ x ^ 2

/-- The value of `A` in the ground state, or its least value if there are several: the lower limit of
`A ψ` as the energy of `ψ` tends to the lowest. -/
noncomputable def Particles.groundValue {N : ℕ} (S : Particles N) (A : ((Fin N → Space) → ℝ) → ℝ) : ℝ :=
  sSup {a | ∃ ε > 0, ∀ ψ, S.IsState ψ → S.energy ψ ≤ S.groundEnergy + ε → a ≤ A ψ}

/-- Fock's condition that the spin can't be raised. With `Pauli up`, it makes the total spin exactly `up - N / 2`. -/
def PureSpin {N : ℕ} (up : ℕ) (ψ : (Fin N → Space) → ℝ) : Prop :=
  ∀ j : Fin N, up ≤ j.val → ∀ x, ψ x = ∑ i : Fin N with i.val < up, ψ (x ∘ Equiv.swap i j)

/-- Applying `g` to all the positions at once multiplies `ψ` by `s`. -/
def HasSign {N : ℕ} (g : Space → Space) (s : ℝ) (ψ : (Fin N → Space) → ℝ) : Prop :=
  ∀ x, ψ (g ∘ x) = s * ψ x

noncomputable def nuclei : List (ℝ × Space) :=
  [(8, !₂[-0.048, -0.048, -0.048]), (1, !₂[-1.2, 1.104, -1.2]), (1, !₂[1.104, -1.2, -1.2]),
   (1, !₂[1.68, 1.68, 1.68]), (1, !₂[-1.2, -1.2, 1.104])]

noncomputable def states : Particles 10 :=
  (molecule 10 5 nuclei).restrict fun ψ =>
    PureSpin 5 ψ ∧
    HasSign (fun r => !₂[r 0, r 2, r 1]) 1 ψ

noncomputable def quantity : ℝ :=
  (∑ k ∈ Finset.range 4, states.level k) / 4

def Claim (bound : ℝ) : Prop :=
  bound ≤ quantity
```

## Numerical facts

These assertions were checked in ball arithmetic. The proof assumes them, as the proposition `Facts` about exact real numbers, with their definitions in the namespace `Numerics`. A body of `...` stands for an array in the certificate.

```python
# Left out here: 93 repetitive lines, which define qm_gauss_derivative, qm_gauss_coefficient, qm_boys_down, qm_hermite_coulomb, qm_expansion, qm_product, qm_overlap, qm_slopes, qm_triple, qm_oscillator, qm_cell, qm_below_gaussian and more.

def f0(x: Real) -> Real:
    return 2 / sqrt(pi) * boys(0, x) if x < 0.0000001234 else erf(sqrt(x)) / sqrt(x)
# The mean of 1 / |x| over the cloud exp(-|x - R|^2 / s), where r = |R|^2.
def cf(s: Real, r: Real) -> Real:
    return f0(r / s) / sqrt(s)

def wc(k: Nat) -> Real: ...
# The mean of the polynomial sum wc(k) |x|^k over the same cloud.
isp = 1 / sqrt(pi)
def om(s: Real, r: Real) -> Real:
    mi = cf(s, r)
    ee = isp * sqrt(s) * exp(-(r / s))
    hs = s / 2
    m1 = (r + hs) * mi + ee
    p1 = r * m1 + hs * ((r - hs) * mi + ee)
    m3 = p1 + 4 * hs * m1
    p3 = r * m3 + 3 * hs * p1
    m5 = p3 + 6 * hs * m3
    m7 = r * m5 + hs * (5 * p3 + 8 * m5)
    m2 = r + 3 * hs
    p2 = r * (m2 + s)
    m4 = p2 + 5 * hs * m2
    m6 = r * m4 + hs * (4 * p2 + 7 * m4)
    return wc(0) + wc(1) * m1 + wc(2) * m2 + wc(3) * m3 + wc(4) * m4 + wc(5) * m5 + wc(6) * m6 + wc(7) * m7

# The primitive Gaussians exp(-ea |x - ex|^2), and how the permutations of the axes act on them.
def size(k: Nat) -> Nat: ...
def ea(i: Nat) -> Real: ...
def exd(i: Nat, k: Nat) -> Real: ...
def pm(g: Nat, i: Nat) -> Nat: ...
nG = size(0)
nY = size(1)
@table(nG, 3)
def ex(i: Nat, k: Nat) -> Real:
    return exd(i, k) / 1000
def cp(g: Nat, k: Nat) -> Nat:
    return (k + g if g < 3 else 9 - g - k) % 3
def gi(g: Nat) -> Nat:
    return (3 - g) % 3 if g < 3 else g
assert nY < nG and all(0 <= ea(i) and (i == nY or 0 < ea(i)) for i in range(nG))
assert all(pm(g, i) < nG and pm(gi(g), pm(g, i)) == i and ea(pm(g, i)) == ea(i)
    and all(exd(pm(g, i), k) == exd(i, cp(g, k)) for k in range(3)) for g in range(6) for i in range(nG))
def d2(i: Nat, j: Nat) -> Real:
    return (ex(i, 0) - ex(j, 0)) ** 2 + (ex(i, 1) - ex(j, 1)) ** 2 + (ex(i, 2) - ex(j, 2)) ** 2
@table(nG, nG)
def ov(i: Nat, j: Nat) -> Real:
    return exp(-(ea(i) * ea(j) / (ea(i) + ea(j))) * d2(i, j)) * sqrt(pi / (ea(i) + ea(j))) ** 3
def kin(i: Nat, j: Nat) -> Real:
    m = ea(i) * ea(j) / (ea(i) + ea(j))
    return ov(i, j) * m * (3 - 2 * m * d2(i, j))
@table(nG, nG)
def iv(i: Nat, j: Nat) -> Real:
    return 1 / (ea(i) + ea(j))
@table(nG, nG, 3)
def pc(i: Nat, j: Nat, k: Nat) -> Real:
    return (ea(i) * ex(i, k) + ea(j) * ex(j, k)) / (ea(i) + ea(j))
def rr(i: Nat, j: Nat, k: Nat, l: Nat) -> Real:
    x = pc(i, j, 0) - pc(k, l, 0)
    y = pc(i, j, 1) - pc(k, l, 1)
    z = pc(i, j, 2) - pc(k, l, 2)
    return x * x + y * y + z * z
def intU(i: Nat, j: Nat, k: Nat, l: Nat) -> Real:
    return ov(i, j) * ov(k, l) * cf(iv(i, j) + iv(k, l), rr(i, j, k, l))
def intL(i: Nat, j: Nat, k: Nat, l: Nat) -> Real:
    return ov(i, j) * ov(k, l) * om(iv(i, j) + iv(k, l), rr(i, j, k, l))
def nZ(a: Nat) -> Real:
    return real(8) if a == 0 else real(1)
def nX(a: Nat, k: Nat) -> Real:
    return -0.048 if a == 0 else 1.68 if a == 3 else 1.104 if (a == 1 and k == 1) or (a == 2 and k == 0) or (a == 4 and k == 2) else -1.2
enuc = sum(nZ(a) * nZ(b) / sqrt(sum((nX(a, k) - nX(b, k)) ** 2 for k in range(3))) for a in range(5) for b in range(a))
# Unordered pairs, numbered.
def pk(i: Nat, j: Nat) -> Nat:
    return max(i, j) * (max(i, j) + 1) // 2 + min(i, j)
@table(20100)
def pI(t: Nat) -> Nat:
    return sum(1 if pk(i + 1, 0) <= t else 0 for i in range(200))
@table(20100)
def pJ(t: Nat) -> Nat:
    return t - pk(pI(t), 0)
def lamb(c: Nat) -> Real:
    return real(c) - 2
def par(c: Nat) -> Real:
    return real(1) if c % 3 == 1 else -real(1)

# Exactly orthonormal symmetry-adapted orbitals, and their two-electron integrals.
def szU(k: Nat) -> Nat: ...
def aloU(m: Nat) -> Nat: ...
def alnU(m: Nat) -> Nat: ...
def adU(m: Nat, k: Nat) -> Real: ...
def aclU(m: Nat) -> Nat: ...
def oclU(p: Nat) -> Nat: ...
def cloU(c: Nat) -> Nat: ...
def clnU(c: Nat) -> Nat: ...
def cdU(p: Nat, m: Nat) -> Real: ...
def riU(o: Nat) -> Nat: ...
def rjU(o: Nat) -> Nat: ...
def roU(t: Nat) -> Nat: ...
def rgU(t: Nat) -> Nat: ...
ofU = szU(0)
npU = szU(1)
naU = szU(2)
MU = szU(3)
assert ofU + npU <= nG and MU <= npU and all(0 < ea(ofU + k) for k in range(npU))
assert all(pI(pk(i, j)) == max(i, j) and pJ(pk(i, j)) == min(i, j) for i in range(npU) for j in range(npU))
assert all(rgU(pk(i, j)) < 6 and all(ofU <= pm(rgU(pk(i, j)), ofU + k) and pm(rgU(pk(i, j)), ofU + k) < ofU + npU for k in range(npU))
    and ((riU(roU(pk(i, j))) == pm(rgU(pk(i, j)), ofU + i) and rjU(roU(pk(i, j))) == pm(rgU(pk(i, j)), ofU + j))
    or (riU(roU(pk(i, j))) == pm(rgU(pk(i, j)), ofU + j) and rjU(roU(pk(i, j))) == pm(rgU(pk(i, j)), ofU + i)))
    for i in range(npU) for j in range(npU))
def adxU(m: Nat, j: Nat) -> Real:
    return adU(m, j - (ofU + aloU(m))) if ofU + aloU(m) <= j and j < ofU + aloU(m) + alnU(m) else 0
assert all(aloU(m) + alnU(m) <= npU and all(adxU(m, pm(4, j)) + adxU(m, pm(5, j)) == lamb(aclU(m)) * adxU(m, j)
    and adxU(m, pm(3, j)) == par(aclU(m)) * adxU(m, j) for j in range(nG)) for m in range(naU))
assert all(cloU(oclU(p)) + clnU(oclU(p)) <= naU and all(aclU(m) != oclU(p)
    or (cloU(oclU(p)) <= m and m < cloU(oclU(p)) + clnU(oclU(p))) for m in range(naU)) for p in range(MU))
@table(naU, naU)
def StU(m: Nat, n: Nat) -> Real:
    return sum(adU(n, l) * sum(adU(m, k) * ov(ofU + (aloU(m) + k), ofU + (aloU(n) + l)) for k in range(alnU(m))) for l in range(alnU(n))) if aclU(m) == aclU(n) else 0
def CU(p: Nat, m: Nat) -> Real:
    return cdU(p, m) if aclU(m) == oclU(p) else 0
@table(MU, naU)
def SCU(i: Nat, p: Nat) -> Real:
    return sum(StU(p, q) * CU(i, q) for q in range(naU))
@table(MU, MU)
def WU(i: Nat, j: Nat) -> Real:
    return sum(CU(j, p) * SCU(i, p) for p in range(naU)) - sum(WU(k, j) * WU(k, i) / WU(k, k) for k in range(i))
assert all(0 < WU(i, i) for i in range(MU))
@table(MU, naU)
def UU(i: Nat, p: Nat) -> Real:
    return (CU(i, p) - sum(WU(k, i) / sqrt(WU(k, k)) * UU(k, p) for k in range(i))) / sqrt(WU(i, i))
@table(MU, npU)
def coU(p: Nat, j: Nat) -> Real:
    a = cloU(oclU(p))
    return sum(UU(p, a + k) * adxU(a + k, ofU + j) for k in range(clnU(oclU(p))))
@table(6, npU, npU)
def ppU(g: Nat, k: Nat, l: Nat) -> Nat:
    return pk(pm(g, ofU + k) - ofU, pm(g, ofU + l) - ofU)
def TU(o: Nat, t: Nat) -> Real:
    return intU(riU(o), rjU(o), ofU + pI(t), ofU + pJ(t))
def A1U(t: Nat, l: Nat, m: Nat) -> Real:
    return sum(adU(m, k) * TU(roU(t), ppU(rgU(t), aloU(m) + k, l)) for k in range(alnU(m)))
def A2U(t: Nat, p: Nat, l: Nat) -> Real:
    a = cloU(oclU(p))
    return sum(UU(p, a + k) * A1U(t, l, a + k) for k in range(clnU(oclU(p))))
def A3U(t: Nat, p: Nat, m: Nat) -> Real:
    return sum(adU(m, k) * A2U(t, p, aloU(m) + k) for k in range(alnU(m)))
def A4U(t: Nat, u: Nat) -> Real:
    p = pI(u)
    q = pJ(u)
    a = cloU(oclU(q))
    return sum(UU(q, a + k) * A3U(t, p, a + k) for k in range(clnU(oclU(q))))
def B1U(t: Nat, l: Nat, m: Nat) -> Real:
    return sum(adU(m, k) * A4U(pk(aloU(m) + k, l), t) for k in range(alnU(m)))
def B2U(t: Nat, p: Nat, l: Nat) -> Real:
    a = cloU(oclU(p))
    return sum(UU(p, a + k) * B1U(t, l, a + k) for k in range(clnU(oclU(p))))
def B3U(t: Nat, p: Nat, m: Nat) -> Real:
    return sum(adU(m, k) * B2U(t, p, aloU(m) + k) for k in range(alnU(m)))
def B4U(t: Nat, u: Nat) -> Real:
    p = pI(u)
    q = pJ(u)
    a = cloU(oclU(q))
    return sum(UU(q, a + k) * B3U(t, p, a + k) for k in range(clnU(oclU(q))))

# Four trial states, as sums of determinants. An entry is a determinant with two of its electrons removed.
def dd(k: Nat, d: Nat) -> Nat: ...
def dc(d: Nat) -> Real: ...
def dst(d: Nat) -> Nat: ...
def Hd(a: Nat, b: Nat) -> Real: ...
def Eu(a: Nat) -> Real: ...
nD = size(15)
nN = nD * 45
def spn(p: Nat) -> Nat:
    return 0 if p < MU else 1
def orb(p: Nat) -> Nat:
    return p if p < MU else p - MU
def kk(j: Nat) -> Nat:
    return 1 if j < 1 else 2 if j < 3 else 3 if j < 6 else 4 if j < 10 else 5 if j < 15 else 6 if j < 21 else 7 if j < 28 else 8 if j < 36 else 9
def ll(j: Nat) -> Nat:
    return j - kk(j) * (kk(j) - 1) // 2
@table(45, 8)
def rs(j: Nat, i: Nat) -> Nat:
    return i if i < ll(j) else i + 1 if i + 1 < kk(j) else i + 2
assert MU <= 80 and all(dst(d) < 4 and all(spn(dd(k, d)) == (0 if k < 5 else 1) and dd(k, d) < MU + MU and all(dd(l, d) < dd(k, d) for l in range(k)) for k in range(10))
    and prod(par(oclU(orb(dd(k, d)))) for k in range(10)) == 1 for d in range(nD))
@table(8)
def dg(i: Nat) -> Nat:
    return 160 ** i
def key(t: Nat) -> Nat:
    return sum(dd(rs(t % 45, i), t // 45) * dg(i) for i in range(8))
# A merge sort of the entries. The proof uses only the assertions about its result.
@table(160, 9)
def bino(n: Nat, k: Nat) -> Nat:
    return 1 if k == 0 else 0 if n == 0 else bino(n - 1, k) + bino(n - 1, k - 1)
@table(nN)
def ms0(t: Nat) -> Nat:
    return sum(bino(dd(rs(t % 45, i), t // 45), i + 1) for i in range(8)) * nD + t // 45
def ms1(t: Nat) -> Nat:
    return ms0(t + 44 - 2 * (t % 45))
def mb1(a: Nat, s: Nat, n: Nat) -> Nat:
    return a if n == 0 else mb1(a + (n + 1) // 2 if ms1(a + (n - 1) // 2) < ms1(s - (a + (n + 1) // 2)) else a, s, n // 2)
@table(nN)
def ms2(t: Nat) -> Nat:
    w = size(16) * 1
    b = t // (2 * w) * (2 * w)
    m = min(b + w, nN)
    e = min(m + w, nN)
    f = max(b, t + m - e)
    i = mb1(f, t + m, min(m, t) - f)
    j = t + m - i
    return ms1(j) if i == m else ms1(i) if j == e else min(ms1(i), ms1(j))
# Left out here: 228 repetitive lines, which define mb2, ms3, mb3, ms4, mb4, ms5, mb5, ms6, mb6, ms7, mb7, ms8 and more.

def mf(a: Nat, v: Nat, n: Nat) -> Nat:
    return a if n == 0 else mf(a + (n + 1) // 2 if v < ms0(a + (n - 1) // 2) else a, v, n // 2)
@table(nN)
def so(i: Nat) -> Nat:
    return mf(ms21(i) % nD * 45, ms21(i), 45)
@table(nN)
def sk(i: Nat) -> Nat:
    return key(so(i)) * 4 + dst(so(i) // 45)
def ml(a: Nat, v: Nat, n: Nat) -> Nat:
    return a if n == 0 else ml(a + (n + 1) // 2 if sk(a + (n - 1) // 2) < v else a, v, n // 2)
@table(nN, 5)
def slo(i: Nat, b: Nat) -> Nat:
    v = sk(i) // 4 * 4 + b
    n = min(i, 7 if sk(i - 7) < v else 32767)
    return i if sk(i) < v else ml(i - n, v, n)
assert all(so(i) < nN and (i + 1 == nN or sk(i) < sk(i + 1) or (sk(i) == sk(i + 1) and so(i) < so(i + 1))) for i in range(nN))
assert all(slo(i, b) <= i and (slo(i, b) == 0 or sk(slo(i, b) - 1) < sk(i) // 4 * 4 + b) and (slo(i, b) == i or sk(i) // 4 * 4 + b <= sk(slo(i, b)))
    for i in range(nN) for b in range(5))
@table(nN)
def sa(i: Nat) -> Nat:
    return dd(kk(so(i) % 45), so(i) // 45)
@table(nN)
def sb(i: Nat) -> Nat:
    return dd(ll(so(i) % 45), so(i) // 45)
@table(nN)
def sv(i: Nat) -> Real:
    return (-real(1)) ** (kk(so(i) % 45) + ll(so(i) % 45)) * dc(so(i) // 45)
def gI(w: Nat, p: Nat, q: Nat, r: Nat, s: Nat) -> Real:
    return (real(1) if p == q and r == s else 0) if w == 0 else (real(1) if p == MU + s and q == MU + r else 0)
def tI(w: Nat, p: Nat, r: Nat, j: Nat) -> Real:
    q = sa(j)
    s = sb(j)
    return (gI(w, p, q, r, s) + gI(w, r, s, p, q) - gI(w, p, s, r, q) - gI(w, r, q, p, s)) / 2 * sv(j) if p + r == q + s else 0
def passI(w: Nat, a: Nat, b: Nat) -> Real:
    return 0 if a < b else sum(sv(i) * (2 * sum(tI(w, sa(i), sb(i), slo(i, b) + k) for k in range(slo(i, b + 1) - slo(i, b)))
        + (tI(w, sa(i), sb(i), i) if a == b else 0)) if sk(i) % 4 == a else 0 for i in range(nN))
@table(npU, npU)
def hpr(i: Nat, j: Nat) -> Real:
    k = ofU + i
    l = ofU + j
    return kin(k, l) + sum(-nZ(a) * (ov(k, l) * cf(iv(k, l), (pc(k, l, 0) - nX(a, 0)) ** 2 + (pc(k, l, 1) - nX(a, 1)) ** 2 + (pc(k, l, 2) - nX(a, 2)) ** 2)) for a in range(5))
@table(npU, MU)
def hp1(i: Nat, q: Nat) -> Real:
    return sum(coU(q, j) * hpr(i, j) for j in range(npU))
@table(MU, MU)
def hU(p: Nat, q: Nat) -> Real:
    return sum(coU(p, i) * hp1(i, q) for i in range(npU))
def g0U(p: Nat, q: Nat, r: Nat, s: Nat) -> Real:
    return B4U(pk(r, s), pk(p, q)) + (2 / 9 * hU(p, q) if r == s else 0)
def gsU(p: Nat, r: Nat, q: Nat, s: Nat) -> Real:
    return (g0U(p, q, r, s) + g0U(r, s, p, q)) / 2
def g1U(p: Nat, q: Nat, r: Nat, s: Nat) -> Real:
    return gsU(orb(p), orb(r), orb(q), orb(s)) if spn(p) == spn(q) and spn(r) == spn(s) else 0
def tH(p: Nat, r: Nat, j: Nat) -> Real:
    q = sa(j)
    s = sb(j)
    return (g1U(p, q, r, s) - g1U(p, s, r, q)) * sv(j)
def passH(a: Nat, b: Nat) -> Real:
    return 0 if a < b else sum(sv(i) * (2 * sum(tH(sa(i), sb(i), slo(i, b) + k) for k in range(slo(i, b + 1) - slo(i, b)))
        + (tH(sa(i), sb(i), i) if a == b else 0)) if sk(i) % 4 == a else 0 for i in range(nN))
def upErr(z: Nat) -> Real:
    return sum(abs(passH(a, b) - Hd(a, b)) for a in range(4) for b in range(4))
# The same with tables, which are freed afterwards.
def upErrs(z: Nat) -> Real:
    @table(szU(4), pk(npU, 0))
    def TUs(o: Nat, t: Nat) -> Real:
        return intU(riU(o), rjU(o), ofU + pI(t), ofU + pJ(t))
    @table(pk(npU, 0), npU, naU)
    def A1Us(t: Nat, l: Nat, m: Nat) -> Real:
        return sum(adU(m, k) * TUs(roU(t), ppU(rgU(t), aloU(m) + k, l)) for k in range(alnU(m)))
    @table(pk(npU, 0), MU, npU)
    def A2Us(t: Nat, p: Nat, l: Nat) -> Real:
        a = cloU(oclU(p))
        return sum(UU(p, a + k) * A1Us(t, l, a + k) for k in range(clnU(oclU(p))))
    @table(pk(npU, 0), MU, naU)
    def A3Us(t: Nat, p: Nat, m: Nat) -> Real:
        return sum(adU(m, k) * A2Us(t, p, aloU(m) + k) for k in range(alnU(m)))
    @table(pk(npU, 0), pk(MU, 0))
    def A4Us(t: Nat, u: Nat) -> Real:
        p = pI(u)
        q = pJ(u)
        a = cloU(oclU(q))
        return sum(UU(q, a + k) * A3Us(t, p, a + k) for k in range(clnU(oclU(q))))
    @table(pk(MU, 0), npU, naU)
    def B1Us(t: Nat, l: Nat, m: Nat) -> Real:
        return sum(adU(m, k) * A4Us(pk(aloU(m) + k, l), t) for k in range(alnU(m)))
    @table(pk(MU, 0), MU, npU)
    def B2Us(t: Nat, p: Nat, l: Nat) -> Real:
        a = cloU(oclU(p))
        return sum(UU(p, a + k) * B1Us(t, l, a + k) for k in range(clnU(oclU(p))))
    @table(pk(MU, 0), MU, naU)
    def B3Us(t: Nat, p: Nat, m: Nat) -> Real:
        return sum(adU(m, k) * B2Us(t, p, aloU(m) + k) for k in range(alnU(m)))
    @table(pk(MU, 0), pk(MU, 0))
    def B4Us(t: Nat, u: Nat) -> Real:
        p = pI(u)
        q = pJ(u)
        a = cloU(oclU(q))
        return sum(UU(q, a + k) * B3Us(t, p, a + k) for k in range(clnU(oclU(q))))
    def g0Us(p: Nat, q: Nat, r: Nat, s: Nat) -> Real:
        return B4Us(pk(r, s), pk(p, q)) + (2 / 9 * hU(p, q) if r == s else 0)
    @table(MU, MU, MU, MU)
    def gsUs(p: Nat, r: Nat, q: Nat, s: Nat) -> Real:
        return (g0Us(p, q, r, s) + g0Us(r, s, p, q)) / 2
    def g1Us(p: Nat, q: Nat, r: Nat, s: Nat) -> Real:
        return gsUs(orb(p), orb(r), orb(q), orb(s)) if spn(p) == spn(q) and spn(r) == spn(s) else 0
    def tHs(p: Nat, r: Nat, j: Nat) -> Real:
        q = sa(j)
        s = sb(j)
        return (g1Us(p, q, r, s) - g1Us(p, s, r, q)) * sv(j)
    def passHs(a: Nat, b: Nat) -> Real:
        return 0 if a < b else sum(sv(i) * (2 * sum(tHs(sa(i), sb(i), slo(i, b) + k) for k in range(slo(i, b + 1) - slo(i, b)))
            + (tHs(sa(i), sb(i), i) if a == b else 0)) if sk(i) % 4 == a else 0 for i in range(nN))
    return sum(abs(passHs(a, b) - Hd(a, b)) for a in range(4) for b in range(4))
assert show(upErrs(0)) <= Eu(4)
@table(4, 4)
def SU(a: Nat, b: Nat) -> Real:
    return passI(0, a, b)
assert all(18 * passI(1, a, a) == SU(a, a) for a in range(4)) and 0 < SU(0, 0)
assert all(psd(k + 1, lambda a, b: (Eu(k) - enuc) / 45 * SU(a, b) - Hd(a, b) - (Eu(4) + 1 if a == b else 0)) for k in range(4))
assert show(sum(Eu(k) for k in range(4)) / 4) <= -76.14832

# An operator on the Fock space of the five lowest orbitals.
def oc0(k: Nat) -> Real: ...
def oc1(p: Nat, r: Nat) -> Real: ...
def oc2(p: Nat, q: Nat, r: Nat, s: Nat) -> Real: ...
@table(10)
def pw(m: Nat) -> Nat:
    return 2 ** m
@table(2, 10, 4096)
def jw(b: Nat, m: Nat, B: Nat) -> Real:
    return (real(1) if B % 2 == b else 0) if m == 0 else (real(1) if B % 2 == 0 else -real(1)) * jw(b, m - 1, B // 2)
@table(2048, 10, 10)
def hs1(B: Nat, m: Nat, n: Nat) -> Real:
    return jw(1, m, B) * jw(0, n, B - pw(m))
@table(2048, 10, 10)
def ht1(B: Nat, m: Nat, n: Nat) -> Nat:
    return B - pw(m) + pw(n)
def ocE(B: Nat, C: Nat, p: Nat, r: Nat) -> Real:
    return (oc1(p, r) if B == C else 0) + sum(oc2(p, q, r, s) * hs1(B, 2 * q + t, 2 * s + t) if ht1(B, 2 * q + t, 2 * s + t) == C else 0
        for t in range(2) for q in range(5) for s in range(5))
def ocM(B: Nat, C: Nat) -> Real:
    return ((oc0(0) + (oc0(1) if B == 1023 else 0) if B == C else 0)
        + sum(0 if hs1(B, 2 * p + t, 2 * r + t) == 0 else hs1(B, 2 * p + t, 2 * r + t) * ocE(ht1(B, 2 * p + t, 2 * r + t), C, p, r)
        for t in range(2) for p in range(5) for r in range(5)))
assert all(hs1(B, m, n) == 0 or ht1(B, m, n) < 1024 for B in range(1024) for m in range(10) for n in range(10))
assert psd(1024, lambda B, C: ocM(B, C))

# Exactly orthonormal symmetry-adapted orbitals, and their two-electron integrals.
def szL(k: Nat) -> Nat: ...
def aloL(m: Nat) -> Nat: ...
def alnL(m: Nat) -> Nat: ...
def adL(m: Nat, k: Nat) -> Real: ...
def aclL(m: Nat) -> Nat: ...
def oclL(p: Nat) -> Nat: ...
def cloL(c: Nat) -> Nat: ...
def clnL(c: Nat) -> Nat: ...
def cdL(p: Nat, m: Nat) -> Real: ...
def riL(o: Nat) -> Nat: ...
def rjL(o: Nat) -> Nat: ...
def roL(t: Nat) -> Nat: ...
def rgL(t: Nat) -> Nat: ...
ofL = szL(0)
npL = szL(1)
naL = szL(2)
ML = szL(3)
assert ofL + npL <= nG and ML <= npL and all(0 < ea(ofL + k) for k in range(npL))
assert all(pI(pk(i, j)) == max(i, j) and pJ(pk(i, j)) == min(i, j) for i in range(npL) for j in range(npL))
assert all(rgL(pk(i, j)) < 6 and all(ofL <= pm(rgL(pk(i, j)), ofL + k) and pm(rgL(pk(i, j)), ofL + k) < ofL + npL for k in range(npL))
    and ((riL(roL(pk(i, j))) == pm(rgL(pk(i, j)), ofL + i) and rjL(roL(pk(i, j))) == pm(rgL(pk(i, j)), ofL + j))
    or (riL(roL(pk(i, j))) == pm(rgL(pk(i, j)), ofL + j) and rjL(roL(pk(i, j))) == pm(rgL(pk(i, j)), ofL + i)))
    for i in range(npL) for j in range(npL))
def adxL(m: Nat, j: Nat) -> Real:
    return adL(m, j - (ofL + aloL(m))) if ofL + aloL(m) <= j and j < ofL + aloL(m) + alnL(m) else 0
assert all(aloL(m) + alnL(m) <= npL and all(adxL(m, pm(4, j)) + adxL(m, pm(5, j)) == lamb(aclL(m)) * adxL(m, j)
    and adxL(m, pm(3, j)) == par(aclL(m)) * adxL(m, j) for j in range(nG)) for m in range(naL))
assert all(cloL(oclL(p)) + clnL(oclL(p)) <= naL and all(aclL(m) != oclL(p)
    or (cloL(oclL(p)) <= m and m < cloL(oclL(p)) + clnL(oclL(p))) for m in range(naL)) for p in range(ML))
@table(naL, naL)
def StL(m: Nat, n: Nat) -> Real:
    return sum(adL(n, l) * sum(adL(m, k) * ov(ofL + (aloL(m) + k), ofL + (aloL(n) + l)) for k in range(alnL(m))) for l in range(alnL(n))) if aclL(m) == aclL(n) else 0
def CL(p: Nat, m: Nat) -> Real:
    return cdL(p, m) if aclL(m) == oclL(p) else 0
@table(ML, naL)
def SCL(i: Nat, p: Nat) -> Real:
    return sum(StL(p, q) * CL(i, q) for q in range(naL))
@table(ML, ML)
def WL(i: Nat, j: Nat) -> Real:
    return sum(CL(j, p) * SCL(i, p) for p in range(naL)) - sum(WL(k, j) * WL(k, i) / WL(k, k) for k in range(i))
assert all(0 < WL(i, i) for i in range(ML))
@table(ML, naL)
def UL(i: Nat, p: Nat) -> Real:
    return (CL(i, p) - sum(WL(k, i) / sqrt(WL(k, k)) * UL(k, p) for k in range(i))) / sqrt(WL(i, i))
@table(ML, npL)
def coL(p: Nat, j: Nat) -> Real:
    a = cloL(oclL(p))
    return sum(UL(p, a + k) * adxL(a + k, ofL + j) for k in range(clnL(oclL(p))))
@table(6, npL, npL)
def ppL(g: Nat, k: Nat, l: Nat) -> Nat:
    return pk(pm(g, ofL + k) - ofL, pm(g, ofL + l) - ofL)
@table(szL(4), pk(npL, 0))
def TL(o: Nat, t: Nat) -> Real:
    return intL(riL(o), rjL(o), ofL + pI(t), ofL + pJ(t))
@table(pk(npL, 0), npL, naL)
def A1L(t: Nat, l: Nat, m: Nat) -> Real:
    return sum(adL(m, k) * TL(roL(t), ppL(rgL(t), aloL(m) + k, l)) for k in range(alnL(m)))
@table(pk(npL, 0), ML, npL)
def A2L(t: Nat, p: Nat, l: Nat) -> Real:
    a = cloL(oclL(p))
    return sum(UL(p, a + k) * A1L(t, l, a + k) for k in range(clnL(oclL(p))))
@table(pk(npL, 0), ML, naL)
def A3L(t: Nat, p: Nat, m: Nat) -> Real:
    return sum(adL(m, k) * A2L(t, p, aloL(m) + k) for k in range(alnL(m)))
@table(pk(npL, 0), pk(ML, 0))
def A4L(t: Nat, u: Nat) -> Real:
    p = pI(u)
    q = pJ(u)
    a = cloL(oclL(q))
    return sum(UL(q, a + k) * A3L(t, p, a + k) for k in range(clnL(oclL(q))))
@table(pk(ML, 0), npL, naL)
def B1L(t: Nat, l: Nat, m: Nat) -> Real:
    return sum(adL(m, k) * A4L(pk(aloL(m) + k, l), t) for k in range(alnL(m)))
@table(pk(ML, 0), ML, npL)
def B2L(t: Nat, p: Nat, l: Nat) -> Real:
    a = cloL(oclL(p))
    return sum(UL(p, a + k) * B1L(t, l, a + k) for k in range(clnL(oclL(p))))
@table(pk(ML, 0), ML, naL)
def B3L(t: Nat, p: Nat, m: Nat) -> Real:
    return sum(adL(m, k) * B2L(t, p, aloL(m) + k) for k in range(alnL(m)))
@table(pk(ML, 0), pk(ML, 0))
def B4L(t: Nat, u: Nat) -> Real:
    p = pI(u)
    q = pJ(u)
    a = cloL(oclL(q))
    return sum(UL(q, a + k) * B3L(t, p, a + k) for k in range(clnL(oclL(q))))

# A sum of squares: K0 + K1 . gamma + K2 . Gamma + oc0(1) P0 >= 0.
def Rd(k: Nat) -> Real: ...
def Rb(w: Nat, p: Nat, q: Nat, k: Nat) -> Nat: ...
def Rc(k: Nat) -> Real: ...
def yf(w: Nat, k: Nat, p: Nat) -> Real: ...
def ys(k: Nat) -> Real: ...
def td(p: Nat, q: Nat, r: Nat, k: Nat) -> Real: ...
def tx(k: Nat, p: Nat) -> Real: ...
def ty(k: Nat, p: Nat) -> Real: ...
nK = size(2)
nT = size(3)
nI = size(4)
assert 5 <= ML and nI <= ML and all(Rb(w, p, q, 1) <= nK for w in range(3) for p in range(ML) for q in range(ML))
def dl(p: Nat, q: Nat) -> Real:
    return real(1) if p == q else 0
def Zg(w: Nat, p: Nat, q: Nat, r: Nat, s: Nat) -> Real:
    lo = max(Rb(w, p, q, 0), Rb(w, r, s, 0))
    a = Rb(w, p, q, 2) + (lo - Rb(w, p, q, 0))
    b = Rb(w, r, s, 2) + (lo - Rb(w, r, s, 0))
    return sum(Rd(a + k) * Rd(b + k) for k in range(min(Rb(w, p, q, 1), Rb(w, r, s, 1)) - lo))
def Zt(w: Nat, p: Nat, q: Nat, r: Nat, s: Nat) -> Real:
    return 0 if p < r else (real(1) if p == r else 2) * Zg(w, p, q, r, s)
def Rv(w: Nat, k: Nat, p: Nat, q: Nat) -> Real:
    return Rd(Rb(w, p, q, 2) + (k - Rb(w, p, q, 0))) if Rb(w, p, q, 0) <= k and k < Rb(w, p, q, 1) else 0
@table(5, ML, ML)
def Ys(w: Nat, p: Nat, r: Nat) -> Real:
    return sum(yf(w, k, p) * yf(w, k, r) for k in range(ML))
def tt(k: Nat, p: Nat, q: Nat, r: Nat) -> Real:
    return td(p, q, r, k) if p < nI and q < nI else 0
@table(nI, nI, ML, nT)
def tu(x: Nat, c: Nat, a: Nat, k: Nat) -> Real:
    return 2 * td(x, c, a, k) - td(c, x, a, k)
def t2K(a: Nat, b: Nat, c: Nat, d: Nat) -> Real:
    return sum((sum(tt(k, a, b, x) * tt(k, c, d, x) for x in range(ML)) if a < nI and c < nI and d < nI else 0)
        + sum((td(x, b, d, k) * tu(x, c, a, k) - td(b, x, d, k) * td(x, c, a, k) if c < nI else 0) - (td(b, x, c, k) * td(d, x, a, k) if d < nI else 0) for x in range(nI))
        for k in range(nT)) if b < nI and (c < nI or d < nI) else 0
def t2L(a: Nat, b: Nat, c: Nat, d: Nat) -> Real:
    return sum(2 * tt(k, a, b, d) * (tx(k, c) - ty(k, c)) for k in range(nT)) if a < nI and b < nI else 0
def t21(k: Nat, a: Nat, b: Nat) -> Real:
    return (sum(tt(k, p, q, a) * (2 * tt(k, p, q, b) - tt(k, q, p, b)) for p in range(nI) for q in range(nI))
        + sum((4 * tt(k, p, a, b) - 2 * tt(k, a, p, b)) * ty(k, p) for p in range(ML)) + tx(k, a) * tx(k, b) - ty(k, a) * ty(k, b))
yN = sum(Ys(2, p, p) + 3 * Ys(3, p, p) for p in range(ML)) + ys(0) ** 2
K0 = (sum(Rc(k) ** 2 for k in range(nK)) + sum(4 * Zt(2, p, q, p, q) - 2 * Zt(2, p, q, q, p) for p in range(ML) for q in range(ML))
    + sum(2 * ty(k, p) ** 2 for k in range(nT) for p in range(ML))
    + (10 * yN + 2 * sum(Ys(4, p, p) for p in range(ML)) + 90 * ys(1) ** 2) + oc0(0))
@table(ML, ML)
def K1(p: Nat, r: Nat) -> Real:
    return (sum(Zt(0, p, q, r, q) + 3 * Zt(1, p, q, r, q) for q in range(ML)) + sum(2 * Rc(k) * Rv(0, k, p, r) for k in range(nK))
        + sum(Zt(2, q, p, r, q) + Zt(2, p, q, q, r) - 2 * Zt(2, q, p, q, r) - 2 * Zt(2, p, q, r, q) for q in range(ML))
        + sum(t21(k, p, r) for k in range(nT))
        + (6 * Ys(0, p, r) + 12 * Ys(1, p, r) - 3 * Ys(2, p, r) - 15 * Ys(3, p, r) - Ys(4, p, r) - dl(p, r) * (yN + 18 * ys(1) ** 2))
        + (oc1(p, r) + sum(oc2(p, q, q, r) for q in range(5)) if p < 5 and r < 5 else 0))
@table(ML, ML, ML, ML)
def K2(p: Nat, q: Nat, r: Nat, s: Nat) -> Real:
    return (Zt(0, p, r, s, q) - 2 * Zt(1, p, s, r, q) - Zt(1, p, r, s, q) + Zt(2, p, q, r, s) + (t2K(p, q, r, s) + t2L(p, q, r, s))
        + ((2 * Ys(3, p, r) - Ys(0, p, r) - Ys(1, p, r) + dl(p, r) * ys(1) ** 2 if q == s else 0)
        + (Ys(1, p, s) - Ys(0, p, s) - Ys(2, p, s) + Ys(3, p, s) if q == r else 0))
        + (oc2(p, q, r, s) if p < 5 and q < 5 and r < 5 and s < 5 else 0))

# The Gaussian potential sum vw(j) g_j, and a cover of it that the Poincare inequality controls.
def vd(j: Nat) -> Real: ...
def cv(j: Nat) -> Real: ...
def bx(w: Nat, j: Nat, k: Nat, s: Nat) -> Nat: ...
def num(k: Nat) -> Real: ...
v0 = size(5)
theta = num(0)
def vw(j: Nat) -> Real:
    return vd(j - v0) if v0 <= j and j <= nY else 0
@table(2, nG)
def cw(w: Nat, j: Nat) -> Real:
    return (-vw(j) - cv(j) if w == 0 else cv(j) / ea(j)) if j < nY else 0
def xr(n: Nat) -> Real:
    return n / 16384 - 256
assert v0 <= nY and ea(nY) == 0 and all(0 <= cv(j) and all(0 < bx(w, j, k, 0) and bx(w, j, k, 1) < 8388608
    and (cw(w, j) <= 0 or (xr(bx(w, j, k, 0)) + sqrt(12 / ea(j)) <= ex(j, k) and ex(j, k) + sqrt(12 / ea(j)) <= xr(bx(w, j, k, 1)))) for k in range(3) for w in range(2)) for j in range(nY))
assert all(vw(pm(g, j)) == vw(j) and cv(pm(g, j)) == cv(j) and ((j < nY and pm(g, j) < nY) or (nY <= j and nY <= pm(g, j))) for g in range(6) for j in range(nG))
@table(2)
def cmax(w: Nat) -> Real:
    return (vw(nY) if w == 0 else theta) - sum(max(cw(w, j), 0) * exp(-real(12)) for j in range(nY))
# A bound a + b . (x - centre) on one term in a cube of half side h. This is b / (centre - ex) if s is 1, and a if s is 0.
def cterm(c: Real, a: Real, h: Real, g: Real, l: Real, s: Nat) -> Real:
    return ((max(c, 0) if s == 0 else 0) if 1 < 3 * a * h * h else
        (c * g * (1 - 3 * a * h * h if c <= 0 else exp(2 * a * h * l) - 2 * a * h * l) if s == 0 else -2 * a * c * g))
def cell(w: Nat, n: Nat, i0: Nat, i1: Nat, i2: Nat) -> Real:
    h = n / 32768
    x = xr(i0) + h
    y = xr(i1) + h
    z = xr(i2) + h
    @table(nY)
    def near(j: Nat) -> Nat:
        return 0 if (i0 + n <= bx(w, j, 0, 0) or bx(w, j, 0, 1) <= i0) or (i1 + n <= bx(w, j, 1, 0) or bx(w, j, 1, 1) <= i1) or (i2 + n <= bx(w, j, 2, 0) or bx(w, j, 2, 1) <= i2) else 1
    @table(nY)
    def gv(j: Nat) -> Real:
        return 0 if near(j) == 0 else exp(-ea(j) * ((x - ex(j, 0)) ** 2 + (y - ex(j, 1)) ** 2 + (z - ex(j, 2)) ** 2))
    @table(nY)
    def gs(j: Nat) -> Real:
        return 0 if near(j) == 0 else cterm(cw(w, j), ea(j), h, gv(j), 0, 1)
    def slope(u: Real, k: Nat) -> Real:
        return sum(0 if near(j) == 0 else gs(j) * (u - ex(j, k)) for j in range(nY))
    return (sum(0 if near(j) == 0 else cterm(cw(w, j), ea(j), h, gv(j), abs(x - ex(j, 0)) + abs(y - ex(j, 1)) + abs(z - ex(j, 2)), 0) for j in range(nY))
        + h * (abs(slope(x, 0)) + abs(slope(y, 1)) + abs(slope(z, 2))))
def tree(d: Nat, w: Nat, i: Nat, j: Nat, k: Nat) -> Nat:
    return (0 if j < i or k < j else 0 if cell(w, 2 ** d, i * 2 ** d, j * 2 ** d, k * 2 ** d) <= cmax(w) else 1 if d == 0 else
        sum(tree(d - 1, w, 2 * i + a, 2 * j + b, 2 * k + c) for a in range(2) for b in range(2) for c in range(2)) if d != 16 else
        sum(tree(d - 3, w, 8 * i + t // 64, 8 * j + t // 8 % 8, 8 * k + t % 8) for t in range(512)))
assert all(0 <= cmax(w) and tree(23, w, 0, 0, 0) == 0 for w in range(2))

# A finite-rank lower bound LL on kap T + VG.
def hard(a: Nat) -> Real: ...
def yo(i: Nat, k: Nat) -> Nat: ...
def Ud(o: Nat, m: Nat) -> Real: ...
def rb(w: Nat, i: Nat, k: Nat) -> Nat: ...
def ry(i: Nat, k: Nat) -> Nat: ...
def rd(k: Nat) -> Real: ...
nB = size(6)
kap = 1 - 8 * sum(hard(a) for a in range(5))
tau = kap - theta
assert nB <= nY and 0 < tau
def cmk(g: Nat, i: Nat, j: Nat) -> Nat:
    return pk(pm(g, i), pm(g, j)) * 6 + g
@table(nY, nB)
def cmg(i: Nat, j: Nat) -> Nat:
    return min(min(min(cmk(0, i, j), cmk(1, i, j)), min(cmk(2, i, j), cmk(3, i, j))), min(cmk(4, i, j), cmk(5, i, j))) % 6
def fM(i: Nat, k: Nat, m: Nat) -> Real:
    return sum(vd(j) * intU(i, k, m, v0 + j) for j in range(nY + 1 - v0))
def fN(i: Nat, m: Nat) -> Real:
    return sum(vd(j) * fM(i, v0 + j, m) for j in range(nY + 1 - v0))
@table(nB, nB)
def tN(i: Nat, m: Nat) -> Real:
    return fN(i, m) if m <= i and cmg(i, m) == 0 else 0
@table(nY, nB)
def tM(i: Nat, m: Nat) -> Real:
    return fM(i, nY, m) if cmg(i, m) == 0 else 0
def gN(i: Nat, m: Nat) -> Real:
    a = pm(cmg(i, m), i)
    b = pm(cmg(i, m), m)
    return tN(a, b) if b <= a and cmg(a, b) == 0 else tN(b, a) if a <= b and cmg(b, a) == 0 else fN(a, b)
def gM(i: Nat, m: Nat) -> Real:
    a = pm(cmg(i, m), i)
    b = pm(cmg(i, m), m)
    return tM(a, b) if cmg(a, b) == 0 else fM(a, nY, b)
@table(nY, nY)
def tD(i: Nat, j: Nat) -> Real:
    return intU(i, nY, j, nY) / (2 * pi) if j <= i else 0
@table(nY)
def cn(j: Nat) -> Real:
    return cv(j) / sqrt(pi / ea(j)) ** 3
@table(nY, nB)
def Um(i: Nat, m: Nat) -> Real:
    return Ud(yo(i, 0), pm(yo(i, 1), m))
@table(nB, nB)
def Auu(m: Nat, n: Nat) -> Real:
    v = sum(vd(j) * (exp(-(ea(m) * ea(n) / (ea(m) + ea(n))) * d2(m, n)) * (exp(-((ea(m) + ea(n)) * ea(v0 + j) / (ea(m) + ea(n) + ea(v0 + j)))
        * ((pc(m, n, 0) - ex(v0 + j, 0)) ** 2 + (pc(m, n, 1) - ex(v0 + j, 1)) ** 2 + (pc(m, n, 2) - ex(v0 + j, 2)) ** 2))
        * sqrt(pi / (ea(m) + ea(n) + ea(v0 + j))) ** 3)) for j in range(nY + 1 - v0))
    return (kap - kap * kap / tau) * kin(m, n) + (1 - 2 * kap / tau) * v - 1 / tau * (gN(m, n) / (2 * pi)) - sum(cn(j) * (ov(j, m) * ov(j, n)) for j in range(nY))
# The columns to which the sparse maps are applied: first those of the Coulomb matrix, then nB others.
@table(nY + nB, nY)
def Ra0(c: Nat, j: Nat) -> Real:
    return (tD(c, j) if j <= c else tD(j, c)) if c < nY else (kap / tau - 1) * ov(j, c - nY) + 1 / tau * (gM(j, c - nY) / (2 * pi))
@table(nY + nB, nY)
def Ra1(c: Nat, i: Nat) -> Real:
    a = rb(0, i, 0)
    b = rb(0, i, 1)
    return sum(rd(a + k) * Ra0(c, b + k) for k in range(rb(0, i, 2)))
@table(nY + nB, nY)
def Ra2(c: Nat, i: Nat) -> Real:
    a = rb(1, i, 0)
    b = rb(1, i, 1)
    return sum(rd(a + k) * Ra1(c, b + k) for k in range(rb(1, i, 2)))
@table(nY + nB, nY)
def Ra3(c: Nat, i: Nat) -> Real:
    a = rb(2, i, 0)
    return sum(rd(a + k) * Ra2(c, ry(i, k)) for k in range(rb(2, i, 2)))
@table(nY, nY)
def Rs1(c: Nat, i: Nat) -> Real:
    a = rb(0, i, 0)
    b = rb(0, i, 1)
    return sum(rd(a + k) * ((real(2) if b + k == c else 0) - Ra3(b + k, c) / tau) for k in range(rb(0, i, 2)))
@table(nY, nY)
def Rs2(c: Nat, i: Nat) -> Real:
    a = rb(1, i, 0)
    b = rb(1, i, 1)
    return sum(rd(a + k) * Rs1(c, b + k) for k in range(rb(1, i, 2)))
def Rs3(c: Nat, i: Nat) -> Real:
    a = rb(2, i, 0)
    return sum(rd(a + k) * Rs2(c, ry(i, k)) for k in range(rb(2, i, 2)))
assert all((ry(i, k) if w == 2 else rb(w, i, 1) + k) < nY for w in range(3) for i in range(nY) for k in range(rb(w, i, 2)))
@table(nY, nB)
def Lu(i: Nat, m: Nat) -> Real:
    return 2 * Ra3(nY + m, i) + 2 * cn(i) * ov(i, m) + sum(Um(i, n) * Auu(n, m) for n in range(nB))
@table(nY, nY)
def LL(i: Nat, j: Nat) -> Real:
    return Rs3(j, i) - (cn(i) if i == j else 0) + sum(Um(j, m) * Lu(i, m) for m in range(nB))

# Pointwise inequalities for the nuclear attraction and the repulsion.
def kc(l: Nat) -> Real: ...
def ka(l: Nat) -> Real: ...
def qr(a: Nat) -> Real: ...
def lowB(a: Nat) -> Real: ...
def vnu(j: Nat) -> Nat: ...
def mesh(i: Nat) -> Real: ...
nM = size(7)
c00 = num(1)
def nXd(a: Nat, k: Nat) -> Real:
    return -real(48) if a == 0 else 1680 if a == 3 else 1104 if (a == 1 and k == 1) or (a == 2 and k == 0) or (a == 4 and k == 2) else -real(1200)
def radP(a: Nat, r: Real, R: Real, k: Nat) -> Real:
    return (qm_below_poles(hard(a), -nZ(a), 4, r, R, k) + sum(qm_below_gaussian(qr(a) * kc(l), ka(l), 4, r, R, k) for l in range(2))
        + sum(qm_below_gaussian(-vd(j) if vnu(j) == a else 0, ea(v0 + j), 4, r, R, k) for j in range(nY + 1 - v0)))
assert all(0 <= kc(l) and 0 <= ka(l) for l in range(2)) and all(0 <= wc(k) for k in range(8)) and 0 < wc(0)
assert all(vnu(j) < 5 and all(exd(v0 + j, k) == nXd(vnu(j), k) for k in range(3)) for j in range(nY + 1 - v0))
assert 0 < nM and mesh(0) == 0 and mesh(nM) == 0 and all(0 < hard(a) and all(
    lowB(a) <= radP(a, mesh(i), mesh(i + 1), 0) + sum(min(0, radP(a, mesh(i), mesh(i + 1), k + 1)) for k in range(4)) for i in range(nM)) for a in range(5))
def Kf(s: Real) -> Real:
    return sum(kc(l) * exp(-ka(l) * s) for l in range(2))
def wlo(r: Real) -> Real:
    return 1 / sum(wc(k) * r ** k for k in range(8)) + Kf(r ** 2) + c00
def wm(i: Nat) -> Real:
    return (exp(i / 150000) - 1) / 10
assert wlo(wm(size(8))) <= 0 and all(wlo(wm(i)) <= 1 / wm(i + 1) for i in range(size(8)))
e00 = sum(lowB(a) for a in range(5)) - Kf(0) / 2
eref = sum(qr(a) * Kf(sum((nX(a, k) - nX(b, k)) ** 2 for k in range(3))) * qr(b) for a in range(5) for b in range(5)) / 2

# Pair functions outside the orbital space, and what they cost in one-body energy.
def en(d: Nat) -> Nat: ...
def ecd(a: Nat, e: Nat) -> Real: ...
def ez(a: Nat, e: Nat) -> Nat: ...
def deg(n: Nat) -> Nat: ...
def ei(n: Nat, k: Nat) -> Nat: ...
def ep(d: Nat) -> Nat: ...
def Jo(m: Nat, p: Nat) -> Real: ...
def Cd(o: Nat, m: Nat) -> Real: ...
def chi(a: Nat, p: Nat, q: Nat) -> Real: ...
nW = size(9)
nE = size(10)
nA = size(11)
nA0 = size(12)
def sn(s: Nat) -> Real:
    return real(1) if s == 0 else -real(1)
def sg(a: Nat) -> Nat:
    return 0 if a < nA0 else 1
def fl(d: Nat) -> Nat:
    return d + 1 - 2 * (d % 2)
@table(nA, nE)
def ec(a: Nat, e: Nat) -> Real:
    return 0 if ez(a, e) == 0 else ecd(a, e)
@table(nA, nE * 2)
def gd(a: Nat, d: Nat) -> Real:
    return ec(a, d // 2) * (real(1) if d % 2 == 0 else sn(sg(a)))
@table(nW, nW)
def Cm(i: Nat, j: Nat) -> Real:
    return Cd(yo(max(i, j), 0), pm(yo(max(i, j), 1), min(i, j)))
assert ofL == 0 and npL <= nY and nW <= nY and all(chi(a, q, p) == sn(sg(a)) * chi(a, p, q) for a in range(nA) for p in range(ML) for q in range(ML))
assert all(en(d) < nW and ep(d) < deg(en(fl(d))) and ei(en(fl(d)), ep(d)) == d for d in range(nE * 2))
assert all(ei(n, k) < nE * 2 and en(fl(ei(n, k))) == n and ep(ei(n, k)) == k for n in range(nW) for k in range(deg(n)))
assert psd(nW, lambda i, j: Cm(i, j)) and psd(nA, lambda a, b: dl(a, b) - sum(chi(a, p, q) * chi(b, p, q) for p in range(ML) for q in range(ML)))
@table(nW, ML)
def Xo(m: Nat, p: Nat) -> Real:
    return sum(coL(p, j) * ov(m, j) for j in range(npL)) + Jo(m, p) / 2
@table(nW, nW)
def Sq(m: Nat, n: Nat) -> Real:
    return sum(Jo(n, p) * Xo(m, p) for p in range(ML))
@table(nW, nW)
def Sr(m: Nat, n: Nat) -> Real:
    return (ov(m, n) + Sq(m, n) + Sq(n, m)) / 4
@table(nA, nW, nW)
def Yt(a: Nat, m: Nat, n: Nat) -> Real:
    return sum(gd(a, ei(n, k)) * Cm(m, en(ei(n, k))) for k in range(deg(n)))
@table(nW, nW)
def Et(n: Nat, m: Nat) -> Real:
    return 0 if deg(m) == 0 else sum(gd(a, ei(n, k)) * Yt(a, en(ei(n, k)), m) for a in range(nA) for k in range(deg(n)))
@table(nA, nE * 2)
def Kz(b: Nat, d: Nat) -> Real:
    i = en(d)
    j = en(fl(d))
    return sum(Yt(b, i, n) * Sr(j, n) for n in range(nW))
@table(nA, nA)
def Kk(a: Nat, b: Nat) -> Real:
    return sum(gd(a, d) * Kz(b, d) for d in range(nE * 2))
@table(nA, ML, nW)
def GJ(a: Nat, p: Nat, n: Nat) -> Real:
    return sum(gd(a, ei(n, k)) * Jo(en(ei(n, k)), p) for k in range(deg(n)))
@table(nA, ML, ML)
def V2(a: Nat, p: Nat, q: Nat) -> Real:
    return sum(2 * Kk(a, b) * chi(b, p, q) for b in range(nA)) - sum(GJ(a, p, n) * Jo(n, q) for n in range(nW))
def cz(p: Nat, k: Nat) -> Real:
    return coL(p, k) if k < npL else 0
@table(nW, npL)
def Jm(m: Nat, k: Nat) -> Real:
    return sum(Jo(m, p) * cz(p, k) for p in range(ML))
@table(nW, nY)
def E1(n: Nat, l: Nat) -> Real:
    return ((Et(n, l) if l < nW else 0) + (sum(Jm(j, l) * Et(n, j) for j in range(nW)) if l < npL else 0)) / 2
@table(ML, npL)
def K1c(p: Nat, l: Nat) -> Real:
    return sum(cz(q, l) * K1(p, q) for q in range(ML))
def Lp(k: Nat, l: Nat) -> Real:
    return (LL(k, l) - (sum(cz(p, k) * K1c(p, l) for p in range(ML)) if k < npL and l < npL else 0)
        - 72 * (((E1(k, l) if k < nW else 0) + (sum(Jm(j, k) * E1(j, l) for j in range(nW)) if k < npL else 0)) / 2))
def Blk(i: Nat, j: Nat) -> Real:
    return (Lp(i, j) if j < nY else 0) if i < nY else (dl(i - nY, j) - (Jm(i - nY, j) if j < npL else 0) if j < nY else Cm(i - nY, j - nY))
assert psd(nY + nW, lambda i, j: Blk(i, j))

# The two-particle inequality, for symmetric (s = 0) and antisymmetric (s = 1) pairs.
def pe(g: Nat, d: Nat) -> Nat: ...
def eo(e: Nat) -> Nat: ...
def eg(e: Nat) -> Nat: ...
def er(o: Nat) -> Nat: ...
def hn(s: Nat) -> Nat: ...
def hp(s: Nat, m: Nat) -> Nat: ...
def hq(s: Nat, m: Nat) -> Nat: ...
def ho(s: Nat, m: Nat) -> Nat: ...
def hb(s: Nat, m: Nat) -> Real: ...
def hl(s: Nat, m: Nat) -> Nat: ...
def hh(s: Nat, m: Nat) -> Nat: ...
def hf(s: Nat, m: Nat) -> Nat: ...
def Fr(k: Nat) -> Real: ...
def Fs(k: Nat) -> Nat: ...
def Fo(k: Nat) -> Nat: ...
@table(Fo(4))
def Fd(k: Nat) -> Real:
    c = Fs(k // 4) // 4 ** (k % 4) % 4
    return sn(c % 2) * (1 + c // 2) * Fr(k - (0 if k < Fo(0) else Fo(1)) - (0 if k < Fo(2) else Fo(3)))
nO = size(13)
nH = hn(0)
def hw(s: Nat, m: Nat) -> Real:
    return 0.5 if hp(s, m) == hq(s, m) else 1
def hcnt(s: Nat, p: Nat, q: Nat) -> Real:
    return sum(hw(s, m) if hp(s, m) == p and hq(s, m) == q else 0 for m in range(hn(s)))
assert nA0 <= nA and all(eg(e) < 6 and er(eo(e)) == pe(eg(e), 2 * e) for e in range(nE)) and all(
    en(pe(g, d)) == pm(g, en(d)) and en(fl(pe(g, d))) == pm(g, en(fl(d))) for g in range(6) for d in range(nE * 2))
assert all((s == 1 and p == q) or hcnt(s, p, q) + hcnt(s, q, p) == 1 for s in range(2) for p in range(ML) for q in range(ML))
assert all(hp(s, m) < ML and hq(s, m) < ML and ho(s, m) < hn(s) and ho(s, ho(s, m)) == m and hb(s, ho(s, m)) == -hb(s, m) for s in range(2) for m in range(hn(s)))
assert all(hh(s, i) <= hn(s) and all(k < hl(s, i) or (hl(s, k) == hl(s, i) and i < hh(s, k)) for k in range(i + 1)) for s in range(2) for i in range(hn(s)))
def Oe(d: Nat, e: Nat) -> Real:
    return intL(en(d), en(e), en(fl(d)), en(fl(e)))
@table(nO, nE * 2)
def TE(o: Nat, d: Nat) -> Real:
    return Oe(er(o), d) if eo(d // 2) <= o else 0
@table(2, nO, nE * 2)
def TF(s: Nat, o: Nat, d: Nat) -> Real:
    return (TE(o, d) + sn(s) * TE(o, fl(d))) / 2
@table(nE, nA)
def GE(e: Nat, b: Nat) -> Real:
    s = sg(b)
    o = eo(e)
    g = eg(e)
    return 2 * sum(0 if ez(b, f) == 0 else ecd(b, f) * TF(s, o, pe(g, 2 * f)) for f in range(e)) + ec(b, e) * TF(s, o, pe(g, 2 * e))
assert all(eo(pe(eg(e), 2 * f) // 2) <= eo(e) for e in range(nE) for f in range(e + 1))
@table(npL, npL, nO)
def TC(k: Nat, l: Nat, o: Nat) -> Real:
    return intL(en(er(o)), k, en(fl(er(o))), l)
@table(npL, npL, nA)
def BP(k: Nat, l: Nat, a: Nat) -> Real:
    return sum(0 if ez(a, e) == 0 else ecd(a, e) * TC(pm(eg(e), k), pm(eg(e), l), eo(e)) for e in range(nE))
@table(nA, npL, ML)
def BQ(a: Nat, k: Nat, q: Nat) -> Real:
    return sum(coL(q, l) * BP(k, l, a) for l in range(npL))
@table(nA, ML, ML)
def BR(a: Nat, p: Nat, q: Nat) -> Real:
    return sum(coL(p, k) * BQ(a, k, q) for k in range(npL))
def a0(s: Nat) -> Nat:
    return 0 if s == 0 else nA0
def an(s: Nat) -> Nat:
    return nA0 if s == 0 else nA - nA0
def Bs(s: Nat, a: Nat, m: Nat) -> Real:
    return (BR(a, hp(s, m), hq(s, m)) + sn(s) * BR(a, hq(s, m), hp(s, m))) / 2
@table(2, nA, nH)
def Bh(s: Nat, a: Nat, m: Nat) -> Real:
    return Bs(s, a, m) + hb(s, m) * Bs(s, a, ho(s, m))
def O0(s: Nat, m: Nat, n: Nat) -> Real:
    return (B4L(pk(hq(s, m), hq(s, n)), pk(hp(s, m), hp(s, n))) + sn(s) * B4L(pk(hq(s, m), hp(s, n)), pk(hp(s, m), hq(s, n)))) / 2
def O1(s: Nat, m: Nat, n: Nat) -> Real:
    return O0(s, m, n) if hb(s, n) == 0 else O0(s, m, n) + hb(s, n) * O0(s, m, ho(s, n))
@table(2, nH, nH)
def Oh(s: Nat, m: Nat, n: Nat) -> Real:
    return O1(s, m, n) if hb(s, m) == 0 else O1(s, m, n) + hb(s, m) * O1(s, ho(s, m), n)
@table(2, nH)
def Og(s: Nat, m: Nat) -> Real:
    return sum(0 if hl(s, m) == hl(s, n) else abs(Oh(s, m, n)) for n in range(hn(s)))
def Fv(s: Nat, i: Nat, k: Nat) -> Real:
    return Fd(hf(s, i) + (k - hl(s, i))) if hl(s, i) <= k and k <= i else 0
@table(2, nH, size(14))
def FO(s: Nat, i: Nat, l: Nat) -> Real:
    a = hf(s, i)
    b = hl(s, i)
    return sum(Fd(a + k) * Oh(s, b + l, b + k) for k in range(i + 1 - b)) + Fv(s, i, b + l) * Og(s, b + l) if b + l <= i else 0
@table(2, nH, size(14))
def FF(s: Nat, i: Nat, l: Nat) -> Real:
    a = hf(s, min(hl(s, i) + l, i))
    return sum(Fd(a + k) * FO(s, i, k) for k in range(l + 1)) if hl(s, i) + l <= i else 0
def FM(s: Nat, i: Nat, j: Nat) -> Real:
    return dl(i, j) - (FF(s, max(i, j), min(i, j) - hl(s, max(i, j))) if hl(s, max(i, j)) <= min(i, j) else 0)
assert all(sum(abs(FM(s, i, j)) for j in range(hn(s))) <= 2 * FM(s, i, i) for s in range(2) for i in range(hn(s)))
@table(2, nH, size(14))
def FT(s: Nat, m: Nat, k: Nat) -> Real:
    return Fv(s, hl(s, m) + k, m) if hl(s, m) + k < hn(s) else 0
def Xv(s: Nat, m: Nat, n: Nat) -> Real:
    b = m - hl(s, m)
    return sum(FT(s, m, b + k) * FT(s, n, b + k) for k in range(hh(s, m) - m)) if hl(s, m) <= n else 0
@table(2, nA, nH)
def FB(s: Nat, a: Nat, i: Nat) -> Real:
    return sum(Fd(hf(s, i) + k) * Bh(s, a, hl(s, i) + k) for k in range(i + 1 - hl(s, i)))
@table(2, nA, nA)
def GG(s: Nat, a: Nat, b: Nat) -> Real:
    return sum(FB(s, a, i) * FB(s, b, i) for i in range(hn(s))) - sum(ec(a, e) * GE(e, b) for e in range(nE))
def ch0(s: Nat, a: Nat, m: Nat) -> Real:
    return hw(s, m) * (chi(a, hp(s, m), hq(s, m)) + sn(s) * chi(a, hq(s, m), hp(s, m)))
def vh0(s: Nat, a: Nat, m: Nat) -> Real:
    return hw(s, m) * (V2(a, hp(s, m), hq(s, m)) + sn(s) * V2(a, hq(s, m), hp(s, m)))
@table(2, nH, nA)
def ch(s: Nat, m: Nat, a: Nat) -> Real:
    return (ch0(s, a, m) + hb(s, m) * ch0(s, a, ho(s, m))) / (1 + hb(s, m) ** 2)
@table(2, nH, nA)
def vh(s: Nat, m: Nat, a: Nat) -> Real:
    return (sum(GG(s, a, a0(s) + b) * ch(s, m, a0(s) + b) for b in range(an(s))) - 2 * sum(Fv(s, m + k, m) * FB(s, a, m + k) for k in range(hh(s, m) - m))
        - (vh0(s, a, m) + hb(s, m) * vh0(s, a, ho(s, m))) / (1 + hb(s, m) ** 2)) if sg(a) == s else 0
def k0(s: Nat, p: Nat, q: Nat, n: Nat) -> Real:
    return hw(s, n) * (K2(p, q, hp(s, n), hq(s, n)) + sn(s) * K2(p, q, hq(s, n), hp(s, n)))
def k1(s: Nat, p: Nat, q: Nat, n: Nat) -> Real:
    return k0(s, p, q, n) if hb(s, n) == 0 else (k0(s, p, q, n) + hb(s, n) * k0(s, p, q, ho(s, n))) / (1 + hb(s, n) ** 2)
def k2(s: Nat, m: Nat, n: Nat) -> Real:
    return hw(s, m) * (k1(s, hp(s, m), hq(s, m), n) + sn(s) * k1(s, hq(s, m), hp(s, m), n))
def k3(s: Nat, m: Nat, n: Nat) -> Real:
    return k2(s, m, n) if hb(s, m) == 0 else (k2(s, m, n) + hb(s, m) * k2(s, ho(s, m), n)) / (1 + hb(s, m) ** 2)
assert all(psd(hn(s), lambda m, n: (0 if m < n else (real(1) if m == n else 2) * Xv(s, m, n)) - 2 * k3(s, m, n)
    + sum(ch(s, m, a0(s) + a) * vh(s, n, a0(s) + a) for a in range(an(s)))) for s in range(2))

eLow = enuc - eref + 45 * c00 + 10 * e00 - K0
assert eLow <= 0 and 0 <= oc0(1) and -76.7021 <= show(eLow - oc0(1) / 4)
```

## Proof

Comments that start with `-->` or `/->` are Lean's own output: what is new in the first goal and its hypotheses before the next tactic, apart from very long entries. In them, … is a subterm that hasn't changed since that goal or hypothesis was last shown.

```lean
-- Left out here: 1335 repetitive declarations (quad, quad_add, quad_sub, …, δ).
section
noncomputable section
namespace W
open Finset QM Numerics
lemma δ_comm (p q) : δ p q = δ q p := by simp [δ, eq_comm]
@[simp] lemma δ_self (p) : δ p p = 1 := by simp [δ]
@[simp] lemma δ01 : δ 0 1 = 0 := by simp [δ]
@[simp] lemma δ10 : δ 1 0 = 0 := by simp [δ]
lemma sum_δ {n p : ℕ} (h : p < n) (f : ℕ → ℝ) : ∑ q ∈ range n, δ p q * f q = f p := by simp [δ, h]
lemma sc {V : Type*} [AddCommMonoid V] {n : ℕ} {f g : ℕ → V} (h : ∀ i < n, f i = g i) :
    ∑ i ∈ range n, f i = ∑ i ∈ range n, g i := sum_congr rfl fun i hi => h i (mem_range.1 hi)
lemma sle {n : ℕ} {f g : ℕ → ℝ} (h : ∀ i < n, f i ≤ g i) :
    ∑ i ∈ range n, f i ≤ ∑ i ∈ range n, g i := sum_le_sum fun i hi => h i (mem_range.1 hi)
syntax "sring" : tactic
macro_rules | `(tactic| sring) => `(tactic| first | (refine Finset.sum_congr rfl fun _ _ => ?_; sring) | ring1)

lemma band {V : Type*} [AddCommMonoid V] {n lo len : ℕ} (f : ℕ → V) (h : len = 0 ∨ lo + len ≤ n)
    (z : ∀ k < n, k < lo ∨ lo + len ≤ k → f k = 0) :
    ∑ k ∈ range n, f k = ∑ k ∈ range len, f (lo + k) := by
  have := sum_Ico_eq_sum_range f lo (lo + len)
  --> this : ∑ k ∈ Ico lo (lo + len), f k = ∑ k ∈ range (lo + len - lo), f (lo + k)
  rw [Nat.add_sub_cancel_left] at this
  --> this : ∑ k ∈ Ico lo (lo + len), f k = ∑ k ∈ range len, f (lo + k)
  rw [← this]; symm
  --> ⊢ ∑ k ∈ Ico lo (lo + len), f k = ∑ k ∈ range n, f k
  apply sum_subset
  --> ⊢ Ico lo (lo + len) ⊆ range n
  · intro k; simp only [mem_Ico, mem_range]; /-> k : ℕ  ⊢ lo ≤ k ∧ k < lo + len → k < n -/ omega
  --> ⊢ ∀ x ∈ range n, x ∉ Ico lo (lo + len) → f x = 0
  · intro k; simp only [mem_Ico, mem_range]; intro a b; /-> k : ℕ;  a : k < n;  b : ¬(lo ≤ k ∧ k < lo + len)  ⊢ f k = 0 -/ exact z k a (by omega)

lemma sum_inj {V : Type*} [AddCommMonoid V] {n : ℕ} (p : ℕ → ℕ) (h : ∀ i < n, p i < n)
    (hi : ∀ i < n, ∀ j < n, p i = p j → i = j) (f : ℕ → V) :
    ∑ i ∈ range n, f (p i) = ∑ i ∈ range n, f i := by
  have I : Set.InjOn p (range n) := fun i a j b => hi i (by simpa using a) j (by simpa using b)
  rw [← sum_image I]; congr 1
  exact eq_of_subset_of_card_le (by simpa [subset_iff] using h) (card_image_of_injOn I).ge

section
variable {V U : Type*} [AddCommGroup V] [Module ℝ V] [AddCommGroup U] [Module ℝ U]
def lc (n : ℕ) (c : ℕ → ℝ) (b : ℕ → V) : V := ∑ i ∈ range n, c i • b i
lemma map_lc (L : V →ₗ[ℝ] U) (n c b) : L (lc n c b) = lc n c fun i => L (b i) := by simp [lc]
lemma lc_f (L : V →ₗ[ℝ] ℝ) (n c b) : L (lc n c b) = ∑ i ∈ range n, c i * L (b i) := by simp [lc]
lemma lc_l (B : V →ₗ[ℝ] U →ₗ[ℝ] ℝ) (n c b w) : B (lc n c b) w = ∑ i ∈ range n, c i * B (b i) w := by
  simp [lc]
def bil (n m : ℕ) (A : ℕ → ℕ → ℝ) (x y : ℕ → ℝ) : ℝ := ∑ i ∈ range n, ∑ j ∈ range m, x i * A i j * y j
lemma lc_lc (B : V →ₗ[ℝ] U →ₗ[ℝ] ℝ) (n m c d b e) :
    B (lc n c b) (lc m d e) = bil n m (fun i j => B (b i) (e j)) c d := by
  rw [lc_l]; simp only [lc_f, bil, mul_sum]; sring
lemma lc_quad (B : V →ₗ[ℝ] U →ₗ[ℝ] ℝ) (n c) (b : ℕ → V) (e : ℕ → U) :
    B (lc n c b) (lc n c e) = quad n (fun i j => B (b i) (e j)) c := lc_lc B n n c c b e
lemma lc_comp (n m : ℕ) (c : ℕ → ℝ) (d : ℕ → ℕ → ℝ) (b : ℕ → V) :
    lc n c (fun i => lc m (d i) b) = lc m (fun j => ∑ i ∈ range n, c i * d i j) b := by
  simp only [lc, smul_sum, sum_smul, smul_smul]; exact sum_comm
end
lemma quad_cg {n : ℕ} {A B : ℕ → ℕ → ℝ} (x) (h : ∀ i < n, ∀ j < n, A i j = B i j) : quad n A x = quad n B x :=
  sc fun i hi => sc fun j hj => by rw [h i hi j hj]
lemma quad_tr (n : ℕ) (A : ℕ → ℕ → ℝ) (x) : quad n (fun i j => A j i) x = quad n A x := by
  unfold quad; rw [sum_comm]; sring

def tr (n : ℕ) (A B : ℕ → ℕ → ℝ) : ℝ := ∑ i ∈ range n, ∑ j ∈ range n, A i j * B i j
lemma tri_sum {ι : Type*} (s : Finset ι) (k : ι → ℕ) (f : ι → ι → ℝ) (h : ∀ i ∈ s, ∀ j ∈ s, f i j = f j i) :
    ∑ i ∈ s, ∑ j ∈ s, (if k i < k j then 0 else (if k i = k j then 1 else 2) * f i j) = ∑ i ∈ s, ∑ j ∈ s, f i j := by
  apply mul_left_cancel₀ (two_ne_zero (α := ℝ))
  --> ⊢ (2 * ∑ i ∈ s, …) = 2 * ∑ i ∈ s, ∑ j ∈ s, f i j
  rw [two_mul]; nth_rw 2 [sum_comm]
  --> ⊢ ((∑ i ∈ s, …) + ∑ y ∈ s, ∑ x ∈ s, if k x < k y then 0 else (if k x = k y then 1 else 2) * f x y) = 2 * ∑ i ∈ s, ∑ j ∈ s, f i j
  simp only [← sum_add_distrib, mul_sum]
  --> ⊢ ∑ x ∈ s, ∑ x_1 ∈ s, ((if k x < k x_1 then 0 else (if k x = k x_1 then 1 else 2) * f x x_1) + if k x_1 < k x then 0 else (if k x_1 = k x then 1 else 2) * f x_1 x) = ∑ x ∈ s, ∑ i ∈ s, 2 * f x i
  refine sum_congr rfl fun i hi => sum_congr rfl fun j hj => ?_
  --> i : ι;  hi : i ∈ s;  j : ι;  hj : j ∈ s
  --> ⊢ ((if k i < k j then 0 else (if k i = k j then 1 else 2) * f i j) + if k j < k i then 0 else (if k j = k i then 1 else 2) * f j i) = 2 * f i j
  rw [h j hj i hi]; /-> ⊢ (… + if k j < k i then 0 else (if k j = k i then 1 else 2) * f i j) = 2 * f i j -/ split_ifs <;> first | omega | ring1

section
variable {V : Type*} [SeminormedAddCommGroup V] [InnerProductSpace ℝ V]
lemma inner_lc (n m c d) (b e : ℕ → V) :
    inner ℝ (lc n c b) (lc m d e) = bil n m (fun i j => inner ℝ (b i) (e j)) c d := lc_lc (innerₗ V) n m c d b e
lemma psd_gr (n) (v : ℕ → V) : psd n fun i j => inner ℝ (v i) (v j) := fun x =>
  real_inner_self_nonneg.trans_eq (inner_lc n n x x v v)
lemma psd_vec {n A} (h : psd n A) (v : ℕ → V) : 0 ≤ tr n A fun i j => inner ℝ (v i) (v j) :=
  psd_trace h (psd_gr n v) fun _ _ _ _ => real_inner_comm _ _
end
end W
end
end

-- Module Gs
section
noncomputable section
namespace W
open Finset QM Numerics Real

def TS (E : Type*) [NormedAddCommGroup E] [NormedSpace ℝ E] : Submodule ℝ (E → ℝ) where
  carrier := {f | Trial f}
  zero_mem' := Trial.zero
  add_mem' := fun a b => Trial.add a b
  smul_mem' := fun c f (a : Trial f) => by change Trial fun x => c * f x; fun_prop
def Orb : Type := TS Space
instance : AddCommGroup Orb := inferInstanceAs (AddCommGroup (TS Space))
instance : Module ℝ Orb := inferInstanceAs (Module ℝ (TS Space))
def Orb.f (u : Orb) : Space → ℝ := u.1
def Orb.mk (f : Space → ℝ) (h : Trial f) : Orb := ⟨f, h⟩
@[fun_prop] lemma Orb.tr (u : Orb) : Trial u.f := u.2
@[fun_prop] lemma Orb.ra (u : Orb) : Rapid u.f := u.tr.rapid
@[fun_prop] lemma Orb.sl (u : Orb) : Slow u.f := u.tr.slow
@[ext] lemma Orb.ext {u v : Orb} (h : ∀ x, u.f x = v.f x) : u = v := Subtype.ext (funext h)
@[simp] lemma Orb.mk_f (f h) : (Orb.mk f h).f = f := rfl
@[simp] lemma Orb.add_f (u v : Orb) : (u + v).f = fun x => u.f x + v.f x := rfl
@[simp] lemma Orb.smul_f (c : ℝ) (u : Orb) : (c • u).f = fun x => c * u.f x := rfl
def ev (x : Space) : Orb →ₗ[ℝ] ℝ := ⟨⟨fun u => u.f x, fun _ _ => rfl⟩, fun _ _ => rfl⟩
lemma lc_ev (n c) (b : ℕ → Orb) (x) : (lc n c b).f x = ∑ i ∈ range n, c i * (b i).f x := lc_f (ev x) n c b

def mkS {V : Type*} [AddCommGroup V] [Module ℝ V] (B : V → V → ℝ) (s : ∀ u v, B u v = B v u)
    (l : ∀ (c : ℝ) u v w, B u (c • v + w) = c * B u v + B u w) : V →ₗ[ℝ] V →ₗ[ℝ] ℝ :=
  have a (u v w) : B u (v + w) = B u v + B u w := by simpa using l 1 u v w
  have z (u) : B u 0 = 0 := by simpa using a u 0 0
  have m (c : ℝ) (u v) : B u (c • v) = c • B u v := by simpa [z] using l c u v 0
  LinearMap.mk₂ ℝ B (fun u v w => by rw [s, a, s, s w]) (fun c u v => by rw [s, m, s]) a m

def PV (V : Space → ℝ) (h : Weight V) : Orb →ₗ[ℝ] Orb →ₗ[ℝ] ℝ :=
  mkS (fun u v => ∫ x, V x * (u.f x * v.f x)) (fun u v => (isForm_potential h).symm _ _ u.tr v.tr)
    fun c u v w => (isForm_potential h).linear _ u.tr c _ _ v.tr w.tr
def SS : Orb →ₗ[ℝ] Orb →ₗ[ℝ] ℝ :=
  mkS (fun u v => ∫ x, u.f x * v.f x) (fun u v => by simp only [mul_comm])
    fun c u v w => isForm_overlap.linear _ u.tr.memLp c _ _ v.tr.memLp w.tr.memLp
def HV (V : Space → ℝ) (h : Weight V) : Orb →ₗ[ℝ] Orb →ₗ[ℝ] ℝ :=
  mkS (fun u v => form₁ V u.f v.f) (fun u v => (isL2Form_form₁ h).symm _ _ u.tr v.tr)
    fun c u v w => (isL2Form_form₁ h).linear _ u.tr c _ _ v.tr w.tr
def TT := HV (fun _ => 0) (by fun_prop)
lemma SS_eq (u v) : SS u v = ∫ x, u.f x * v.f x := rfl
lemma PV_eq (V h u v) : PV V h u v = ∫ x, V x * (u.f x * v.f x) := rfl
lemma SS_comm (u v) : SS u v = SS v u := by simp only [SS_eq, mul_comm]
lemma PV_comm (V h u v) : PV V h u v = PV V h v u := by simp only [PV_eq, mul_comm]
lemma HV_eq0 (V h) (u v : Orb) : HV V h u v = (∑ k, ∫ x, pd (unit k) u.f x * pd (unit k) v.f x) / 2 + PV V h u v :=
  by rw [sum_div]; /-> ⊢ ((HV V h) u) v = ∑ i, (∫ (x : Space), pd (unit i) u.f x * pd (unit i) v.f x) / 2 + ((PV V h) u) v -/ exact form₁_eq h u.tr v.tr
lemma TT_eq (u v : Orb) : TT u v = (∑ k, ∫ x, pd (unit k) u.f x * pd (unit k) v.f x) / 2 := by
  simp [TT, HV_eq0, PV_eq]
lemma TT_comm (u v) : TT u v = TT v u := by simp only [TT_eq, mul_comm]
lemma HV_eq (V h) (u v : Orb) : HV V h u v = TT u v + PV V h u v := by rw [HV_eq0, TT_eq]
lemma TT_self (u : Orb) : TT u u = (∫ x, gradSq u.f x) / 2 := by
  have := form₁_self (V := fun _ => 0) (by fun_prop) u.tr
  --> this : form₁ (fun x => 0) u.f u.f = (∫ (x : Space), gradSq u.f x) / 2 + ∫ (x : Space), 0 * u.f x ^ 2
  exact this.trans (by simp)

def mu : Orb →ₗ[ℝ] Orb →ₗ[ℝ] Orb := LinearMap.mk₂ ℝ
  (fun u v => .mk (fun x => u.f x * v.f x) (u.tr.mul_tempered v.tr.tempered))
  (by intros; ext; simp; ring) (by intros; ext; simp; ring) (by intros; ext; simp; ring) (by intros; ext; simp; /-> c✝ : ℝ;  m✝ n✝ : Orb;  x✝ : Space  ⊢ m✝.f x✝ * (c✝ * n✝.f x✝) = c✝ * (m✝.f x✝ * n✝.f x✝) -/ ring)
@[simp] lemma mu_f (u v) : (mu u v).f = fun x => u.f x * v.f x := rfl
lemma mu_comm (u v) : mu u v = mu v u := by ext; /-> x✝ : Space  ⊢ ((mu u) v).f x✝ = ((mu v) u).f x✝ -/ simp [mul_comm]

lemma II_aux {K : Space → ℝ} (h : Weight K) (a b c d : ℝ) (u v w z : Orb) :
    ∫ x, ∫ y, (a * u.f x + b * v.f x) * (c * w.f y + d * z.f y) * K (x - y) =
    a * (c * (∫ x, ∫ y, u.f x * w.f y * K (x - y)) + d * ∫ x, ∫ y, u.f x * z.f y * K (x - y)) +
    b * (c * (∫ x, ∫ y, v.f x * w.f y * K (x - y)) + d * ∫ x, ∫ y, v.f x * z.f y * K (x - y)) := by
  simpa using interaction_sum_sum (ρ := fun i => (![u, v] i).f) (σ := fun i => (![w, z] i).f) h univ univ ![a, b] ![c, d]
    (fun _ _ => Orb.ra _) (fun _ _ => Orb.ra _)
def II (K : Space → ℝ) (h : Weight K) : Orb →ₗ[ℝ] Orb →ₗ[ℝ] ℝ := LinearMap.mk₂ ℝ
  (fun u v => ∫ x, ∫ y, u.f x * v.f y * K (x - y))
  (fun u v w => by simpa using II_aux h 1 1 1 0 u v w w) (fun c u v => by simpa using II_aux h c 0 1 0 u u v v)
  (fun u v w => by simpa using II_aux h 1 0 1 1 u u v w) (fun c u v => by simpa using II_aux h 1 0 c 0 u u v v)
lemma II_eq (K h u v) : II K h u v = ∫ x, ∫ y, u.f x * v.f y * K (x - y) := rfl

def ga (a : ℝ) (A x : Space) : ℝ := exp (-a * ‖x - A‖ ^ 2)
lemma ga_pos (a A x) : 0 < ga a A x := exp_pos _
lemma ga_tr {a} (h : 0 < a) (A) : Trial (ga a A) := by unfold ga; fun_prop (disch := positivity)
lemma ga_te {a} (h : 0 ≤ a) (A) : Tempered (ga a A) := by unfold ga; fun_prop (disch := positivity)
def G (a : ℝ) (A : Space) : Orb := if h : 0 < a then .mk (ga a A) (ga_tr h A) else 0
lemma G_f {a} (h : 0 < a) (A) : (G a A).f = ga a A := by simp [G, h]
lemma nsq (x : Space) : ‖x‖ ^ 2 = x 0 ^ 2 + x 1 ^ 2 + x 2 ^ 2 := by
  simp [EuclideanSpace.norm_sq_eq, Fin.sum_univ_three]
lemma ga_mul {a b} (h : 0 < a + b) (A B x) :
    ga a A x * ga b B x = exp (-(a * b / (a + b)) * ‖A - B‖ ^ 2) * ga (a + b) (productCentre a A b B) x := by
  simp only [ga, ← exp_add, nsq, productCentre, PiLp.sub_apply]; congr 1; field_simp; ring
lemma ga_herm (a A x) : hermiteGauss a 0 (A - x) = ga a A x := by
  simp only [hermiteGauss, ga, norm_sub_rev, Pi.zero_apply]; unfold qm_gauss_derivative; simp
lemma ga_gto (a A) : gto a A 0 = ga a A := by ext; /-> ⊢ gto a A 0 x✝ = ga a A x✝ -/ simp [gto, ga]
lemma ga_int {a} (h : 0 < a) (A) : ∫ x, ga a A x = √(π / a) ^ 3 := by
  have := hermiteGauss_gaussian (l := 0) (P := A) (C := 0) h le_rfl
  simp only [ga_herm] at this; simpa [ga] using this
lemma ga_diff (a A x) : DifferentiableAt ℝ (ga a A) x := by
  unfold ga; simp only [nsq, PiLp.sub_apply]; fun_prop
lemma ga_pd (a A k x) : pd (unit k) (ga a A) x = -2 * a * (x k - A k) * ga a A x := by
  rw [← ga_gto, pd_gto]; fin_cases k <;> simp [gto, Fin.prod_univ_three] <;> ring

/-- The mean of `K` over a Gaussian cloud. -/
def Avg (K : Space → ℝ) (F : ℝ → ℝ → ℝ) : Prop :=
  ∀ a > 0, ∀ A, ∫ x, K x * ga a A x = √(π / a) ^ 3 * F (1 / a) (‖A‖ ^ 2)
lemma Avg.at {K F} (h : Avg K F) {a} (ha : 0 < a) (A C) :
    ∫ x, K (x - C) * ga a A x = √(π / a) ^ 3 * F (1 / a) (‖A - C‖ ^ 2) := by
  rw [← h a ha, ← integral_sub_right_eq_self (fun x => K x * ga a (A - C) x) C]; /-> ⊢ ∫ (x : Space), K (x - C) * ga a A x = ∫ (x : Space), K (x - C) * ga a (A - C) (x - C) ∂volume -/ simp [ga]
lemma Avg.II {K F} (h : Avg K F) (w) {p q} (hp : 0 < p) (hq : 0 < q) (P Q) :
    II K w (G p P) (G q Q) = √(π / p) ^ 3 * √(π / q) ^ 3 * F (1 / p + 1 / q) (‖P - Q‖ ^ 2) := by
  have := hermiteGauss_interaction (l := 0) (m := 0) (P := P) (Q := Q) hp hq w
  --> this : ∫ (x : Space) (y : Space), hermiteGauss p 0 (P - x) * hermiteGauss q 0 (Q - y) * K (x - y) = (-1) ^ (0 0 + 0 1 + 0 2) * √(π / (p + q)) ^ 3 * ∫ (x : Space), K (x - Q) * hermiteGauss (p * q / (p + q)) (0 + 0) (P - x)
  simp only [add_zero, ga_herm, Pi.zero_apply, pow_zero, one_mul] at this
  --> this : ∫ (x : Space) (y : Space), ga p P x * ga q Q y * K (x - y) = √(π / (p + q)) ^ 3 * ∫ (x : Space), K (x - Q) * ga (p * q / (p + q)) P x
  rw [II_eq, G_f hp, G_f hq, this, h.at (by positivity), ← mul_assoc, ← mul_pow, ← mul_pow,
    ← sqrt_mul (by positivity), ← sqrt_mul (by positivity)]
  --> ⊢ √(π / (p + q) * (π / (p * q / (p + q)))) ^ 3 * F (1 / (p * q / (p + q))) (‖P - Q‖ ^ 2) = √(π / p * (π / q)) ^ 3 * F (1 / p + 1 / q) (‖P - Q‖ ^ 2)
  congr 2
  --> ⊢ √(π / (p + q) * (π / (p * q / (p + q)))) = √(π / p * (π / q))
  · congr 1; /-> ⊢ π / (p + q) * (π / (p * q / (p + q))) = π / p * (π / q) -/ field_simp
  --> ⊢ 1 / (p * q / (p + q)) = 1 / p + 1 / q
  · field_simp; /-> ⊢ p + q = q + p -/ ring

lemma f0_eq (x : ℝ) : f0 x = 2 / √π * boys 0 x := by
  unfold f0; split_ifs with h
  --> h : x < 1234e-10  ⊢ 2 / √π * boys 0 x = 2 / √π * boys 0 x
  · rfl
  --> h : ¬x < 1234e-10  ⊢ erf √x / √x = 2 / √π * boys 0 x
  have hx : 0 < x := by linarith
  have a := softCoulomb_eq_boys 1 √x
  --> a : softCoulomb 1 √x = 2 * 1 / √π * boys 0 (1 ^ 2 * √x ^ 2)
  rw [softCoulomb_eq_erf _ (by positivity), sq_sqrt hx.le] at a
  --> a : erf (1 * √x) / √x = 2 * 1 / √π * boys 0 (1 ^ 2 * x)
  simpa using a
lemma herm_coul {a} (ha : 0 < a) (A : Space) (l) : ∫ x, 1 / ‖x‖ * hermiteGauss a l (A - x) =
    √(π / a) ^ 3 * (2 / √π / √(1 / a) * hermiteCoulomb 0 a l A) := by
  have := hermiteGauss_coulomb (l := l) (P := A) (C := 0) ha
  --> this : ∫ (x : Space), 1 / ‖x - 0‖ * hermiteGauss a l (A - x) = 2 * π / a * hermiteCoulomb 0 a l (A - 0)
  simp only [sub_zero] at this
  --> this : ∫ (x : Space), 1 / ‖x‖ * hermiteGauss a l (A - x) = 2 * π / a * hermiteCoulomb 0 a l A
  rw [this, pow_succ, sq_sqrt (by positivity), sqrt_div pi_pos.le, sqrt_div zero_le_one, sqrt_one]
  --> ⊢ 2 * π / a * hermiteCoulomb 0 a l A = π / a * (√π / √a) * (2 / √π / (1 / √a) * hermiteCoulomb 0 a l A)
  field_simp
lemma avg_coul : Avg (fun x => 1 / ‖x‖) cf := by
  intro a ha A
  --> a : ℝ;  ha : a > 0;  A : Space
  --> ⊢ ∫ (x : Space), (fun x => 1 / ‖x‖) x * ga a A x = √(π / a) ^ 3 * cf (1 / a) (‖A‖ ^ 2)
  simp only [← ga_herm]
  --> ⊢ ∫ (x : Space), 1 / ‖x‖ * hermiteGauss a 0 (A - x) = √(π / a) ^ 3 * cf (1 / a) (‖A‖ ^ 2)
  rw [herm_coul ha, show (0 : Fin 3 → ℕ) = ![0, 0, 0] by decide, hermiteCoulomb_zero, ← nsq]
  --> ⊢ √(π / a) ^ 3 * (2 / √π / √(1 / a) * ((-2 * a) ^ 0 * boys 0 (a * ‖A‖ ^ 2))) = √(π / a) ^ 3 * cf (1 / a) (‖A‖ ^ 2)
  simp only [cf, f0_eq, div_div_eq_mul_div, div_one, mul_comm a]; /-> ⊢ √(π / a) ^ 3 * (2 / √π / √(1 / a) * ((-2 * a) ^ 0 * boys 0 (‖A‖ ^ 2 * a))) = √(π / a) ^ 3 * (2 / √π * boys 0 (‖A‖ ^ 2 * a) / √(1 / a)) -/ ring
lemma w_coul : Weight fun x : Space => 1 / ‖x‖ := by fun_prop
def CC := II _ w_coul

lemma TT_G {a b} (ha : 0 < a) (hb : 0 < b) (A B) : TT (G a A) (G b B) =
    SS (G a A) (G b B) * (a * b / (a + b)) * (3 - 2 * (a * b / (a + b)) * ‖A - B‖ ^ 2) := by
  have hp := add_pos ha hb
  --> hp : 0 < a + b
  have s (A B : ℝ) : qm_slopes a A 0 b B 0 = qm_overlap a A 0 b B 0 * (2 * (a * b / (a + b)) * (1 - 2 * (a * b / (a + b)) * (A - B) ^ 2)) := by
    simp [qm_slopes, qm_overlap, qm_product, qm_expansion]; field_simp; /-> ⊢ 2 * a * b * (A - B) * (B - A) + (a + b) = a + b - 2 * a * b * (A - B) ^ 2 -/ ring
  simp only [TT_eq, SS_eq, G_f ha, G_f hb, ← ga_gto, gto_slopes hp, gto_overlap hp]
  --> ⊢ (∑ x, ∏ x_1, if x_1 = x then qm_slopes a (A.ofLp x_1) (0 x_1) b (B.ofLp x_1) (0 x_1) else qm_overlap a (A.ofLp x_1) (0 x_1) b (B.ofLp x_1) (0 x_1)) / 2 = (∏ x, qm_overlap a (A.ofLp x) (0 x) b (B.ofLp x) (0 x)) * (a * b / (a + b)) * …
  simp [Fin.sum_univ_three, Fin.prod_univ_three, s, nsq]; ring
end W
end
end

-- Module Mom
section
noncomputable section
namespace W
open Finset QM Numerics Real

def dt (x A : Space) : ℝ := x 0 * A 0 + x 1 * A 1 + x 2 * A 2
def Mm (a : ℝ) (A : Space) (k : ℕ) := ∫ x, 1 / ‖x‖ * (‖x‖ ^ k * ga a A x)
def Pm (a : ℝ) (A : Space) (k : ℕ) := ∫ x, 1 / ‖x‖ * (‖x‖ ^ k * dt x A * ga a A x)
section
variable {a : ℝ} (ha : 0 < a) (A : Space)
def HI (f : Space → ℝ) (v : ℝ) := Integrable f ∧ ∫ x, f x = v
lemma HI.add {f g u v} (h : HI f u) (k : HI g v) : HI (fun x => f x + g x) (u + v) :=
  ⟨h.1.add k.1, by rw [integral_add h.1 k.1, h.2, k.2]⟩
lemma HI.mul {f u} (h : HI f u) (c : ℝ) : HI (fun x => c * f x) (c * u) :=
  ⟨h.1.const_mul c, by rw [integral_const_mul, h.2]⟩
lemma HI.eq {f g u v} (h : HI f u) (k : HI g v) (e : ∀ x, x ≠ 0 → f x = g x) : u = v := by
  rw [← h.2, ← k.2]; /-> ⊢ ∫ (x : Space), f x = ∫ (x : Space), g x -/ exact integral_congr_ae ((volume.ae_ne 0).mono e)
lemma HI.parts {f g : Space → ℝ} (hf : Tempered f) (hg : Trial g) (k : Fin 3) :
    HI (fun x => f x * pd (unit k) g x + pd (unit k) f x * g x) 0 :=
  ⟨by fun_prop, by rw [integral_add (by fun_prop) (by fun_prop), by_parts hf hg]; /-> ⊢ (-∫ (x : Space), pd (unit k) f x * g x) + ∫ (a : Space), pd (unit k) f a * g a = 0 -/ ring⟩
include ha
lemma hiM (k) : HI (fun x => 1 / ‖x‖ * (‖x‖ ^ k * ga a A x)) (Mm a A k) :=
  have := ga_tr ha A; ⟨(w_coul.mul_rapid (by fun_prop)).integrable, rfl⟩
lemma hiP (k) : HI (fun x => 1 / ‖x‖ * (‖x‖ ^ k * dt x A * ga a A x)) (Pm a A k) :=
  have := ga_tr ha A; ⟨(w_coul.mul_rapid (by unfold dt; fun_prop)).integrable, rfl⟩
lemma mom_rec (n : ℕ) : Mm a A (n + 3) = Pm a A (n + 1) + (n + 3) * (1 / a / 2) * Mm a A (n + 1) ∧
    Pm a A (n + 1) = ‖A‖ ^ 2 * Mm a A (n + 1) + n * (1 / a / 2) * Pm a A (n - 1) := by
  have t := ga_tr ha A
  --> t : Trial (ga a A)
  have hf : Tempered fun x : Space => ‖x‖ ^ n := by fun_prop
  have d (k) (x : Space) (h : x ≠ 0) : pd (unit k) (fun x => ‖x‖ ^ n) x = n * ‖x‖ ^ (n - 1) * (x k / ‖x‖) := by
    rw [pd_pow (f := fun x : Space => ‖x‖) (differentiableAt_id.norm ℝ h)]; congr 1; /-> ⊢ pd (unit k) (fun x => ‖x‖) x = x.ofLp k / ‖x‖ -/ simpa using pd_norm k h
  have p (k) := HI.parts hf t k
  --> p : ∀ (k : Fin 3), HI (fun x => ‖x‖ ^ n * pd (unit k) (ga a A) x + pd (unit k) (fun x => ‖x‖ ^ n) x * ga a A x) 0
  have q (k) := HI.parts (g := fun x => x k * ga a A x) hf (by fun_prop) k
  --> q : ∀ (k : Fin 3), HI (fun x => ‖x‖ ^ n * pd (unit k) (fun x => x.ofLp k * ga a A x) x + pd (unit k) (fun x => ‖x‖ ^ n) x * (x.ofLp k * ga a A x)) 0
  constructor
  --> ⊢ Mm a A (n + 3) = Pm a A (n + 1) + (↑n + 3) * (1 / a / 2) * Mm a A (n + 1)
  · have := (((q 0).add (q 1)).add (q 2)).eq ((((hiM ha A (n + 3)).mul (-2 * a)).add ((hiP ha A (n + 1)).mul (2 * a))).add
      ((hiM ha A (n + 1)).mul (n + 3))) fun x h => by
        --> x : Space;  h : x ≠ 0  ⊢ (long)
        have h0 := norm_ne_zero_iff.2 h
        --> h0 : ‖x‖ ≠ 0  ⊢ (long)
        have e : n * ‖x‖ ^ (n - 1) = n * ‖x‖ ^ n / ‖x‖ := by cases n <;> simp [pow_succ]; field_simp
        have m (k) := pd_mul (v := unit k) (f := fun x : Space => x k) (x := x) (by fun_prop) (ga_diff a A x)
        --> m : ∀ (k : Fin 3), pd (unit k) (fun y => y.ofLp k * ga a A y) x = pd (unit k) (fun x => x.ofLp k) x * ga a A x + x.ofLp k * pd (unit k) (ga a A) x
        --> ⊢ (long)
        simp only [d _ x h, m, ga_pd, pd_coord, if_true, dt, e, pow_add]
        field_simp
        --> ⊢ ga a A x * ((1 + -(x.ofLp 0 * 2 * a * (x.ofLp 0 - A.ofLp 0))) * ‖x‖ ^ 2 + x.ofLp 0 ^ 2 * ↑n + (‖x‖ ^ 2 * (1 + -(2 * a * x.ofLp 1 * (x.ofLp 1 - A.ofLp 1))) + ↑n * x.ofLp 1 ^ 2) + (‖x‖ ^ 2 * (1 + -(2 * a * x.ofLp 2 * (x.ofLp 2 - A.ofLp 2))) + ↑n * x.ofLp 2 ^ 2)) = ga a A x * ‖x‖ ^ 2 * (2 * a * (-‖x‖ ^ 2 + (x.ofLp 0 * A.ofLp 0 + x.ofLp 1 * A.ofLp 1 + x.ofLp 2 * A.ofLp 2)) + (↑n + 3))
        linear_combination (ga a A x * (2 * a * ‖x‖ ^ 2 - n)) * nsq x
    --> this : 0 + 0 + 0 = -2 * a * Mm a A (n + 3) + 2 * a * Pm a A (n + 1) + (↑n + 3) * Mm a A (n + 1)
    field_simp; /-> ⊢ Mm a A (n + 3) * a * 2 = Pm a A (n + 1) * a * 2 + (↑n + 3) * Mm a A (n + 1) -/ linarith
  --> ⊢ Pm a A (n + 1) = ‖A‖ ^ 2 * Mm a A (n + 1) + ↑n * (1 / a / 2) * Pm a A (n - 1)
  · have := ((((p 0).mul (A 0)).add ((p 1).mul (A 1))).add ((p 2).mul (A 2))).eq
      ((((hiP ha A (n + 1)).mul (-2 * a)).add ((hiM ha A (n + 1)).mul (2 * a * ‖A‖ ^ 2))).add
      ((hiP ha A (n - 1)).mul n)) fun x h => by
        --> x : Space;  h : x ≠ 0  ⊢ (long)
        have h0 := norm_ne_zero_iff.2 h
        --> h0 : ‖x‖ ≠ 0  ⊢ (long)
        simp only [d _ x h, ga_pd, dt, nsq A, pow_add]; field_simp; ring
    --> this : A.ofLp 0 * 0 + A.ofLp 1 * 0 + A.ofLp 2 * 0 = -2 * a * Pm a A (n + 1) + 2 * a * ‖A‖ ^ 2 * Mm a A (n + 1) + ↑n * Pm a A (n - 1)
    field_simp; /-> ⊢ Pm a A (n + 1) * a * 2 = ‖A‖ ^ 2 * Mm a A (n + 1) * a * 2 + ↑n * Pm a A (n - 1) -/ linarith
lemma mom_base : Mm a A 0 = √(π / a) ^ 3 * cf (1 / a) (‖A‖ ^ 2) ∧ Mm a A 1 = √(π / a) ^ 3 ∧
    Pm a A 0 = √(π / a) ^ 3 * ((‖A‖ ^ 2 - 1 / a / 2) * cf (1 / a) (‖A‖ ^ 2) + isp * √(1 / a) * exp (-(‖A‖ ^ 2 / (1 / a)))) ∧
    Mm a A 2 = Pm a A 0 + 1 / a * Mm a A 0 := by
  have m0 : Mm a A 0 = √(π / a) ^ 3 * cf (1 / a) (‖A‖ ^ 2) := by simpa [Mm] using avg_coul a ha A
  have H (l) : HI (fun x => 1 / ‖x‖ * hermiteGauss a l (A - x)) _ :=
    ⟨(w_coul.mul_rapid (by fun_prop (disch := positivity))).integrable, herm_coul ha A l⟩
  --> H : ∀ (l : Fin 3 → ℕ), HI (fun x => 1 / ‖x‖ * hermiteGauss a l (A - x)) (√(π / a) ^ 3 * (2 / √π / √(1 / a) * hermiteCoulomb 0 a l A))
  have g0 (p x) : qm_gauss_derivative 0 p x = 1 := by rw [qm_gauss_derivative]; /-> ⊢ (if 0 = 0 then 1 else -2 * p * if 0 = 1 then x else x * qm_gauss_derivative (0 - 1) p x + ↑(0 - 1) * qm_gauss_derivative (0 - 2) p x) = 1 -/ simp
  have g1 (p x) : qm_gauss_derivative 1 p x = -2 * p * x := by rw [qm_gauss_derivative]; /-> ⊢ (if 1 = 0 then 1 else -2 * p * if 1 = 1 then x else x * qm_gauss_derivative (1 - 1) p x + ↑(1 - 1) * qm_gauss_derivative (1 - 2) p x) = -2 * p * x -/ simp
  have g2 (p x) : qm_gauss_derivative 2 p x = -2 * p * (x * (-2 * p * x) + 1) := by rw [qm_gauss_derivative]; /-> ⊢ (if 2 = 0 then 1 else -2 * p * if 2 = 1 then x else x * qm_gauss_derivative (2 - 1) p x + ↑(2 - 1) * qm_gauss_derivative (2 - 2) p x) = -2 * p * (x * (-2 * p * x) + 1) -/ simp [g0, g1]
  have k0 (t x) : qm_gauss_coefficient t 0 x = if 0 < t then 0 else 1 := by rw [qm_gauss_coefficient]; /-> ⊢ (if t < 0 ∨ 2 * 0 < t then 0 else if 0 = 0 then 1 else x * qm_gauss_coefficient (t - 1) (0 - 1) x + ↑(t - 1) * qm_gauss_coefficient (t - 2) (0 - 1) x) = if 0 < t then 0 else 1 -/ simp
  have k1 (x) : qm_gauss_coefficient 1 1 x = x := by rw [qm_gauss_coefficient]; /-> ⊢ (if 1 < 1 ∨ 2 * 1 < 1 then 0 else if 1 = 0 then 1 else x * qm_gauss_coefficient (1 - 1) (1 - 1) x + ↑(1 - 1) * qm_gauss_coefficient (1 - 2) (1 - 1) x) = x -/ simp [k0]
  have k2 (x) : qm_gauss_coefficient 2 1 x = 1 := by rw [qm_gauss_coefficient]; /-> ⊢ (if 2 < 1 ∨ 2 * 1 < 2 then 0 else if 1 = 0 then 1 else x * qm_gauss_coefficient (2 - 1) (1 - 1) x + ↑(2 - 1) * qm_gauss_coefficient (2 - 2) (1 - 1) x) = 1 -/ simp [k0]
  have k3 (x) : qm_gauss_coefficient 2 2 x = x * x := by rw [qm_gauss_coefficient]; /-> ⊢ (if 2 < 2 ∨ 2 * 2 < 2 then 0 else if 2 = 0 then 1 else x * qm_gauss_coefficient (2 - 1) (2 - 1) x + ↑(2 - 1) * qm_gauss_coefficient (2 - 2) (2 - 1) x) = x * x -/ simp [k0, k1, qm_gauss_coefficient.eq_1 0 1]
  have e1 := ((((H ![1,0,0]).mul (A 0)).add ((H ![0,1,0]).mul (A 1))).add ((H ![0,0,1]).mul (A 2))).eq
    (((hiP ha A 0).mul (2 * a)).add ((hiM ha A 0).mul (-2 * a * ‖A‖ ^ 2))) fun x _ => by
      --> x : Space;  x✝ : x ≠ 0
      --> ⊢ A.ofLp 0 * (1 / ‖x‖ * hermiteGauss a ![1, 0, 0] (A - x)) + A.ofLp 1 * (1 / ‖x‖ * hermiteGauss a ![0, 1, 0] (A - x)) + A.ofLp 2 * (1 / ‖x‖ * hermiteGauss a ![0, 0, 1] (A - x)) = 2 * a * (1 / ‖x‖ * (‖x‖ ^ 0 * dt x A * ga a A x)) + -2 * a * ‖A‖ ^ 2 * (1 / ‖x‖ * (‖x‖ ^ 0 * ga a A x))
      simp [hermiteGauss, Fin.prod_univ_three, g0, g1, g2, ga, norm_sub_rev A x, dt, nsq A]; ring
  --> e1 : A.ofLp 0 * (√(π / a) ^ 3 * (2 / √π / √(1 / a) * hermiteCoulomb 0 a ![1, 0, 0] A)) + A.ofLp 1 * (√(π / a) ^ 3 * (2 / √π / √(1 / a) * hermiteCoulomb 0 a ![0, 1, 0] A)) + A.ofLp 2 * (√(π / a) ^ 3 * (2 / √π / √(1 / a) * hermiteCoulomb 0 a ![0, 0, 1] A)) = 2 * a * Pm a A 0 + -2 * a * ‖A‖ ^ 2 * Mm a A 0
  have e2 := (((H ![2,0,0]).add (H ![0,2,0])).add (H ![0,0,2])).eq
    ((((hiM ha A 2).mul (4 * a ^ 2)).add ((hiP ha A 0).mul (-8 * a ^ 2))).add ((hiM ha A 0).mul (4 * a ^ 2 * ‖A‖ ^ 2 - 6 * a))) fun x _ => by
      --> x : Space;  x✝ : x ≠ 0
      --> ⊢ 1 / ‖x‖ * hermiteGauss a ![2, 0, 0] (A - x) + 1 / ‖x‖ * hermiteGauss a ![0, 2, 0] (A - x) + 1 / ‖x‖ * hermiteGauss a ![0, 0, 2] (A - x) = 4 * a ^ 2 * (1 / ‖x‖ * (‖x‖ ^ 2 * ga a A x)) + -8 * a ^ 2 * (1 / ‖x‖ * (‖x‖ ^ 0 * dt x A * ga a A x)) + (4 * a ^ 2 * ‖A‖ ^ 2 - 6 * a) * (1 / ‖x‖ * (‖x‖ ^ 0 * ga a A x))
      simp [hermiteGauss, Fin.prod_univ_three, g0, g1, g2, ga, norm_sub_rev A x, dt, nsq A, nsq x]; ring
  --> e2 : √(π / a) ^ 3 * (2 / √π / √(1 / a) * hermiteCoulomb 0 a ![2, 0, 0] A) + √(π / a) ^ 3 * (2 / √π / √(1 / a) * hermiteCoulomb 0 a ![0, 2, 0] A) + √(π / a) ^ 3 * (2 / √π / √(1 / a) * hermiteCoulomb 0 a ![0, 0, 2] A) = 4 * a ^ 2 * Mm a A 2 + -8 * a ^ 2 * Pm a A 0 + (4 * a ^ 2 * ‖A‖ ^ 2 - 6 * a) * Mm a A 0
  simp only [hermiteCoulomb_eq_sum, ← nsq] at e1 e2
  set k := 2 / √π / √(1 / a) with hk
  set n := √(π / a) ^ 3
  --> ⊢ Mm a A 0 = n * cf (1 / a) (‖A‖ ^ 2) ∧ Mm a A 1 = n ∧ Pm a A 0 = n * … ∧ …
  simp [sum_range_succ, k0, k1, k2, k3] at e1 e2
  --> e1 : -(A.ofLp 0 * (n * (k * (A.ofLp 0 * (2 * a * boys 1 (a * ‖A‖ ^ 2)))))) + -(A.ofLp 1 * (n * (k * (A.ofLp 1 * (2 * a * boys 1 (a * ‖A‖ ^ 2)))))) + -(A.ofLp 2 * (n * (k * (A.ofLp 2 * (2 * a * boys 1 (a * ‖A‖ ^ 2)))))) = 2 * a * Pm a A 0 + -(2 * a * ‖A‖ ^ 2 * Mm a A 0)
  --> e2 : n * (k * (-(2 * a * boys 1 (a * ‖A‖ ^ 2)) + A.ofLp 0 * A.ofLp 0 * ((2 * a) ^ 2 * boys 2 (a * ‖A‖ ^ 2)))) + n * (k * (-(2 * a * boys 1 (a * ‖A‖ ^ 2)) + A.ofLp 1 * A.ofLp 1 * ((2 * a) ^ 2 * boys 2 (a * ‖A‖ ^ 2)))) + n * (k * (-(2 * a * boys 1 (a * ‖A‖ ^ 2)) + A.ofLp 2 * A.ofLp 2 * ((2 * a) ^ 2 * boys 2 (a * ‖A‖ ^ 2)))) = 4 * a ^ 2 * Mm a A 2 + -(8 * a ^ 2 * Pm a A 0) + …
  have b0 := boys_succ 0 (a * ‖A‖ ^ 2)
  --> b0 : (2 * ↑0 + 1) * boys 0 (a * ‖A‖ ^ 2) = 2 * (a * ‖A‖ ^ 2) * boys (0 + 1) (a * ‖A‖ ^ 2) + rexp (-(a * ‖A‖ ^ 2))
  have b1 := boys_succ 1 (a * ‖A‖ ^ 2)
  --> b1 : (2 * ↑1 + 1) * boys 1 (a * ‖A‖ ^ 2) = 2 * (a * ‖A‖ ^ 2) * boys (1 + 1) (a * ‖A‖ ^ 2) + rexp (-(a * ‖A‖ ^ 2))
  norm_num at b0 b1
  --> b0 : boys 0 (a * ‖A‖ ^ 2) = 2 * (a * ‖A‖ ^ 2) * boys 1 (a * ‖A‖ ^ 2) + rexp (-(a * ‖A‖ ^ 2))
  --> b1 : 3 * boys 1 (a * ‖A‖ ^ 2) = 2 * (a * ‖A‖ ^ 2) * boys 2 (a * ‖A‖ ^ 2) + rexp (-(a * ‖A‖ ^ 2))
  have z : ‖A‖ ^ 2 / (1 / a) = a * ‖A‖ ^ 2 := by field_simp
  have c : cf (1 / a) (‖A‖ ^ 2) = k * boys 0 (a * ‖A‖ ^ 2) := by rw [cf, f0_eq, z, hk]; /-> ⊢ 2 / √π * boys 0 (a * ‖A‖ ^ 2) / √(1 / a) = 2 / √π / √(1 / a) * boys 0 (a * ‖A‖ ^ 2) -/ ring
  have i : isp * √(1 / a) = k * (1 / a) / 2 := by
    have := sq_sqrt (one_div_pos.2 ha).le
    --> this : √(1 / a) ^ 2 = 1 / a
    have p : 0 < √(1 / a) := by positivity
    rw [hk, isp]; generalize √(1 / a) = s at *; rw [← this]; /-> s : ℝ;  hk : k = 2 / √π / s;  this : s ^ 2 = 1 / a;  p : 0 < s  ⊢ 1 / √π * s = 2 / √π / s * s ^ 2 / 2 -/ field_simp
  have f1 : 2 * a * Pm a A 0 = 2 * a * ‖A‖ ^ 2 * (Mm a A 0 - n * k * boys 1 (a * ‖A‖ ^ 2)) := by
    linear_combination -e1 + 2 * a * n * k * boys 1 (a * ‖A‖ ^ 2) * nsq A
  refine ⟨m0, ?_, ?_, ?_⟩
  --> ⊢ Mm a A 1 = n
  · exact (hiM ha A 1).eq ⟨(ga_tr ha A).integrable, ga_int ha A⟩ fun x h => by
      --> x : Space;  h : x ≠ 0  ⊢ 1 / ‖x‖ * (‖x‖ ^ 1 * ga a A x) = ga a A x
      have h0 := norm_ne_zero_iff.2 h; /-> h0 : ‖x‖ ≠ 0 -/ field_simp
  --> ⊢ Pm a A 0 = n * ((‖A‖ ^ 2 - 1 / a / 2) * cf (1 / a) (‖A‖ ^ 2) + isp * √(1 / a) * rexp (-(‖A‖ ^ 2 / (1 / a))))
  · rw [c, i, z]; rw [m0, c] at f1
    --> f1 : 2 * a * Pm a A 0 = 2 * a * ‖A‖ ^ 2 * (n * (k * boys 0 (a * ‖A‖ ^ 2)) - n * k * boys 1 (a * ‖A‖ ^ 2))
    --> ⊢ Pm a A 0 = n * ((‖A‖ ^ 2 - 1 / a / 2) * (k * boys 0 (a * ‖A‖ ^ 2)) + k * (1 / a) / 2 * rexp (-(a * ‖A‖ ^ 2)))
    generalize exp (-(a * ‖A‖ ^ 2)) = E at *; generalize boys 0 (a * ‖A‖ ^ 2) = F at *
    --> E : ℝ;  b1 : 3 * boys 1 (a * ‖A‖ ^ 2) = 2 * (a * ‖A‖ ^ 2) * boys 2 (a * ‖A‖ ^ 2) + E;  F : ℝ
    --> c : cf (1 / a) (‖A‖ ^ 2) = k * F
    --> f1 : 2 * a * Pm a A 0 = 2 * a * ‖A‖ ^ 2 * (n * (k * F) - n * k * boys 1 (a * ‖A‖ ^ 2))
    --> b0 : F = 2 * (a * ‖A‖ ^ 2) * boys 1 (a * ‖A‖ ^ 2) + E
    --> ⊢ Pm a A 0 = n * ((‖A‖ ^ 2 - 1 / a / 2) * (k * F) + k * (1 / a) / 2 * E)
    field_simp; /-> ⊢ Pm a A 0 * a * 2 = n * k * ((‖A‖ ^ 2 * a * 2 - 1) * F + E) -/ linear_combination f1 + n * k * b0
  --> ⊢ Mm a A 2 = Pm a A 0 + 1 / a * Mm a A 0
  · rw [c] at m0
    --> m0 : Mm a A 0 = n * (k * boys 0 (a * ‖A‖ ^ 2))
    have : 4 * a ^ 2 * Mm a A 2 = 4 * a ^ 2 * Pm a A 0 + 4 * a * Mm a A 0 := by
      linear_combination -e2 + 2 * a * f1 + 2 * a * m0 + 2 * a * n * k * (b0 - b1) - 4 * a ^ 2 * n * k * boys 2 (a * ‖A‖ ^ 2) * nsq A
    apply mul_left_cancel₀ (by positivity : 4 * a ^ 2 ≠ 0); rw [this]; /-> ⊢ 4 * a ^ 2 * Pm a A 0 + 4 * a * Mm a A 0 = 4 * a ^ 2 * (Pm a A 0 + 1 / a * Mm a A 0) -/ field_simp
end
def ω (x : Space) : ℝ := ∑ k ∈ range 8, wc k * ‖x‖ ^ k
@[fun_prop] lemma ω_slow : Slow ω := by unfold ω; /-> ⊢ Slow fun x => ∑ k ∈ range 8, wc k * ‖x‖ ^ k -/ fun_prop
lemma avg_om : Avg ω om := by
  intro a ha A
  --> a : ℝ;  ha : a > 0;  A : Space  ⊢ ∫ (x : Space), ω x * ga a A x = √(π / a) ^ 3 * om (1 / a) (‖A‖ ^ 2)
  have : ∫ x, ω x * ga a A x = ∑ k ∈ range 8, wc k * Mm a A (k + 1) := by
    simp only [Mm, ← integral_const_mul]
    --> ⊢ ∫ (x : Space), ω x * ga a A x = ∑ k ∈ range 8, ∫ (a_1 : Space), wc k * (1 / ‖a_1‖ * (‖a_1‖ ^ (k + 1) * ga a A a_1))
    rw [← integral_finsetSum _ fun k _ => ((hiM ha A (k + 1)).mul _).1]
    --> ⊢ ∫ (x : Space), ω x * ga a A x = ∫ (a_1 : Space), ∑ i ∈ range 8, wc i * (1 / ‖a_1‖ * (‖a_1‖ ^ (i + 1) * ga a A a_1))
    refine integral_congr_ae ((volume.ae_ne 0).mono fun x h => ?_)
    --> x : Space;  h : x ≠ 0  ⊢ (fun x => ω x * ga a A x) x = (fun a_1 => …) x
    have h0 := norm_ne_zero_iff.2 h
    --> h0 : ‖x‖ ≠ 0
    simp only [ω, sum_mul]; /-> ⊢ ∑ i ∈ range 8, wc i * ‖x‖ ^ i * ga a A x = ∑ i ∈ range 8, wc i * (1 / ‖x‖ * (‖x‖ ^ (i + 1) * ga a A x)) -/ exact sc fun k _ => by rw [pow_succ]; /-> k : ℕ;  x✝ : k < 8  ⊢ wc k * ‖x‖ ^ k * ga a A x = wc k * (1 / ‖x‖ * (‖x‖ ^ k * ‖x‖ * ga a A x)) -/ field_simp
  obtain ⟨m0, m1, p0, m2⟩ := mom_base ha A
  --> m0 : Mm a A 0 = √(π / a) ^ 3 * cf (1 / a) (‖A‖ ^ 2);  m1 : Mm a A 1 = √(π / a) ^ 3
  --> p0 : Pm a A 0 = √(π / a) ^ 3 * ((‖A‖ ^ 2 - 1 / a / 2) * cf (1 / a) (‖A‖ ^ 2) + isp * √(1 / a) * rexp (-(‖A‖ ^ 2 / (1 / a))))
  --> m2 : Mm a A 2 = Pm a A 0 + 1 / a * Mm a A 0
  have r := mom_rec ha A
  --> r : ∀ (n : ℕ), Mm a A (n + 3) = Pm a A (n + 1) + (↑n + 3) * (1 / a / 2) * Mm a A (n + 1) ∧ Pm a A (n + 1) = ‖A‖ ^ 2 * Mm a A (n + 1) + ↑n * (1 / a / 2) * Pm a A (n - 1)
  rw [this]; simp only [sum_range_succ, sum_range_zero]
  --> ⊢ 0 + wc 0 * Mm a A (0 + 1) + wc 1 * Mm a A (1 + 1) + wc 2 * Mm a A (2 + 1) + wc 3 * Mm a A (3 + 1) + wc 4 * Mm a A (4 + 1) + wc 5 * Mm a A (5 + 1) + wc 6 * Mm a A (6 + 1) + wc 7 * Mm a A (7 + 1) = √(π / a) ^ 3 * om (1 / a) (‖A‖ ^ 2)
  rw [(r 5).1, (r 5).2, (r 4).1, (r 4).2, (r 3).1, (r 3).2, (r 2).1, (r 2).2, (r 1).1, (r 1).2, (r 0).1, (r 0).2]
  simp only [Nat.reduceAdd, Nat.reduceSub, m2, p0, m1, m0, om]
  generalize cf _ _ = c; generalize exp _ = e; generalize √(π / a) ^ 3 = n; generalize 1 / a = s
  --> c e n s : ℝ  ⊢ (long)
  push_cast; ring

def soft (e : ℝ) (y : Space) : ℝ := (√(e ^ 2 + ‖y‖ ^ 2))⁻¹
lemma soft_pd {e : ℝ} (he : 0 < e) (y) : DifferentiableAt ℝ (soft e) y ∧ ∀ k, pd (unit k) (soft e) y = -(y k * soft e y ^ 3) := by
  have p : 0 < e ^ 2 + ‖y‖ ^ 2 := by positivity
  have h := (((hasDerivAt_id' (‖y‖ ^ 2)).const_add (e ^ 2)).sqrt p.ne').fun_inv (sqrt_pos.2 p).ne'
  --> h : HasDerivAt (fun i => (√(e ^ 2 + i))⁻¹) (-(1 / (2 * √(e ^ 2 + ‖y‖ ^ 2))) / √(e ^ 2 + ‖y‖ ^ 2) ^ 2) (‖y‖ ^ 2)
  have d : DifferentiableAt ℝ (fun y : Space => ‖y‖ ^ 2) y := by simp only [nsq]; /-> ⊢ DifferentiableAt ℝ (fun y => y.ofLp 0 ^ 2 + y.ofLp 1 ^ 2 + y.ofLp 2 ^ 2) y -/ fun_prop
  refine ⟨h.differentiableAt.comp y (f := fun y : Space => ‖y‖ ^ 2) d, fun k => (pd_comp (f := fun y : Space => ‖y‖ ^ 2) h d).trans ?_⟩
  --> k : Fin 3
  --> ⊢ -(1 / (2 * √(e ^ 2 + ‖y‖ ^ 2))) / √(e ^ 2 + ‖y‖ ^ 2) ^ 2 * pd (unit k) (fun y => ‖y‖ ^ 2) y = -(y.ofLp k * soft e y ^ 3)
  have := pd_norm_sq k 0 y
  --> this : pd (unit k) (fun y => ‖y - 0‖ ^ 2) y = 2 * (y.ofLp k - WithLp.ofLp 0 k)
  simp only [sub_zero, PiLp.zero_apply] at this
  --> this : pd (unit k) (fun y => ‖y‖ ^ 2) y = 2 * y.ofLp k
  rw [this, soft]; /-> ⊢ … * (2 * y.ofLp k) = -(y.ofLp k * (√(e ^ 2 + ‖y‖ ^ 2))⁻¹ ^ 3) -/ field_simp
def Lap (w l : Space → ℝ) := Trial w ∧ ∃ d : Fin 3 → Space → ℝ, (∀ k, Trial (d k)) ∧ (∀ k x, pd (unit k) w x = d k x) ∧
  ∀ x, l x = ∑ k, pd (unit k) (d k) x
open Filter Topology in
lemma fund0 {w l} (h : Lap w l) : ∫ y, 1 / ‖y‖ * l y = -3 * (∫ z, soft 1 z ^ 5) * w 0 := by
  obtain ⟨hw, d, hd, e1, e2⟩ := h
  --> hw : Trial w;  d : Fin 3 → Space → ℝ;  hd : ∀ (k : Fin 3), Trial (d k)
  --> e1 : ∀ (k : Fin 3) (x : Space), pd (unit k) w x = d k x
  --> e2 : ∀ (x : Space), l x = ∑ k, pd (unit k) (d k) x
  have hl : Rapid l := by rw [funext e2]; /-> ⊢ Rapid fun x => ∑ k, pd (unit k) (d k) x -/ fun_prop
  have te {e : ℝ} (he : 0 < e) : Tempered (soft e) :=
    Tempered.inv (a := e) (Tempered.sqrt (a := e ^ 2) (by fun_prop) (by positivity) (by simp)) he
      fun x => le_sqrt_of_sq_le (by simp)
  have key (e : ℝ) (he : 0 < e) : ∫ y, soft e y * l y = -3 * ∫ z, soft 1 z ^ 5 * w (e • z) := by
    have t := te he
    --> t : Tempered (soft e)
    have p (k) := (HI.parts t (hd k) k).add (HI.parts (f := fun y => y k * soft e y ^ 3) (by fun_prop) hw k)
    --> p : ∀ (k : Fin 3), HI (fun x => soft e x * pd (unit k) (d k) x + pd (unit k) (soft e) x * d k x + (x.ofLp k * soft e x ^ 3 * pd (unit k) w x + pd (unit k) (fun y => y.ofLp k * soft e y ^ 3) x * w x)) (0 + 0)
    have := (((p 0).add (p 1)).add (p 2)).eq (HI.add (f := fun y => soft e y * l y) ⟨by fun_prop, rfl⟩
      (HI.mul (f := fun y => soft e y ^ 5 * w y) ⟨by fun_prop, rfl⟩ (3 * e ^ 2))) fun y _ => by
        --> y : Space;  x✝ : y ≠ 0  ⊢ (long)
        obtain ⟨a, b⟩ := soft_pd he y
        --> a : DifferentiableAt ℝ (soft e) y
        --> b : ∀ (k : Fin 3), pd (unit k) (soft e) y = -(y.ofLp k * soft e y ^ 3)  ⊢ (long)
        have m (k) := pd_mul (v := unit k) (f := fun x : Space => x k) (g := fun y => soft e y ^ 3) (x := y) (by fun_prop) (by fun_prop)
        --> m : ∀ (k : Fin 3), pd (unit k) (fun y => y.ofLp k * soft e y ^ 3) y = pd (unit k) (fun x => x.ofLp k) y * soft e y ^ 3 + y.ofLp k * pd (unit k) (fun y => soft e y ^ 3) y
        --> ⊢ (long)
        have s : soft e y ^ 2 * (e ^ 2 + ‖y‖ ^ 2) = 1 := by rw [soft, inv_pow, sq_sqrt (by positivity)]; /-> ⊢ (e ^ 2 + ‖y‖ ^ 2)⁻¹ * (e ^ 2 + ‖y‖ ^ 2) = 1 -/ field_simp
        rw [nsq] at s
        --> s : soft e y ^ 2 * (e ^ 2 + (y.ofLp 0 ^ 2 + y.ofLp 1 ^ 2 + y.ofLp 2 ^ 2)) = 1  ⊢ (long)
        simp only [m, pd_pow a, b, e1, e2, pd_coord, if_true, Fin.sum_univ_three]; norm_num
        linear_combination -3 * soft e y ^ 3 * w y * s
    --> this : 0 + 0 + (0 + 0) + (0 + 0) = (∫ (x : Space), (fun y => soft e y * l y) x) + 3 * e ^ 2 * ∫ (x : Space), (fun y => soft e y ^ 5 * w y) x
    have s := Measure.integral_comp_smul volume (fun y : Space => soft e y ^ 5 * w y) e
    --> s : ∫ (x : Space), soft e (e • x) ^ 5 * w (e • x) = |(e ^ Module.finrank ℝ Space)⁻¹| • ∫ (x : Space), soft e x ^ 5 * w x
    have q (z : Space) : soft e (e • z) = e⁻¹ * soft 1 z := by
      simp only [soft, norm_smul, mul_pow, norm_eq_abs, sq_abs, one_pow]
      --> ⊢ (√(e ^ 2 + e ^ 2 * ‖z‖ ^ 2))⁻¹ = e⁻¹ * (√(1 + ‖z‖ ^ 2))⁻¹
      rw [← mul_one_add, sqrt_mul (by positivity), sqrt_sq he.le, mul_inv]
    simp only [q, mul_pow, mul_assoc, integral_const_mul, finrank_euclideanSpace_fin, smul_eq_mul] at s
    --> s : e⁻¹ ^ 5 * ∫ (a : Space), soft 1 a ^ 5 * w (e • a) = |(e ^ 3)⁻¹| * ∫ (x : Space), soft e x ^ 5 * w x
    rw [abs_of_pos (by positivity)] at s
    --> s : e⁻¹ ^ 5 * ∫ (a : Space), soft 1 a ^ 5 * w (e • a) = (e ^ 3)⁻¹ * ∫ (x : Space), soft e x ^ 5 * w x
    generalize ∫ z, soft 1 z ^ 5 * w (e • z) = I at *
    --> I : ℝ;  s : e⁻¹ ^ 5 * I = (e ^ 3)⁻¹ * ∫ (x : Space), soft e x ^ 5 * w x
    --> ⊢ ∫ (y : Space), soft e y * l y = -3 * I
    generalize ∫ z, soft e z ^ 5 * w z = J at *
    --> J : ℝ
    --> this : 0 + 0 + (0 + 0) + (0 + 0) = (∫ (x : Space), (fun y => soft e y * l y) x) + 3 * e ^ 2 * J
    --> s : e⁻¹ ^ 5 * I = (e ^ 3)⁻¹ * J
    field_simp at s; /-> s : I = e ^ 2 * J -/ linarith
  have pos : ∀ᶠ e : ℝ in 𝓝[>] 0, 0 < e := self_mem_nhdsWithin
  have l1 : Tendsto (fun e => ∫ y, soft e y * l y) (𝓝[>] 0) (𝓝 (∫ y, 1 / ‖y‖ * l y)) := by
    refine tendsto_integral_filter_of_dominated_convergence _ (pos.mono fun e he => ?_) (.of_forall fun e => ?_) (w_coul.mul_rapid hl).integrable.norm ?_
    --> e : ℝ;  he : 0 < e  ⊢ AEStronglyMeasurable (fun y => soft e y * l y) volume
    · exact ((te he).measurable.mul hl.measurable).aestronglyMeasurable
    --> e : ℝ  ⊢ ∀ᵐ (a : Space), ‖soft e a * l a‖ ≤ ‖1 / ‖a‖ * l a‖
    · filter_upwards [volume.ae_ne 0] with y h
      --> y : Space;  h : y ≠ 0  ⊢ ‖soft e y * l y‖ ≤ ‖1 / ‖y‖ * l y‖
      simp only [norm_mul, soft, one_div, norm_inv, norm_norm, norm_of_nonneg (sqrt_nonneg _)]
      --> ⊢ (√(e ^ 2 + ‖y‖ ^ 2))⁻¹ * ‖l y‖ ≤ ‖y‖⁻¹ * ‖l y‖
      gcongr; /-> ⊢ ‖y‖ ≤ √(e ^ 2 + ‖y‖ ^ 2) -/ exact le_sqrt_of_sq_le (by nlinarith)
    --> ⊢ ∀ᵐ (a : Space), Tendsto (fun n => soft n a * l a) (𝓝[>] 0) (𝓝 (1 / ‖a‖ * l a))
    · filter_upwards [volume.ae_ne 0] with y h
      --> y : Space;  h : y ≠ 0  ⊢ Tendsto (fun n => soft n y * l y) (𝓝[>] 0) (𝓝 (1 / ‖y‖ * l y))
      have : ContinuousAt (fun e => soft e y * l y) 0 := .mul (.inv₀ (by fun_prop) (by simpa using h)) continuousAt_const
      simpa [soft] using this.tendsto.mono_left nhdsWithin_le_nhds
  obtain ⟨C, hC⟩ := hw.rapid.decay 0
  --> C : ℝ;  hC : ∀ (x : Space), (1 + ‖x‖) ^ 0 * |w x| ≤ C
  have c := hw.continuous
  --> c : Continuous w
  have i5 : Integrable fun z : Space => soft 1 z ^ 5 := by
    refine (integrable_rpow_neg_one_add_norm_sq (E := Space) (r := 5) (by norm_num)).congr (.of_forall fun z => ?_)
    --> z : Space  ⊢ (fun x => (1 + ‖x‖ ^ 2) ^ (-5 / 2)) z = (fun z => soft 1 z ^ 5) z
    simp only [soft, one_pow, sqrt_eq_rpow]
    --> ⊢ (1 + ‖z‖ ^ 2) ^ (-5 / 2) = ((1 + ‖z‖ ^ 2) ^ (1 / 2))⁻¹ ^ 5
    rw [← rpow_neg (by positivity), ← rpow_mul_natCast (by positivity)]; /-> ⊢ (1 + ‖z‖ ^ 2) ^ (-5 / 2) = (1 + ‖z‖ ^ 2) ^ (-(1 / 2) * ↑5) -/ norm_num
  have l2 : Continuous fun e : ℝ => ∫ z, soft 1 z ^ 5 * w (e • z) := by
    refine continuous_of_dominated (fun e => i5.1.mul (Continuous.aestronglyMeasurable (by fun_prop))) (fun e => .of_forall fun z => ?_) (i5.norm.mul_const C) (.of_forall fun z => by fun_prop)
    --> e : ℝ;  z : Space  ⊢ ‖soft 1 z ^ 5 * w (e • z)‖ ≤ ‖soft 1 z ^ 5‖ * C
    rw [norm_mul]; gcongr; /-> ⊢ ‖w (e • z)‖ ≤ C -/ simpa using hC _
  have := tendsto_nhds_unique (l1.congr' (pos.mono key)) (((l2.tendsto 0).mono_left nhdsWithin_le_nhds).const_mul (-3))
  --> this : ∫ (y : Space), 1 / ‖y‖ * l y = -3 * ∫ (z : Space), soft 1 z ^ 5 * w (0 • z)
  simpa only [zero_smul, integral_mul_const, mul_assoc] using this
lemma lap_ga {a} (ha : 0 < a) (A) : Lap (ga a A) fun x => (4 * a ^ 2 * ‖x - A‖ ^ 2 - 6 * a) * ga a A x := by
  have t := ga_tr ha A
  --> t : Trial (ga a A)
  refine ⟨t, fun k x => -2 * a * (x k - A k) * ga a A x, fun k => by fun_prop, ga_pd a A, fun x => ?_⟩
  --> x : Space
  --> ⊢ (fun x => …) x = ∑ k, pd (unit k) ((fun k x => -2 * a * (x.ofLp k - A.ofLp k) * ga a A x) k) x
  have d := ga_diff a A x
  --> d : DifferentiableAt ℝ (ga a A) x
  simp (disch := fun_prop) only [pd_mul, pd_sub, pd_const, pd_coord, ga_pd]
  --> ⊢ … = ∑ x_1, (((0 * a + -2 * 0) * (x.ofLp x_1 - A.ofLp x_1) + -2 * a * ((if True then 1 else 0) - 0)) * ga a A x + -2 * a * (x.ofLp x_1 - A.ofLp x_1) * (-2 * a * (x.ofLp x_1 - A.ofLp x_1) * ga a A x))
  simp [Fin.sum_univ_three, nsq]; /-> ⊢ (4 * a ^ 2 * ((x.ofLp 0 - A.ofLp 0) ^ 2 + (x.ofLp 1 - A.ofLp 1) ^ 2 + (x.ofLp 2 - A.ofLp 2) ^ 2) - 6 * a) * ga a A x = -(2 * a * ga a A x) + 2 * a * (x.ofLp 0 - A.ofLp 0) * (2 * a * (x.ofLp 0 - A.ofLp 0) * ga a A x) + (-(2 * a * ga a A x) + 2 * a * (x.ofLp 1 - A.ofLp 1) * (2 * a * (x.ofLp 1 - A.ofLp 1) * ga a A x)) + (-(2 * a * ga a A x) + 2 * a * (x.ofLp 2 - A.ofLp 2) * (2 * a * (x.ofLp 2 - A.ofLp 2) * ga a A x)) -/ ring
lemma fund {w l} (h : Lap w l) (x : Space) : ∫ y, l y * (1 / ‖x - y‖) = -4 * π * w x := by
  have c := fund0 (lap_ga one_pos 0)
  --> c : ∫ (y : Space), 1 / ‖y‖ * ((4 * 1 ^ 2 * ‖y - 0‖ ^ 2 - 6 * 1) * ga 1 0 y) = (-3 * ∫ (z : Space), soft 1 z ^ 5) * ga 1 0 0
  obtain ⟨m0, -, p0, m2⟩ := mom_base one_pos 0
  --> m0 : Mm 1 0 0 = √(π / 1) ^ 3 * cf (1 / 1) (‖0‖ ^ 2)
  --> p0 : Pm 1 0 0 = √(π / 1) ^ 3 * ((‖0‖ ^ 2 - 1 / 1 / 2) * cf (1 / 1) (‖0‖ ^ 2) + isp * √(1 / 1) * rexp (-(‖0‖ ^ 2 / (1 / 1))))
  --> m2 : Mm 1 0 2 = Pm 1 0 0 + 1 / 1 * Mm 1 0 0
  have e := ((hiM one_pos 0 2).mul 4).add ((hiM one_pos 0 0).mul (-6))
  --> e : HI (fun x => 4 * (1 / ‖x‖ * (‖x‖ ^ 2 * ga 1 0 x)) + -6 * (1 / ‖x‖ * (‖x‖ ^ 0 * ga 1 0 x))) (4 * Mm 1 0 2 + -6 * Mm 1 0 0)
  have c' := e.2.symm.trans (Eq.trans (by congr 1; ext y; simp; ring) c)
  --> c' : 4 * Mm 1 0 2 + -6 * Mm 1 0 0 = (-3 * ∫ (z : Space), soft 1 z ^ 5) * ga 1 0 0
  rw [m2, p0, m0] at c'
  --> c' : 4 * (√(π / 1) ^ 3 * ((‖0‖ ^ 2 - 1 / 1 / 2) * cf (1 / 1) (‖0‖ ^ 2) + isp * √(1 / 1) * rexp (-(‖0‖ ^ 2 / (1 / 1)))) + 1 / 1 * (√(π / 1) ^ 3 * cf (1 / 1) (‖0‖ ^ 2))) + -6 * (√(π / 1) ^ 3 * cf (1 / 1) (‖0‖ ^ 2)) = …
  have k : -3 * ∫ z, soft 1 z ^ 5 = -4 * π := by
    generalize ∫ z, soft 1 z ^ 5 = I at c' ⊢
    --> I : ℝ;  c' : … = -3 * I * ga 1 0 0  ⊢ -3 * I = -4 * π
    simp [cf, f0_eq, boys_at_zero, ga, isp] at c'
    --> c' : 4 * (√π ^ 3 * (-(2⁻¹ * (2 / √π)) + (√π)⁻¹) + √π ^ 3 * (2 / √π)) + -(6 * (√π ^ 3 * (2 / √π))) = -(3 * I)
    field_simp at c'; rw [sq_sqrt pi_pos.le] at c'; /-> c' : π * (4 * (-1 + 1 + 2) + -(2 * 6)) = -(3 * I) -/ linarith
  obtain ⟨hw, d, hd, e1, e2⟩ := h
  --> hw : Trial w;  d : Fin 3 → Space → ℝ;  hd : ∀ (k : Fin 3), Trial (d k)
  --> e1 : ∀ (k : Fin 3) (x : Space), pd (unit k) w x = d k x
  --> e2 : ∀ (x : Space), l x = ∑ k, pd (unit k) (d k) x
  have := fund0 (w := fun y => w (y - -x)) (l := fun y => l (y - -x))
    ⟨hw.comp (by fun_prop), fun k y => d k (y - -x), fun k => (hd k).comp (by fun_prop), by simp only [pd_translate, e1, implies_true], by simp only [pd_translate, e2, implies_true]⟩
  --> this : ∫ (y : Space), 1 / ‖y‖ * l (y - -x) = (-3 * ∫ (z : Space), soft 1 z ^ 5) * w (0 - -x)
  rw [k] at this
  --> this : ∫ (y : Space), 1 / ‖y‖ * l (y - -x) = -4 * π * w (0 - -x)
  rw [← integral_add_right_eq_self _ x]; /-> ⊢ ∫ (x_1 : Space), l (x_1 + x) * (1 / ‖x - (x_1 + x)‖) ∂volume = -4 * π * w x -/ simpa [mul_comm] using this

def Dom : Submodule ℝ Orb where
  carrier := {w | ∃ l, ∀ v, SS v l = -2 * TT v w ∧ CC v l = -4 * π * SS v w}
  zero_mem' := ⟨0, by simp⟩
  add_mem' := fun ⟨l, h⟩ ⟨m, k⟩ => ⟨l + m, fun v => by simp only [map_add, h v, k v]; /-> ⊢ -2 * (TT v) a✝ + -2 * (TT v) b✝ = -2 * ((TT v) a✝ + (TT v) b✝) ∧ -4 * π * (SS v) a✝ + -4 * π * (SS v) b✝ = -4 * π * ((SS v) a✝ + (SS v) b✝) -/ constructor <;> ring⟩
  smul_mem' := fun c _ ⟨l, h⟩ => ⟨c • l, fun v => by simp only [map_smul, h v, smul_eq_mul]; /-> ⊢ c * (-2 * (TT v) x✝¹) = -2 * (c * (TT v) x✝¹) ∧ c * (-4 * π * (SS v) x✝¹) = -4 * π * (c * (SS v) x✝¹) -/ constructor <;> ring⟩
lemma dom_of {w : Orb} {l} (h : Lap w.f l) (t : Trial l) : w ∈ Dom := by
  refine ⟨.mk l t, fun v => ⟨?_, ?_⟩⟩
  --> v : Orb  ⊢ (SS v) (Orb.mk l t) = -2 * (TT v) w
  · obtain ⟨hw, d, hd, e1, e2⟩ := h
    --> hw : Trial w.f;  d : Fin 3 → Space → ℝ;  hd : ∀ (k : Fin 3), Trial (d k)
    --> e1 : ∀ (k : Fin 3) (x : Space), pd (unit k) w.f x = d k x
    --> e2 : ∀ (x : Space), l x = ∑ k, pd (unit k) (d k) x
    simp only [SS_eq, TT_eq, Orb.mk_f, e1, e2, mul_sum]
    --> ⊢ ∫ (x : Space), ∑ i, v.f x * pd (unit i) (d i) x = -2 * ((∑ x, ∫ (x_1 : Space), pd (unit x) v.f x_1 * d x x_1) / 2)
    rw [integral_finsetSum _ fun k _ => by have := hd k; /-> k : Fin 3;  x✝ : k ∈ univ;  this : Trial (d k)  ⊢ Integrable (fun x => v.f x * pd (unit k) (d k) x) volume -/ fun_prop]
    --> ⊢ ∑ i, ∫ (a : Space), v.f a * pd (unit i) (d i) a = …
    simp only [by_parts v.tr.tempered (hd _), sum_neg_distrib]; /-> ⊢ -∑ x, … = -2 * ((∑ x, ∫ (x_1 : Space), pd (unit x) v.f x_1 * d x x_1) / 2) -/ ring
  --> v : Orb  ⊢ (CC v) (Orb.mk l t) = -4 * π * (SS v) w
  · simp only [CC, II_eq, SS_eq, Orb.mk_f, mul_assoc (v.f _), integral_const_mul, fund h]
    --> ⊢ ∫ (x : Space), v.f x * (-4 * π * w.f x) = -4 * π * ∫ (x : Space), v.f x * w.f x
    rw [← integral_const_mul]; congr 1; ext; /-> x✝ : Space  ⊢ v.f x✝ * (-4 * π * w.f x✝) = -4 * π * (v.f x✝ * w.f x✝) -/ ring
lemma dom_G (a A) : G a A ∈ Dom := by
  by_cases h : 0 < a
  --> h : 0 < a
  · have t := ga_tr h A
    --> t : Trial (ga a A)
    exact dom_of (G_f h A ▸ lap_ga h A) (by fun_prop)
  --> h : ¬0 < a
  · simp [G, h]
lemma dom_test {w : Orb} (h : Test w.f) : w ∈ Dom :=
  dom_of (l := lap w.f) ⟨w.tr, fun k => pd (unit k) w.f, fun k => Test.trial (by fun_prop), fun _ _ => rfl, fun _ => rfl⟩ h.lap.trial
lemma CC_eq (u v) : CC u v = ∫ x, ∫ y, u.f x * v.f y / ‖x - y‖ := by simp only [CC, II_eq, mul_one_div]
lemma CC_comm (u v) : CC u v = CC v u := by
  simp only [CC_eq]; /-> ⊢ ∫ (x : Space) (y : Space), u.f x * v.f y / ‖x - y‖ = ∫ (x : Space) (y : Space), v.f x * u.f y / ‖x - y‖ -/ exact (posKernel_coulomb Orb.ra).symm u v
def DD := (1 / (2 * π)) • CC
lemma DD_eq (u v) : DD u v = CC u v / (2 * π) := by simp only [DD, LinearMap.smul_apply, smul_eq_mul]; /-> ⊢ 1 / (2 * π) * (CC u) v = (CC u) v / (2 * π) -/ ring
lemma DD_comm (u v) : DD u v = DD v u := by rw [DD_eq, DD_eq, CC_comm]
lemma dual {w} (h : w ∈ Dom) (r : Orb) : 0 ≤ TT w w + 2 * SS r w + DD r r := by
  obtain ⟨l, h⟩ := h
  --> l : Orb;  h : ∀ (v : Orb), (SS v) l = -2 * (TT v) w ∧ (CC v) l = -4 * π * (SS v) w
  have := coulomb_tangent_le r.ra ((1 / 2 : ℝ) • l).ra
  --> this : (2 * ∫ (x : Space) (y : Space), r.f x * ((1 / 2) • l).f y / ‖x - y‖) - ∫ (x : Space) (y : Space), ((1 / 2) • l).f x * ((1 / 2) • l).f y / ‖x - y‖ ≤ ∫ (x : Space) (y : Space), r.f x * r.f y / ‖x - y‖
  rw [← CC_eq, ← CC_eq, ← CC_eq] at this
  --> this : 2 * (CC r) ((1 / 2) • l) - (CC ((1 / 2) • l)) ((1 / 2) • l) ≤ (CC r) r
  simp only [map_smul, LinearMap.smul_apply, smul_eq_mul, (h _).2, SS_comm l w, (h _).1] at this
  --> this : 2 * (1 / 2 * (-4 * π * (SS r) w)) - 1 / 2 * (1 / 2 * (-4 * π * (-2 * (TT w) w))) ≤ (CC r) r
  have p := pi_pos
  --> p : 0 < π
  rw [DD_eq]; field_simp; /-> ⊢ 0 * 2 * π ≤ 2 * ((TT w) w + 2 * (SS r) w) * π + (CC r) r -/ linarith
end W
end
end

-- Module Prim
def Prim.Facts : Prop :=
  ((Numerics.«nY» < Numerics.«nG») ∧ (∀ «i» : ℕ, «i» < Numerics.«nG» → (((0 : ℝ) ≤ (Numerics.«ea» «i»)) ∧ ((«i» = Numerics.«nY») ∨ ((0 : ℝ) < (Numerics.«ea» «i»)))))) ∧
  (∀ «g» : ℕ, «g» < (6 : ℕ) → (∀ «i» : ℕ, «i» < Numerics.«nG» → (((Numerics.«pm» «g» «i») < Numerics.«nG») ∧ (((Numerics.«pm» (Numerics.«gi» «g») (Numerics.«pm» «g» «i»)) = «i») ∧ (((Numerics.«ea» (Numerics.«pm» «g» «i»)) = (Numerics.«ea» «i»)) ∧ (∀ «k» : ℕ, «k» < (3 : ℕ) → ((Numerics.«exd» (Numerics.«pm» «g» «i») «k») = (Numerics.«exd» «i» (Numerics.«cp» «g» «k»))))))))) ∧
  True
section
noncomputable section
namespace W
open Finset QM Numerics Real

def ce (i : ℕ) : Space := !₂[ex i 0, ex i 1, ex i 2]
def gf (i : ℕ) := ga (ea i) (ce i)
def gb (i : ℕ) := G (ea i) (ce i)
def pce (i j : ℕ) := productCentre (ea i) (ce i) (ea j) (ce j)
def gp (i j : ℕ) : Orb := exp (-(ea i * ea j / (ea i + ea j)) * d2 i j) • G (ea i + ea j) (pce i j)
lemma d2_eq (i j) : ‖ce i - ce j‖ ^ 2 = d2 i j := by simp [nsq, ce, d2]
lemma gp_f {i j} (h : 0 < ea i + ea j) (x) : (gp i j).f x = gf i x * gf j x := by
  simp only [gp, gf, Orb.smul_f, G_f h, ga_mul h, d2_eq, pce]
lemma gb_f {i} (h : 0 < ea i) : (gb i).f = gf i := G_f h _
lemma mu_gb {i j} (h : 0 < ea i) (k : 0 < ea j) : mu (gb i) (gb j) = gp i j := by
  ext x; /-> x : Space  ⊢ ((mu (gb i)) (gb j)).f x = (gp i j).f x -/ simp [gb_f h, gb_f k, gp_f (add_pos h k)]
lemma gp_int {i j} (h : 0 < ea i + ea j) : ∫ x, (gp i j).f x = ov i j := by
  simp only [gp, Orb.smul_f, G_f h, integral_const_mul, ga_int h, ov]
lemma SS_gb {i j} (h : 0 < ea i) (k : 0 < ea j) : SS (gb i) (gb j) = ov i j := by
  rw [← gp_int (add_pos h k), ← mu_gb h k]; /-> ⊢ (SS (gb i)) (gb j) = ∫ (x : Space), ((mu (gb i)) (gb j)).f x -/ rfl
lemma TT_gb {i j} (h : 0 < ea i) (k : 0 < ea j) : TT (gb i) (gb j) = kin i j := by
  refine (TT_G h k _ _).trans ?_
  --> ⊢ (SS (G (ea i) (ce i))) (G (ea j) (ce j)) * (ea i * ea j / (ea i + ea j)) * (3 - 2 * (ea i * ea j / (ea i + ea j)) * ‖ce i - ce j‖ ^ 2) = kin i j
  rw [d2_eq, ← gb, ← gb, SS_gb h k]; /-> ⊢ ov i j * (ea i * ea j / (ea i + ea j)) * (3 - 2 * (ea i * ea j / (ea i + ea j)) * d2 i j) = kin i j -/ rfl
def int4 (F : ℝ → ℝ → ℝ) (i j k l : ℕ) := ov i j * ov k l * F (iv i j + iv k l) (rr i j k l)
lemma Avg.gp {K F} (h : Avg K F) (w) {i j k l} (p : 0 < ea i + ea j) (q : 0 < ea k + ea l) :
    W.II K w (gp i j) (gp k l) = int4 F i j k l := by
  have : ‖pce i j - pce k l‖ ^ 2 = rr i j k l := by rw [nsq]; /-> ⊢ (pce i j - pce k l).ofLp 0 ^ 2 + (pce i j - pce k l).ofLp 1 ^ 2 + (pce i j - pce k l).ofLp 2 ^ 2 = rr i j k l -/ simp [pce, productCentre, ce, rr, pc, sq]
  simp only [W.gp, map_smul, LinearMap.smul_apply, smul_eq_mul, h.II w p q, this, int4, ov, iv]; ring
lemma Avg.pot {K F} (h : Avg K F) {i j} (p : 0 < ea i) (q : 0 < ea j) (C : Space) :
    ∫ x, K (x - C) * ((gb i).f x * (gb j).f x) =
      ov i j * F (iv i j) ((pc i j 0 - C 0) ^ 2 + (pc i j 1 - C 1) ^ 2 + (pc i j 2 - C 2) ^ 2) := by
  have s := add_pos p q
  --> s : 0 < ea i + ea j
  simp only [gb_f p, gb_f q, gf, ga_mul s, mul_left_comm (K _), integral_const_mul, h.at s, d2_eq]
  --> ⊢ rexp (-(ea i * ea j / (ea i + ea j)) * d2 i j) * (√(π / (ea i + ea j)) ^ 3 * F (1 / (ea i + ea j)) (‖productCentre (ea i) (ce i) (ea j) (ce j) - C‖ ^ 2)) = …
  simp [nsq, productCentre, ce, pc, ov, iv, mul_assoc]
lemma int4_comm (F i j k l) : int4 F i j k l = int4 F k l i j := by
  simp only [int4, rr]; congr 1; ring; /-> ⊢ F (iv i j + iv k l) ((pc i j 0 - pc k l 0) * (pc i j 0 - pc k l 0) + (pc i j 1 - pc k l 1) * (pc i j 1 - pc k l 1) + (pc i j 2 - pc k l 2) * (pc i j 2 - pc k l 2)) = F (iv k l + iv i j) ((pc k l 0 - pc i j 0) * (pc k l 0 - pc i j 0) + (pc k l 1 - pc i j 1) * (pc k l 1 - pc i j 1) + (pc k l 2 - pc i j 2) * (pc k l 2 - pc i j 2)) -/ congr 1 <;> ring
lemma int4_l (F i j k l) : int4 F i j k l = int4 F j i k l := by
  have : d2 j i = d2 i j := by unfold d2; /-> ⊢ (ex j 0 - ex i 0) ^ 2 + (ex j 1 - ex i 1) ^ 2 + (ex j 2 - ex i 2) ^ 2 = (ex i 0 - ex j 0) ^ 2 + (ex i 1 - ex j 1) ^ 2 + (ex i 2 - ex j 2) ^ 2 -/ ring
  simp only [int4, rr, ov, iv, pc, this, add_comm (ea j) (ea i), mul_comm (ea j) (ea i), add_comm (ea j * _) (ea i * _)]
lemma int4_r (F i j k l) : int4 F i j k l = int4 F i j l k := by rw [int4_comm, int4_l, int4_comm]
def OO := II ω ω_slow.weight
def nuc (a : ℕ) : Space := !₂[nX a 0, nX a 1, nX a 2]
lemma nuclei_eq : nuclei = nucleiOf 5 nZ nX := by simp [nuclei, nucleiOf, List.range_succ, nZ, nX]
lemma enuc_eq : nuclearRepulsion nuclei = enuc := by rw [nuclei_eq, nuclearRepulsion_nucleiOf]; rfl
def Vn (y : Space) : ℝ := ∑ a ∈ range 5, -nZ a * (1 / ‖y - nuc a‖)
lemma Vn_eq (y) : -(nuclei.map fun n => n.1 / ‖y - n.2‖).sum = Vn y := by
  rw [nuclei_eq, sum_nucleiOf]; /-> ⊢ -∑ a ∈ range 5, (nZ a, !₂[nX a 0, nX a 1, nX a 2]).1 / ‖y - (nZ a, !₂[nX a 0, nX a 1, nX a 2]).2‖ = Vn y -/ simp [Vn, nuc, div_eq_mul_inv]
@[fun_prop] lemma Vn_w : Weight Vn := by unfold Vn; fun_prop

def cpf (g : ℕ) (k : Fin 3) : Fin 3 := ⟨cp g k, Nat.mod_lt _ (by norm_num)⟩
def rot (g : ℕ) (x : Space) : Space := .toLp 2 fun k => x (cpf g k)
lemma cp_sum {g} (h : g < 6) (f : ℕ → ℝ) : f (cp g 0) + f (cp g 1) + f (cp g 2) = f 0 + f 1 + f 2 := by
  interval_cases g <;> simp [cp] <;> ring
lemma rot_rot {g} (h : g < 6) (k : 3 ≤ g) (x) : rot g (rot g x) = x := by
  ext i; /-> i : Fin 3  ⊢ (rot g (rot g x)).ofLp i = x.ofLp i -/ interval_cases g <;> fin_cases i <;> rfl
lemma rot_int {g} (h : g < 6) (k : 3 ≤ g) (f : Space → ℝ) : ∫ x, f (rot g x) = ∫ x, f x := by
  have I : Function.Involutive (cpf g) := by intro i; /-> i : Fin 3  ⊢ cpf g (cpf g i) = i -/ interval_cases g <;> fin_cases i <;> rfl
  exact MeasureTheory.integral_comp (LinearIsometryEquiv.piLpCongrLeft 2 ℝ ℝ I.toPerm) f
section
variable (P : Prim.Facts)
include P
lemma ea_pos {i} (h : i < nY) : 0 < ea i := (P.1.2 i (h.trans P.1.1)).2.resolve_left h.ne
lemma sum_pm {g} (h : g < 6) (f : ℕ → ℝ) : ∑ i ∈ range nG, f (pm g i) = ∑ i ∈ range nG, f i :=
  sum_inj _ (fun i hi => (P.2.1 g h i hi).1) (fun i hi j hj e => by rw [← (P.2.1 g h i hi).2.1, e, (P.2.1 g h j hj).2.1]) f
lemma ex_pm {g i} (h : g < 6) (hi : i < nG) (k) (hk : k < 3) : ex (pm g i) k = ex i (cp g k) := by
  rw [ex, (P.2.1 g h i hi).2.2.2 k hk, ex]
lemma gf_rot {g i} (h : g < 6) (hi : i < nG) (x) : gf (pm g i) (rot g x) = gf i x := by
  have a := (P.2.1 g h i hi).2.2.1
  --> a : ea (pm g i) = ea i
  have b := ex_pm P h hi
  --> b : ∀ k < 3, ex (pm g i) k = ex i (cp g k)
  simp only [gf, ga, a, ce, b 0 (by omega), b 1 (by omega), b 2 (by omega), nsq]; congr 2
  --> ⊢ (rot g x - !₂[ex i (cp g 0), ex i (cp g 1), ex i (cp g 2)]).ofLp 0 ^ 2 + (rot g x - !₂[ex i (cp g 0), ex i (cp g 1), ex i (cp g 2)]).ofLp 1 ^ 2 + (rot g x - !₂[ex i (cp g 0), ex i (cp g 1), ex i (cp g 2)]).ofLp 2 ^ 2 = (x - !₂[ex i 0, ex i 1, ex i 2]).ofLp 0 ^ 2 + (x - !₂[ex i 0, ex i 1, ex i 2]).ofLp 1 ^ 2 + (x - !₂[ex i 0, ex i 1, ex i 2]).ofLp 2 ^ 2
  interval_cases g <;> simp [rot, cpf, cp] <;> ring
lemma int4_pm (F) {g i j k l} (h : g < 6) (hi : i < nG) (hj : j < nG) (hk : k < nG) (hl : l < nG) :
    int4 F (pm g i) (pm g j) (pm g k) (pm g l) = int4 F i j k l := by
  have a i hi := (P.2.1 g h i hi).2.2.1
  --> a : ∀ i < nG, ea (pm g i) = ea i
  have b i (hi : i < nG) := ex_pm P h hi
  --> b : ∀ i < nG, ∀ k < 3, ex (pm g i) k = ex i (cp g k)
  have d (i j) (hi : i < nG) (hj : j < nG) : d2 (pm g i) (pm g j) = d2 i j := by
    simp (disch := omega) only [d2, b]; /-> ⊢ (ex i (cp g 0) - ex j (cp g 0)) ^ 2 + (ex i (cp g 1) - ex j (cp g 1)) ^ 2 + (ex i (cp g 2) - ex j (cp g 2)) ^ 2 = (ex i 0 - ex j 0) ^ 2 + (ex i 1 - ex j 1) ^ 2 + (ex i 2 - ex j 2) ^ 2 -/ exact cp_sum h fun k => (ex i k - ex j k) ^ 2
  have r : rr (pm g i) (pm g j) (pm g k) (pm g l) = rr i j k l := by
    simp (disch := omega) only [rr, pc, a, b]; exact cp_sum h fun m => (pc i j m - pc k l m) * (pc i j m - pc k l m)
  simp (disch := assumption) only [int4, r, ov, iv, d, a]
lemma sum_rot {g} (h : g < 6) (c : ℕ → ℝ) (x) :
    ∑ i ∈ range nG, c i * gf i (rot g x) = ∑ i ∈ range nG, c (pm g i) * gf i x := by
  rw [← sum_pm P h]; /-> ⊢ ∑ i ∈ range nG, c (pm g i) * gf (pm g i) (rot g x) = ∑ i ∈ range nG, c (pm g i) * gf i x -/ exact sc fun i hi => by rw [gf_rot P h hi]
end
lemma orth_of (u v : Orb) {a b : ℝ} (h : a ≠ b) (hu : ∀ x, u.f (rot 4 x) + u.f (rot 5 x) = a * u.f x)
    (hv : ∀ x, v.f (rot 4 x) + v.f (rot 5 x) = b * v.f x) : SS u v = 0 := by
  have i (u v : Orb) (g) : Integrable fun x => u.f (rot g x) * v.f x := by
    obtain ⟨C, hC⟩ := u.ra.decay 0
    --> C : ℝ;  hC : ∀ (x : Space), (1 + ‖x‖) ^ 0 * |u.f x| ≤ C
    exact v.tr.integrable.bdd_mul (c := C) (u.tr.continuous.comp (by unfold rot; fun_prop)).aestronglyMeasurable
      (.of_forall fun x => by simpa using hC _)
  have e (u v : Orb) (a : ℝ) (hu : ∀ x, u.f (rot 4 x) + u.f (rot 5 x) = a * u.f x) :
      a * SS u v = (∫ x, u.f (rot 4 x) * v.f x) + ∫ x, u.f (rot 5 x) * v.f x := by
    rw [← integral_add (i ..) (i ..), SS_eq, ← integral_const_mul]; /-> ⊢ ∫ (a_1 : Space), a * (u.f a_1 * v.f a_1) = ∫ (a : Space), u.f (rot 4 a) * v.f a + u.f (rot 5 a) * v.f a -/ simp only [← add_mul, hu, mul_assoc]
  have s (g) (h : g < 6) (k : 3 ≤ g) : ∫ x, u.f (rot g x) * v.f x = ∫ x, v.f (rot g x) * u.f x := by
    rw [← rot_int h k]; /-> ⊢ ∫ (x : Space), u.f (rot g (rot g x)) * v.f (rot g x) = ∫ (x : Space), v.f (rot g x) * u.f x -/ simp only [rot_rot h k, mul_comm]
  have := e u v a hu
  --> this : a * (SS u) v = (∫ (x : Space), u.f (rot 4 x) * v.f x) + ∫ (x : Space), u.f (rot 5 x) * v.f x
  rw [s 4 (by omega) (by omega), s 5 (by omega) (by omega), ← e v u b hv, SS_comm v] at this
  --> this : a * (SS u) v = b * (SS u) v
  simpa [h] using this
lemma of_pk {α : Type*} (f : ℕ → ℕ → α) {i j} (s : f i j = f j i) (h : pI (pk i j) = max i j ∧ pJ (pk i j) = min i j) :
    f (pI (pk i j)) (pJ (pk i j)) = f i j := by
  rw [h.1, h.2]; /-> ⊢ f (max i j) (min i j) = f i j -/ rcases le_total i j with k | k <;> simp [k, s]
end W
end
end

-- Module OrbU
def OrbU.Facts : Prop :=
  (((Numerics.«ofU» + Numerics.«npU») ≤ Numerics.«nG») ∧ ((Numerics.«MU» ≤ Numerics.«npU») ∧ (∀ «k» : ℕ, «k» < Numerics.«npU» → ((0 : ℝ) < (Numerics.«ea» (Numerics.«ofU» + «k»)))))) ∧
  (∀ «i» : ℕ, «i» < Numerics.«npU» → (∀ «j» : ℕ, «j» < Numerics.«npU» → (((Numerics.«pI» … (the rest restates the numerics in Lean)
section
noncomputable section
namespace W.U
open Finset QM Numerics Real
set_option maxHeartbeats 100000

def b (k : ℕ) := gb (ofU + k)
def fa (m : ℕ) : Orb := lc (alnU m) (adU m) fun k => b (aloU m + k)
def φ (p : ℕ) : Orb := lc naU (UU p) fa
def ac (m : ℕ) (f : ℕ → ℝ) := ∑ k ∈ range (alnU m), adU m k * f (aloU m + k)
def oc (p : ℕ) (f : ℕ → ℝ) := ∑ k ∈ range (clnU (oclU p)), UU p (cloU (oclU p) + k) * f (cloU (oclU p) + k)
lemma W0 (i j) (h : oclU i ≠ oclU j) : WU i j = 0 := by
  induction i using Nat.strong_induction_on generalizing j with | _ i ih => ?_
  --> ih : ∀ m < i, ∀ (j : ℕ), oclU m ≠ oclU j → WU m j = 0
  rw [WU, sum_eq_zero, sum_eq_zero, sub_zero]
  --> ⊢ ∀ x ∈ range i, WU x j * WU x i / WU x x = 0
  · intro k hk; have := ih k (mem_range.1 hk)
    --> k : ℕ;  hk : k ∈ range i;  this : ∀ (j : ℕ), oclU k ≠ oclU j → WU k j = 0
    --> ⊢ WU k j * WU k i / WU k k = 0
    by_cases e : oclU k = oclU i
    --> e : oclU k = oclU i
    · simp [this j (e ▸ h)]
    --> e : ¬oclU k = oclU i
    · simp [this i e]
  --> ⊢ ∀ x ∈ range naU, CU j x * SCU i x = 0
  · intro p _; rw [SCU, mul_sum]; refine sum_eq_zero fun q _ => ?_
    --> p : ℕ;  a✝ : p ∈ range naU;  q : ℕ;  x✝ : q ∈ range naU  ⊢ CU j p * (StU p q * CU i q) = 0
    unfold CU StU; /-> ⊢ (if aclU p = oclU j then cdU j p else 0) * ((if aclU p = aclU q then ∑ l ∈ range (alnU q), adU q l * ∑ k ∈ range (alnU p), adU p k * ov (ofU + (aloU p + k)) (ofU + (aloU q + l)) else 0) * if aclU q = oclU i then cdU i q else 0) = 0 -/ split_ifs <;> first | omega | simp
lemma U0 (i m) (h : aclU m ≠ oclU i) : UU i m = 0 := by
  induction i using Nat.strong_induction_on with | _ i ih => ?_
  --> ih : ∀ m_1 < i, aclU m ≠ oclU m_1 → UU m_1 m = 0
  rw [UU, sum_eq_zero]; /-> ⊢ (CU i m - 0) / √(WU i i) = 0 -/ · simp [CU, h]
  --> ⊢ ∀ x ∈ range i, WU x i / √(WU x x) * UU x m = 0
  intro k hk; by_cases e : oclU k = oclU i
  --> k : ℕ;  hk : k ∈ range i;  e : oclU k = oclU i  ⊢ WU k i / √(WU k k) * UU k m = 0
  · simp [ih k (mem_range.1 hk) (e ▸ h)]
  --> k : ℕ;  hk : k ∈ range i;  e : ¬oclU k = oclU i  ⊢ WU k i / √(WU k k) * UU k m = 0
  · simp [W0 k i e]
variable (P : Prim.Facts) (F : OrbU.Facts)
include F
lemma pos {k} (h : k < npU) : 0 < ea (ofU + k) := F.1.2.2 k h
lemma ac_eq {m} (h : m < naU) (L : Orb →ₗ[ℝ] ℝ) {f} (e : ∀ k < npU, f k = L (b k)) : ac m f = L (fa m) := by
  rw [fa, lc_f]; /-> ⊢ ac m f = ∑ i ∈ range (alnU m), adU m i * L (b (aloU m + i)) -/ exact sc fun k hk => by rw [e]; have := (F.2.2.2.1 m h).1; /-> k : ℕ;  hk : k < alnU m;  this : aloU m + alnU m ≤ npU  ⊢ aloU m + k < npU -/ omega
lemma oc_eq {p} (h : p < MU) (L : Orb →ₗ[ℝ] ℝ) {f} (e : ∀ k < naU, f k = L (fa k)) : oc p f = L (φ p) := by
  obtain ⟨a, c⟩ := F.2.2.2.2.1 p h
  --> a : cloU (oclU p) + clnU (oclU p) ≤ naU
  --> c : ∀ m < naU, aclU m ≠ oclU p ∨ cloU (oclU p) ≤ m ∧ m < cloU (oclU p) + clnU (oclU p)
  rw [φ, lc_f, band _ (.inr a) fun k hk z => by rw [U0, zero_mul]; have := c k hk; /-> k : ℕ;  hk : k < naU;  z : k < cloU (oclU p) ∨ cloU (oclU p) + clnU (oclU p) ≤ k;  this : aclU k ≠ oclU p ∨ cloU (oclU p) ≤ k ∧ k < cloU (oclU p) + clnU (oclU p)  ⊢ aclU k ≠ oclU p -/ omega]
  --> ⊢ oc p f = ∑ k ∈ range (clnU (oclU p)), UU p (cloU (oclU p) + k) * L (fa (cloU (oclU p) + k))
  exact sc fun k hk => by rw [e]; /-> k : ℕ;  hk : k < clnU (oclU p)  ⊢ cloU (oclU p) + k < naU -/ omega
lemma tf {p q} (hp : p < MU) (hq : q < MU) (B : Orb →ₗ[ℝ] Orb →ₗ[ℝ] ℝ) (f : ℕ → ℕ → ℝ)
    (e : ∀ k < npU, ∀ l < npU, f k l = B (b k) (b l)) :
    oc q (fun m => ac m fun l => oc p fun m => ac m fun k => f k l) = B (φ p) (φ q) :=
  oc_eq F hq _ fun _ h => ac_eq F h _ fun l hl => oc_eq F hp (B.flip _) fun _ h => ac_eq F h _ fun k hk => e k hk l hl
lemma φ_eq {p} (h : p < MU) : φ p = lc npU (coU p) b := by
  ext x
  --> x : Space  ⊢ (φ p).f x = (lc npU (coU p) b).f x
  refine (oc_eq F h (ev x) (f := fun m => ∑ j ∈ range npU, adxU m (ofU + j) * (b j).f x) fun m hm => ?_).symm.trans ?_
  --> m : ℕ;  hm : m < naU  ⊢ ∑ j ∈ range npU, adxU m (ofU + j) * (b j).f x = (ev x) (fa m)
  · rw [fa, lc_f, band _ (.inr (F.2.2.2.1 m hm).1) fun k _ z => by rw [adxU, if_neg (by omega), zero_mul]]
    --> ⊢ ∑ k ∈ range (alnU m), adxU m (ofU + (aloU m + k)) * (b (aloU m + k)).f x = ∑ i ∈ range (alnU m), adU m i * (ev x) (b (aloU m + i))
    exact sc fun k hk => by simp [adxU, hk, ← add_assoc, show ∀ u, ev x u = u.f x from fun _ => rfl]
  --> ⊢ (oc p fun m => ∑ j ∈ range npU, adxU m (ofU + j) * (b j).f x) = (lc npU (coU p) b).f x
  · simp only [lc_ev, coU, oc, mul_sum, sum_mul]; rw [sum_comm]; /-> ⊢ ∑ y ∈ range npU, ∑ x_1 ∈ range (clnU (oclU p)), UU p (cloU (oclU p) + x_1) * (adxU (cloU (oclU p) + x_1) (ofU + y) * (b y).f x) = ∑ i ∈ range npU, ∑ i_1 ∈ range (clnU (oclU p)), UU p (cloU (oclU p) + i_1) * adxU (cloU (oclU p) + i_1) (ofU + i) * (b i).f x -/ sring
include P
lemma fa_sym {m} (h : m < naU) (x) : (fa m).f (rot 4 x) + (fa m).f (rot 5 x) = lamb (aclU m) * (fa m).f x ∧
    (fa m).f (rot 3 x) = par (aclU m) * (fa m).f x := by
  obtain ⟨a, c⟩ := F.2.2.2.1 m h
  --> a : aloU m + alnU m ≤ npU
  --> c : ∀ j < nG, adxU m (pm 4 j) + adxU m (pm 5 j) = lamb (aclU m) * adxU m j ∧ adxU m (pm 3 j) = par (aclU m) * adxU m j
  have n := F.1.1
  --> n : ofU + npU ≤ nG
  have e (x) : (fa m).f x = ∑ j ∈ range nG, adxU m j * gf j x := by
    rw [fa, lc_ev, band (n := nG) (lo := ofU + aloU m) (len := alnU m) _ (by omega) fun k _ z => by rw [adxU, if_neg (by omega), zero_mul]]
    --> ⊢ ∑ i ∈ range (alnU m), adU m i * (b (aloU m + i)).f x = ∑ k ∈ range (alnU m), adxU m (ofU + aloU m + k) * gf (ofU + aloU m + k) x
    exact sc fun k hk => by rw [b, gb_f (pos F (by omega))]; /-> k : ℕ;  hk : k < alnU m  ⊢ adU m k * gf (ofU + (aloU m + k)) x = adxU m (ofU + aloU m + k) * gf (ofU + aloU m + k) x -/ simp [adxU, hk, ← add_assoc]
  simp (disch := omega) only [e, sum_rot P, ← sum_add_distrib, mul_sum, ← add_mul, ← mul_assoc]
  --> ⊢ ∑ x_1 ∈ range nG, (adxU m (pm 4 x_1) + adxU m (pm 5 x_1)) * gf x_1 x = ∑ x_1 ∈ range nG, lamb (aclU m) * adxU m x_1 * gf x_1 x ∧ ∑ i ∈ range nG, adxU m (pm 3 i) * gf i x = ∑ x_1 ∈ range nG, par (aclU m) * adxU m x_1 * gf x_1 x
  exact ⟨sc fun j hj => by rw [(c j hj).1], sc fun j hj => by rw [(c j hj).2]⟩
lemma φ_par (p x) : (φ p).f (rot 3 x) = par (oclU p) * (φ p).f x := by
  simp only [φ, lc_ev, mul_sum]; refine sc fun m h => ?_
  --> m : ℕ;  h : m < naU  ⊢ UU p m * (fa m).f (rot 3 x) = par (oclU p) * (UU p m * (fa m).f x)
  by_cases e : aclU m = oclU p
  --> e : aclU m = oclU p
  · rw [(fa_sym P F h x).2, e]; /-> ⊢ UU p m * (par (oclU p) * (fa m).f x) = par (oclU p) * (UU p m * (fa m).f x) -/ ring
  --> e : ¬aclU m = oclU p
  · simp [U0 p m e]
lemma orth : ∀ p < MU, ∀ q < MU, SS (φ p) (φ q) = δ p q := by
  have := orbitals_of_gramSchmidt (M := naU) (n := MU) (b := fun m => (fa m).f) (U := UU) (fun _ _ => Orb.tr _) StU CU WU
    (fun m hm n hn => by
      --> m : ℕ;  hm : m < naU;  n : ℕ;  hn : n < naU  ⊢ ∫ (y : Space), (fa m).f y * (fa n).f y = StU m n
      rw [← SS_eq, StU]; split_ifs with e
      --> e : aclU m = aclU n
      --> ⊢ (SS (fa m)) (fa n) = ∑ l ∈ range (alnU n), adU n l * ∑ k ∈ range (alnU m), adU m k * ov (ofU + (aloU m + k)) (ofU + (aloU n + l))
      · exact (ac_eq F hn (SS (fa m)) (f := fun l => ac m fun k => ov (ofU + k) (ofU + l)) fun l hl => ac_eq F hm (SS.flip _) (f := fun k => ov (ofU + k) (ofU + l)) fun k hk => (SS_gb (pos F hk) (pos F hl)).symm).symm
      --> e : ¬aclU m = aclU n  ⊢ (SS (fa m)) (fa n) = 0
      · exact orth_of _ _ (by simpa [lamb] using e) (fun x => (fa_sym P F hm x).1) fun x => (fa_sym P F hn x).1)
    (fun j _ i _ => by rw [WU]; rfl) (fun i p => by rw [UU]) F.2.2.2.2.2.1
  --> this : Orbitals MU (combine naU (fun m => (fa m).f) UU)
  intro p hp q hq
  --> p : ℕ;  hp : p < MU;  q : ℕ;  hq : q < MU
  simpa only [SS_eq, φ, lc_ev, combine, δ] using this.overlap p hp q hq
lemma ints {p q r s} (hp : p < MU) (hq : q < MU) (hr : r < MU) (hs : s < MU) :
    B4U (pk r s) (pk p q) = CC (mu (φ p) (φ q)) (mu (φ r) (φ s)) := by
  have n := F.1.1; have m := F.1.2.1
  --> n : ofU + npU ≤ nG;  m : MU ≤ npU
  have t2 {p q} (hp : p < MU) (hq : q < MU) (L : Orb →ₗ[ℝ] ℝ) (f : ℕ → ℕ → ℝ) (e : ∀ k < npU, ∀ l < npU, f k l = L (mu (b k) (b l))) :
      oc (pJ (pk p q)) (fun m => ac m fun l => oc (pI (pk p q)) fun m => ac m fun k => f k l) = L (mu (φ p) (φ q)) := by
    have k := F.2.1 p (by omega) q (by omega)
    --> k : pI (pk p q) = max p q ∧ pJ (pk p q) = min p q
    rw [k.1, k.2, tf F (max_lt hp hq) (min_lt_of_left_lt hp) (mu.compr₂ L) f e, LinearMap.compr₂_apply]
    --> ⊢ L ((mu (φ (max p q))) (φ (min p q))) = L ((mu (φ p)) (φ q))
    rcases le_total p q with h | h
    --> h : p ≤ q
    · rw [max_eq_right h, min_eq_left h, mu_comm]
    --> h : q ≤ p
    · rw [max_eq_left h, min_eq_right h]
  have eB (t u) : B4U t u = oc (pJ u) (fun m => ac m fun l => oc (pI u) fun m => ac m fun k => A4U (pk k l) t) := by
    simp only [B4U, B3U, B2U, B1U, oc, ac]
  have eA (t u) : A4U t u = oc (pJ u) (fun m => ac m fun l => oc (pI u) fun m => ac m fun k => TU (roU t) (ppU (rgU t) k l)) := by
    simp only [A4U, A3U, A2U, A1U, oc, ac]
  have eT (o t) : TU o t = int4 cf (riU o) (rjU o) (ofU + pI t) (ofU + pJ t) := rfl
  rw [eB, ← LinearMap.flip_apply CC (mu (φ p) (φ q)) (mu (φ r) (φ s))]
  --> ⊢ (oc (pJ (pk p q)) fun m => ac m fun l => oc (pI (pk p q)) fun m => ac m fun k => A4U (pk k l) (pk r s)) = (CC.flip ((mu (φ r)) (φ s))) ((mu (φ p)) (φ q))
  refine t2 hp hq (LinearMap.flip CC (mu (φ r) (φ s))) (fun i j => A4U (pk i j) (pk r s)) fun i hi j hj => ?_
  --> i : ℕ;  hi : i < npU;  j : ℕ;  hj : j < npU
  --> ⊢ A4U (pk i j) (pk r s) = (CC.flip ((mu (φ r)) (φ s))) ((mu (b i)) (b j))
  rw [eA, LinearMap.flip_apply]
  --> ⊢ (oc (pJ (pk r s)) fun m => ac m fun l => oc (pI (pk r s)) fun m => ac m fun k => TU (roU (pk i j)) (ppU (rgU (pk i j)) k l)) = (CC ((mu (b i)) (b j))) ((mu (φ r)) (φ s))
  refine t2 hr hs (CC (mu (b i) (b j))) (fun k l => TU (roU (pk i j)) (ppU (rgU (pk i j)) k l)) fun k hk l hl => ?_
  --> k : ℕ;  hk : k < npU;  l : ℕ;  hl : l < npU
  --> ⊢ TU (roU (pk i j)) (ppU (rgU (pk i j)) k l) = (CC ((mu (b i)) (b j))) ((mu (b k)) (b l))
  simp only [b, mu_gb (pos F hi) (pos F hj), mu_gb (pos F hk) (pos F hl)]
  --> ⊢ TU (roU (pk i j)) (ppU (rgU (pk i j)) k l) = (CC (gp (ofU + i) (ofU + j))) (gp (ofU + k) (ofU + l))
  rw [CC, avg_coul.gp _ (add_pos (pos F hi) (pos F hj)) (add_pos (pos F hk) (pos F hl)), eT, ppU]
  --> ⊢ int4 cf (riU (roU (pk i j))) (rjU (roU (pk i j))) (ofU + pI (pk (pm (rgU (pk i j)) (ofU + k) - ofU) (pm (rgU (pk i j)) (ofU + l) - ofU))) (ofU + pJ (pk (pm (rgU (pk i j)) (ofU + k) - ofU) (pm (rgU (pk i j)) (ofU + l) - ofU))) = int4 cf (ofU + i) (ofU + j) (ofU + k) (ofU + l)
  obtain ⟨hg, c, e⟩ := F.2.2.1 i hi j hj
  --> hg : rgU (pk i j) < 6
  --> c : ∀ k < npU, ofU ≤ pm (rgU (pk i j)) (ofU + k) ∧ pm (rgU (pk i j)) (ofU + k) < ofU + npU
  --> e : riU (roU (pk i j)) = pm (rgU (pk i j)) (ofU + i) ∧ rjU (roU (pk i j)) = pm (rgU (pk i j)) (ofU + j) ∨ riU (roU (pk i j)) = pm (rgU (pk i j)) (ofU + j) ∧ rjU (roU (pk i j)) = pm (rgU (pk i j)) (ofU + i)
  have ck := c k hk; have cl := c l hl
  --> ck : ofU ≤ pm (rgU (pk i j)) (ofU + k) ∧ pm (rgU (pk i j)) (ofU + k) < ofU + npU
  --> cl : ofU ≤ pm (rgU (pk i j)) (ofU + l) ∧ pm (rgU (pk i j)) (ofU + l) < ofU + npU
  rw [of_pk (fun k l => int4 cf (riU (roU (pk i j))) (rjU (roU (pk i j))) (ofU + k) (ofU + l)) (int4_r cf (riU (roU (pk i j))) (rjU (roU (pk i j))) (ofU + (pm (rgU (pk i j)) (ofU + k) - ofU)) (ofU + (pm (rgU (pk i j)) (ofU + l) - ofU)))
    (F.2.1 (pm (rgU (pk i j)) (ofU + k) - ofU) (by omega) (pm (rgU (pk i j)) (ofU + l) - ofU) (by omega))]
  --> ⊢ int4 cf (riU (roU (pk i j))) (rjU (roU (pk i j))) (ofU + (pm (rgU (pk i j)) (ofU + k) - ofU)) (ofU + (pm (rgU (pk i j)) (ofU + l) - ofU)) = …
  rw [Nat.add_sub_cancel' ck.1, Nat.add_sub_cancel' cl.1]
  --> ⊢ int4 cf (riU (roU (pk i j))) (rjU (roU (pk i j))) (pm (rgU (pk i j)) (ofU + k)) (pm (rgU (pk i j)) (ofU + l)) = …
  rcases e with e | e <;> rw [e.1, e.2, int4_pm P _ hg (by omega) (by omega) (by omega) (by omega)]
  --> e : riU (roU (pk i j)) = pm (rgU (pk i j)) (ofU + j) ∧ rjU (roU (pk i j)) = pm (rgU (pk i j)) (ofU + i)
  --> ⊢ int4 cf (ofU + j) (ofU + i) (ofU + k) (ofU + l) = int4 cf (ofU + i) (ofU + j) (ofU + k) (ofU + l)
  exact int4_l cf (ofU + j) (ofU + i) (ofU + k) (ofU + l)
end W.U
end
end

-- Module Up
def Up.Facts : Prop :=
  ((Numerics.«MU» ≤ (80 : ℕ)) ∧ (∀ «d» : ℕ, «d» < Numerics.«nD» → (((Numerics.«dst» «d») < (4 : ℕ)) ∧ ((∀ «k» : ℕ, «k» < (10 : ℕ) → (((Numerics.«spn» (Numerics.«dd» «k» «d»)) = (if («k» < (5 : ℕ)) then (0 : ℕ) else (1 : ℕ))) ∧ (((Numerics.«dd» «k» «d») < (Numerics.«MU» + … (the rest restates the numerics in Lean)
section
noncomputable section
namespace W.U
open Finset QM Numerics CI Function
set_option maxHeartbeats 200000
attribute [local irreducible] so slo

def kF (j : Fin 45) : Fin 10 := Fin.ofNat 10 (kk j)
def pr (x : Fin 45 × Bool) : Fin 10 × Fin 9 :=
  if x.2 then (Fin.ofNat 10 (kk x.1), Fin.ofNat 9 (ll x.1)) else (Fin.ofNat 10 (ll x.1), Fin.ofNat 9 (kk x.1 - 1))
lemma pr_bij : Bijective pr := (Fintype.bijective_iff_surjective_and_card _).2 ⟨by decide +kernel, by simp⟩
lemma pr_spec : ∀ (j : Fin 45) (b : Bool), (pr (j, b)).1.val = (if b then kk j else ll j) ∧
    ((pr (j, b)).1.succAbove (pr (j, b)).2).val = (if b then ll j else kk j) ∧ (pr (j, b)).2.val = (if b then ll j else kk j - 1) ∧
    (∀ i : Fin 8, ((pr (j, b)).1.succAbove ((pr (j, b)).2.succAbove i)).val = rs j i) := by decide +kernel
lemma kl_spec : ∀ j < 45, ll j < kk j ∧ kk j < 10 ∧ ∀ i < 8, rs j i < 10 ∧ ∀ l < i, rs j l < rs j i := by decide +kernel
lemma ann2 (a : ℕ → ℕ) (p r) : ann r (ann p (ket fun i : Fin 10 => a i)) = ∑ j ∈ range 45,
    ((-1) ^ (kk j + ll j) * (δ (a (kk j)) p * δ (a (ll j)) r - δ (a (ll j)) p * δ (a (kk j)) r)) • ket fun i : Fin 8 => a (rs j i) := by
  have e {n} (p) (a : Fin (n + 1) → ℕ) : ann p (ket a) = ∑ i, (δ (a i) p * (-1) ^ i.val) • ket (a ∘ i.succAbove) := by
    rw [ann_ket]; /-> ⊢ (∑ i, if p = a i then (-1) ^ ↑i • ket (a ∘ i.succAbove) else 0) = … -/ simp [δ, eq_comm]
  rw [e, map_sum]; simp only [map_smul, e, smul_sum]
  --> ⊢ ∑ x, ∑ x_1, (δ (a ↑x) p * (-1) ^ ↑x) • (δ (((fun i => a ↑i) ∘ x.succAbove) x_1) r * (-1) ^ ↑x_1) • ket (((fun i => a ↑i) ∘ x.succAbove) ∘ x_1.succAbove) = …
  rw [← Fintype.sum_prod_type', ← pr_bij.sum_comp, Fintype.sum_prod_type, sum_range]
  --> ⊢ ∑ x, ∑ y, (δ (a ↑(pr (x, y)).1) p * (-1) ^ ↑(pr (x, y)).1) • (δ (((fun i => a ↑i) ∘ (pr (x, y)).1.succAbove) (pr (x, y)).2) r * (-1) ^ ↑(pr (x, y)).2) • ket (((fun i => a ↑i) ∘ (pr (x, y)).1.succAbove) ∘ (pr (x, y)).2.succAbove) = ∑ i, ((-1) ^ (kk ↑i + ll ↑i) * (δ (a (kk ↑i)) p * δ (a (ll ↑i)) r - δ (a (ll ↑i)) p * δ (a (kk ↑i)) r)) • ket fun i_1 => a (rs ↑i ↑i_1)
  refine sum_congr rfl fun j _ => ?_
  --> j : Fin 45;  x✝ : j ∈ univ
  --> ⊢ ∑ y, (δ (a ↑(pr (j, y)).1) p * (-1) ^ ↑(pr (j, y)).1) • (δ (((fun i => a ↑i) ∘ (pr (j, y)).1.succAbove) (pr (j, y)).2) r * (-1) ^ ↑(pr (j, y)).2) • ket (((fun i => a ↑i) ∘ (pr (j, y)).1.succAbove) ∘ (pr (j, y)).2.succAbove) = ((-1) ^ (kk ↑j + ll ↑j) * (δ (a (kk ↑j)) p * δ (a (ll ↑j)) r - δ (a (ll ↑j)) p * δ (a (kk ↑j)) r)) • ket fun i => a (rs ↑j ↑i)
  simp only [comp_def, pr_spec, Fintype.sum_bool, if_true, Bool.false_eq_true, if_false, smul_smul, ← add_smul]; congr 1
  --> ⊢ δ (a (kk ↑j)) p * (-1) ^ kk ↑j * (δ (a (ll ↑j)) r * (-1) ^ ll ↑j) + δ (a (ll ↑j)) p * (-1) ^ ll ↑j * (δ (a (kk ↑j)) r * (-1) ^ (kk ↑j - 1)) = (-1) ^ (kk ↑j + ll ↑j) * …
  obtain ⟨k, hk⟩ : ∃ k, kk j = k + 1 := ⟨kk j - 1, by have := (kl_spec j j.2).1; /-> this : ll ↑j < kk ↑j  ⊢ kk ↑j = kk ↑j - 1 + 1 -/ omega⟩
  rw [hk, Nat.add_sub_cancel]; /-> ⊢ δ (a (k + 1)) p * (-1) ^ (k + 1) * (δ (a (ll ↑j)) r * (-1) ^ ll ↑j) + δ (a (ll ↑j)) p * (-1) ^ ll ↑j * (δ (a (k + 1)) r * (-1) ^ k) = (-1) ^ (k + 1 + ll ↑j) * (δ (a (k + 1)) p * δ (a (ll ↑j)) r - δ (a (ll ↑j)) p * δ (a (k + 1)) r) -/ ring
lemma dot_mono {n M} {a e : Fin n → ℕ} (ha : StrictMono a) (he : StrictMono e) (h : ∀ i, a i < M) :
    dot M (ket a) (ket e) = if a = e then 1 else 0 := …  -- left out, as it's proved elsewhere
lemma digits (n) (a e : ℕ → ℕ) (ha : ∀ i < n, a i < 160) (he : ∀ i < n, e i < 160)
    (h : ∑ i ∈ range n, a i * 160 ^ i = ∑ i ∈ range n, e i * 160 ^ i) : ∀ i < n, a i = e i := by
  induction n generalizing a e with
  --> ha : ∀ i < 0, a i < 160;  he : ∀ i < 0, e i < 160
  --> h : ∑ i ∈ range 0, a i * 160 ^ i = ∑ i ∈ range 0, e i * 160 ^ i  ⊢ ∀ i < 0, a i = e i
  | zero => simp
  | succ n ih =>
    --> ih : ∀ (a e : ℕ → ℕ), (∀ i < n, a i < 160) → (∀ i < n, e i < 160) → ∑ i ∈ range n, a i * 160 ^ i = ∑ i ∈ range n, e i * 160 ^ i → ∀ i < n, a i = e i
    --> ha : ∀ i < n + 1, a i < 160;  he : ∀ i < n + 1, e i < 160
    --> h : ∑ i ∈ range (n + 1), a i * 160 ^ i = ∑ i ∈ range (n + 1), e i * 160 ^ i  ⊢ ∀ i < n + 1, a i = e i
    simp only [sum_range_succ', pow_succ, ← mul_assoc, ← sum_mul] at h
    --> h : (∑ i ∈ range n, a (i + 1) * 160 ^ i) * 160 + a 0 * 160 ^ 0 = (∑ i ∈ range n, e (i + 1) * 160 ^ i) * 160 + e 0 * 160 ^ 0
    have x := ha 0 (by omega); have y := he 0 (by omega)
    --> x : a 0 < 160;  y : e 0 < 160
    rintro (_ | i) hi; /-> hi : 0 < n + 1  ⊢ a 0 = e 0 -/ omega
    --> i : ℕ;  hi : i + 1 < n + 1  ⊢ a (i + 1) = e (i + 1)
    exact ih (fun i => a (i + 1)) (fun i => e (i + 1)) (fun i _ => ha _ (by omega)) (fun i _ => he _ (by omega)) (by omega) i (by omega)
lemma num_ket {n} (M) (a : Fin n → ℕ) (h : ∀ i, a i < M) (w : ℕ → ℝ) (u) :
    ∑ r ∈ range M, w r * dot M (ann r (ket a)) (ann r u) = (∑ i, w (a i)) * dot M (ket a) u := by
  rw [sc fun r hr => by rw [← dot_cre hr]]
  --> ⊢ ∑ i ∈ range M, w i * ((dot M) ((cre i) ((ann i) (ket a)))) u = (∑ i, w (a i)) * ((dot M) (ket a)) u
  simp only [cre_ann_ket, map_sum, LinearMap.sum_apply, mul_sum, sum_mul]; rw [sum_comm]
  --> ⊢ ∑ y, ∑ x ∈ range M, w x * ((dot M) (if x = a y then ket (update a y x) else 0)) u = ∑ i, w (a i) * ((dot M) (ket a)) u
  refine sum_congr rfl fun i _ => ?_
  --> i : Fin n;  x✝ : i ∈ univ
  --> ⊢ ∑ x ∈ range M, w x * ((dot M) (if x = a i then ket (update a i x) else 0)) u = w (a i) * ((dot M) (ket a)) u
  rw [sum_eq_single_of_mem (a i) (mem_range.2 (h i))] <;> simp +contextual
def Q4 (M : ℕ) (g : ℕ → ℕ → ℕ → ℕ → ℝ) (v : CI.Vec) := ∑ p ∈ range M, ∑ q ∈ range M, ∑ r ∈ range M, ∑ s ∈ range M,
  g p q r s * dot M (ann r (ann p v)) (ann s (ann q v))
def da (d : ℕ) (i : Fin 10) := dd i d
def vec (y : ℕ → ℝ) : CI.Vec := ∑ d ∈ range nD, (y (dst d) * dc d) • ket (da d)
def so' (p : ℕ) := (φ (orb p)).f
def psi (y : ℕ → ℝ) (x : Config 10) : ℝ := ∑ d ∈ range nD, y (dst d) * dc d * slater 5 (fun i => so' (da d i)) x
def k8 (t : ℕ) (i : Fin 8) := dd (rs (t % 45) i) (t / 45)
def pass (f : ℕ → ℕ → ℕ → ℝ) (a b : ℕ) : ℝ := if a < b then 0 else ∑ i ∈ range nN, if sk i % 4 = a then
  sv i * (2 * ∑ k ∈ range (slo i (b + 1) - slo i b), f (sa i) (sb i) (slo i b + k) + if a = b then f (sa i) (sb i) i else 0) else 0
lemma tri (f : ℕ → ℕ → ℝ) (n) (h : ∀ i < n, ∀ j < n, f i j = f j i) :
    ∑ i ∈ range n, (2 * ∑ j ∈ range i, f i j + f i i) = ∑ i ∈ range n, ∑ j ∈ range n, f i j := …  -- left out, as it's much like another proof

def fe (z : ℕ × Space) (p : ℕ) : ℝ := if z.1 = spn p then so' p z.2 else 0
def fld (z : ℕ × Space) : Module.End ℝ CI.Vec := ∑ p ∈ range (MU + MU), fe z p • ann p
def Wf : {n : ℕ} → (Fin n → ℕ × Space) → CI.Vec →ₗ[ℝ] ℝ
  | 0, _ => .proj ∅
  | _ + 1, z => Wf (Fin.tail z) ∘ₗ fld (z 0)
lemma Wf_ket {n} (z : Fin n → ℕ × Space) (a : Fin n → ℕ) (h : ∀ i, a i < MU + MU) :
    Wf z (ket a) = (Matrix.of fun i k => fe (z i) (a k)).det := by
  induction n with
  --> z : Fin 0 → ℕ × Space;  a : Fin 0 → ℕ;  h : ∀ (i : Fin 0), a i < MU + MU
  | zero => simp [Wf, ket, basis]
  | succ n ih =>
    --> ih : ∀ (z : Fin n → ℕ × Space) (a : Fin n → ℕ), (∀ (i : Fin n), a i < MU + MU) → (Wf z) (ket a) = (Matrix.of fun i k => fe (z i) (a k)).det
    --> z : Fin (n + 1) → ℕ × Space;  a : Fin (n + 1) → ℕ;  h : ∀ (i : Fin (n + 1)), a i < MU + MU
    have : fld (z 0) (ket a) = ∑ i, fe (z 0) (a i) • (-1 : ℝ) ^ i.val • ket (a ∘ i.succAbove) := by
      simp only [fld, LinearMap.sum_apply, LinearMap.smul_apply, ann_ket, smul_sum]; rw [sum_comm]; /-> ⊢ (∑ y, ∑ x ∈ range (MU + MU), fe (z 0) x • if x = a y then (-1) ^ ↑y • ket (a ∘ y.succAbove) else 0) = … -/ simp [h]
    rw [Wf, LinearMap.comp_apply, this, map_sum, Matrix.det_succ_row_zero]; refine sum_congr rfl fun i _ => ?_
    --> i : Fin (n + 1);  x✝ : i ∈ univ
    --> ⊢ (Wf (Fin.tail z)) (fe (z 0) (a i) • (-1) ^ ↑i • ket (a ∘ i.succAbove)) = (-1) ^ ↑i * Matrix.of (fun i k => fe (z i) (a k)) 0 i * (….submatrix Fin.succ i.succAbove).det
    rw [map_smul, map_smul, ih _ (a ∘ i.succAbove) fun _ => h _, smul_comm, mul_assoc]; /-> ⊢ (-1) ^ ↑i • fe (z 0) (a i) • (Matrix.of fun i_1 k => fe (Fin.tail z i_1) ((a ∘ i.succAbove) k)).det = (-1) ^ ↑i * (… * …) -/ rfl
def Sp : Module.End ℝ CI.Vec := ∑ p ∈ range MU, cre p * ann (MU + p)
lemma Wf_Sp {n} (z : Fin n → ℕ × Space) (v) : Wf z (Sp v) = ∑ i, if (z i).1 = 0 then Wf (update z i (1, (z i).2)) v else 0 := by
  induction n generalizing v with
  --> z : Fin 0 → ℕ × Space
  | zero => simp [Wf, Sp, cre_apply]
  | succ n ih =>
    --> ih : ∀ (z : Fin n → ℕ × Space) (v : Vec), (Wf z) (Sp v) = ∑ i, if (z i).1 = 0 then (Wf (update z i (1, (z i).2))) v else 0
    --> z : Fin (n + 1) → ℕ × Space
    have a (p) : ann p (Sp v) = (if p < MU then ann (MU + p) v else 0) + Sp (ann p v) := by
      simp [Sp, ann_cre, ann_ann p (MU + _), sum_add_distrib]
    have b (z) : fld z (Sp v) = (if z.1 = 0 then fld (1, z.2) v else 0) + Sp (fld z v) := by
      simp only [fld, LinearMap.sum_apply, LinearMap.smul_apply, a, smul_add, sum_add_distrib, map_sum, map_smul]; congr 1
      --> ⊢ (∑ x ∈ range (MU + MU), fe z x • if x < MU then (ann (MU + x)) v else 0) = if z.1 = 0 then ∑ x ∈ range (MU + MU), fe (1, z.2) x • (ann x) v else 0
      rw [sum_range_add, sum_range_add, sum_eq_zero (f := fun p => fe (1, z.2) p • _) fun p hp => by simp [fe, spn, mem_range.1 hp],
        sc (g := fun p => if z.1 = 0 then fe (1, z.2) (MU + p) • ann (MU + p) v else 0) fun p hp => by simp [fe, spn, so', orb, hp]]
      --> ⊢ ((∑ i ∈ range MU, if z.1 = 0 then fe (1, z.2) (MU + i) • (ann (MU + i)) v else 0) + ∑ x ∈ range MU, fe z (MU + x) • if MU + x < MU then (ann (MU + (MU + x))) v else 0) = if z.1 = 0 then 0 + ∑ x ∈ range MU, fe (1, z.2) (MU + x) • (ann (MU + x)) v else 0
      simp
    rw [Wf, LinearMap.comp_apply, b, map_add, ih, Fin.sum_univ_succ]; congr 1
    --> ⊢ (Wf (Fin.tail z)) (if (z 0).1 = 0 then (fld (1, (z 0).2)) v else 0) = if (z 0).1 = 0 then (Wf (update z 0 (1, (z 0).2))) v else 0
    · split_ifs <;> simp [Wf]
    --> ⊢ (∑ i, if (Fin.tail z i).1 = 0 then (Wf (update (Fin.tail z) i (1, (Fin.tail z i).2))) ((fld (z 0)) v) else 0) = ∑ i, if (z i.succ).1 = 0 then (Wf (update z i.succ (1, (z i.succ).2))) v else 0
    · refine sum_congr rfl fun i _ => ?_
      --> i : Fin n;  x✝ : i ∈ univ  ⊢ (if (Fin.tail z i).1 = 0 then … else 0) = …
      simp only [Wf, Fin.tail_update_succ, update_of_ne (Fin.succ_ne_zero i).symm]; /-> ⊢ … = if (z i.succ).1 = 0 then (Wf (update (Fin.tail z) i (1, (z i.succ).2)) ∘ₗ fld (z 0)) v else 0 -/ rfl

variable (F : Up.Facts)
include F
lemma da_lt {d} (h : d < nD) (i) : da d i < MU + MU := ((F.1.2 d h).2.1 i i.2).2.1
lemma ent {t} (h : t < nN) : dd (kk (t % 45)) (t / 45) < MU + MU ∧ dd (ll (t % 45)) (t / 45) < MU + MU ∧ dst (t / 45) < 4 ∧
    StrictMono (k8 t) ∧ ∀ i, k8 t i < MU + MU := by
  obtain ⟨a, b, -⟩ := F.1.2 (t / 45) (by unfold nN at h; /-> h : t < nD * 45  ⊢ t / 45 < nD -/ omega)
  --> a : dst (t / 45) < 4
  --> b : ∀ k < 10, (spn (dd k (t / 45)) = if k < 5 then 0 else 1) ∧ dd k (t / 45) < MU + MU ∧ ∀ l < k, dd l (t / 45) < dd k (t / 45)
  obtain ⟨c, d, e⟩ := kl_spec (t % 45) (by omega)
  --> c : ll (t % 45) < kk (t % 45);  d : kk (t % 45) < 10
  --> e : ∀ i < 8, rs (t % 45) i < 10 ∧ ∀ l < i, rs (t % 45) l < rs (t % 45) i
  exact ⟨(b _ d).2.1, (b _ (c.trans d)).2.1, a, fun i j k => (b _ (e j j.2).1).2.2 _ ((e j j.2).2 i k), fun i => (b _ (e i i.2).1).2.1⟩
lemma sorted {i j} (h : i < j) (hj : j < nN) : sk i < sk j ∨ sk i = sk j ∧ so i < so j := by
  induction j with
  --> h : i < 0;  hj : 0 < nN  ⊢ sk i < sk 0 ∨ sk i = sk 0 ∧ so i < so 0
  | zero => omega
  | succ j ih =>
    --> ih : i < j → j < nN → sk i < sk j ∨ sk i = sk j ∧ so i < so j;  h : i < j + 1;  hj : j + 1 < nN
    --> ⊢ sk i < sk (j + 1) ∨ sk i = sk (j + 1) ∧ so i < so (j + 1)
    have := (F.2.1 j (by omega)).2
    --> this : j + 1 = nN ∨ sk j < sk (j + 1) ∨ sk j = sk (j + 1) ∧ so j < so (j + 1)
    by_cases e : i = j
    --> e : i = j
    · subst e; /-> ih : i < i → i < nN → sk i < sk i ∨ sk i = sk i ∧ so i < so i;  h : i < i + 1;  hj : i + 1 < nN;  this : i + 1 = nN ∨ sk i < sk (i + 1) ∨ sk i = sk (i + 1) ∧ so i < so (i + 1)  ⊢ sk i < sk (i + 1) ∨ sk i = sk (i + 1) ∧ so i < so (i + 1) -/ omega
    --> e : ¬i = j
    · have := ih (by omega) (by omega); /-> this : sk i < sk j ∨ sk i = sk j ∧ so i < so j -/ omega
lemma pass_eq (g : ℕ → ℕ → ℕ → ℕ → ℝ) (hg : ∀ p < MU + MU, ∀ q < MU + MU, ∀ r < MU + MU, ∀ s < MU + MU, g p q r s = g q p s r) (f : ℕ → ℕ → ℕ → ℝ)
    (hf : ∀ p r j, f p r j = (g p (sa j) r (sb j) + g r (sb j) p (sa j) - g p (sb j) r (sa j) - g r (sa j) p (sb j)) / 2 * sv j) (y) :
    Q4 (MU + MU) g (vec y) = 2 * quad 4 (pass f) y := by
  have E (i) (h : i < nN) := ent F (F.2.1 i h).1
  --> E : ∀ i < nN, dd (kk (so i % 45)) (so i / 45) < MU + MU ∧ dd (ll (so i % 45)) (so i / 45) < MU + MU ∧ dst (so i / 45) < 4 ∧ StrictMono (k8 (so i)) ∧ ∀ (i_1 : Fin 8), k8 (so i) i_1 < MU + MU
  have la (i) (h : i < nN) : sa i < MU + MU := (E i h).1
  have lb (i) (h : i < nN) : sb i < MU + MU := (E i h).2.1
  have e1 (p r) : ann r (ann p (vec y)) = lc nN (fun i => y (sk i % 4) * sv i * (δ (sa i) p * δ (sb i) r - δ (sb i) p * δ (sa i) r)) fun i => ket (k8 (so i)) := by
    simp only [vec, map_sum, map_smul, show ∀ d, ann r (ann p (ket (da d))) = _ from fun d => ann2 (dd · d) p r, smul_sum, smul_smul]
    --> ⊢ (∑ x ∈ range nD, ∑ x_1 ∈ range 45, (y (dst x) * dc x * ((-1) ^ (kk x_1 + ll x_1) * (δ (dd (kk x_1) x) p * δ (dd (ll x_1) x) r - δ (dd (ll x_1) x) p * δ (dd (kk x_1) x) r))) • ket fun i => dd (rs x_1 ↑i) x) = …
    rw [← sum_range_div_mod, ← nN, ← sum_inj so (fun i h => (F.2.1 i h).1) fun i hi j hj e => by
      --> i : ℕ;  hi : i < nN;  j : ℕ;  hj : j < nN;  e : so i = so j  ⊢ i = j
      have a := fun h : i < j => sorted F h hj; have b := fun h : j < i => sorted F h hi
      --> a : i < j → sk i < sk j ∨ sk i = sk j ∧ so i < so j
      --> b : j < i → sk j < sk i ∨ sk j = sk i ∧ so j < so i
      have : sk i = sk j := by rw [sk, sk, e]
      omega]
    --> ⊢ (∑ i ∈ range nN, (y (dst (so i / 45)) * dc (so i / 45) * ((-1) ^ (kk (so i % 45) + ll (so i % 45)) * (δ (dd (kk (so i % 45)) (so i / 45)) p * δ (dd (ll (so i % 45)) (so i / 45)) r - δ (dd (ll (so i % 45)) (so i / 45)) p * δ (dd (kk (so i % 45)) (so i / 45)) r))) • ket fun i_1 => dd (rs (so i % 45) ↑i_1) (so i / 45)) = …
    refine sc fun i hi => congrArg₂ _ ?_ rfl
    --> i : ℕ;  hi : i < nN
    --> ⊢ y (dst (so i / 45)) * dc (so i / 45) * ((-1) ^ (kk (so i % 45) + ll (so i % 45)) * (δ (dd (kk (so i % 45)) (so i / 45)) p * δ (dd (ll (so i % 45)) (so i / 45)) r - δ (dd (ll (so i % 45)) (so i / 45)) p * δ (dd (kk (so i % 45)) (so i / 45)) r)) = (fun i => y (sk i % 4) * sv i * (δ (sa i) p * δ (sb i) r - δ (sb i) p * δ (sa i) r)) i
    beta_reduce
    --> ⊢ y (dst (so i / 45)) * dc (so i / 45) * ((-1) ^ (kk (so i % 45) + ll (so i % 45)) * (δ (dd (kk (so i % 45)) (so i / 45)) p * δ (dd (ll (so i % 45)) (so i / 45)) r - δ (dd (ll (so i % 45)) (so i / 45)) p * δ (dd (kk (so i % 45)) (so i / 45)) r)) = y (sk i % 4) * sv i * (δ (sa i) p * δ (sb i) r - δ (sb i) p * δ (sa i) r)
    rw [show sk i % 4 = dst (so i / 45) by have := (E i hi).2.2.1; unfold sk; omega]; simp only [sv, sa, sb]; /-> ⊢ … = y (dst (so i / 45)) * ((-1) ^ (kk (so i % 45) + ll (so i % 45)) * dc (so i / 45)) * (δ (dd (kk (so i % 45)) (so i / 45)) p * δ (dd (ll (so i % 45)) (so i / 45)) r - δ (dd (ll (so i % 45)) (so i / 45)) p * δ (dd (kk (so i % 45)) (so i / 45)) r) -/ ring
  have e2 (i j) (hi : i < nN) (hj : j < nN) : dot (MU + MU) (ket (k8 (so i))) (ket (k8 (so j))) = δ (sk i / 4) (sk j / 4) := by
    obtain ⟨-, -, a, b, c⟩ := E i hi; obtain ⟨-, -, a', b', c'⟩ := E j hj
    --> a : dst (so i / 45) < 4;  b : StrictMono (k8 (so i));  c : ∀ (i_1 : Fin 8), k8 (so i) i_1 < MU + MU
    --> a' : dst (so j / 45) < 4;  b' : StrictMono (k8 (so j));  c' : ∀ (i : Fin 8), k8 (so j) i < MU + MU
    rw [dot_mono b b' c, show sk i / 4 = key (so i) by unfold sk; omega, show sk j / 4 = key (so j) by unfold sk; /-> ⊢ (key (so j) * 4 + dst (so j / 45)) / 4 = key (so j) -/ omega]
    --> ⊢ (if k8 (so i) = k8 (so j) then 1 else 0) = δ (key (so i)) (key (so j))
    have m := F.1.1
    --> m : MU ≤ 80
    refine if_congr ⟨fun h => sc fun k hk => congrArg (· * dg k) (congrFun h ⟨k, hk⟩), fun h => funext fun k => ?_⟩ rfl rfl
    --> h : key (so i) = key (so j);  k : Fin 8  ⊢ k8 (so i) k = k8 (so j) k
    exact digits 8 _ _ (fun k hk => (c ⟨k, hk⟩).trans_le (by omega)) (fun k hk => (c' ⟨k, hk⟩).trans_le (by omega)) h k k.2
  let T (i j) := y (sk i % 4) * sv i * (δ (sk i / 4) (sk j / 4) * y (sk j % 4) * f (sa i) (sb i) j)
  trans 2 * ∑ i ∈ range nN, ∑ j ∈ range nN, T i j
  --> ⊢ Q4 (MU + MU) g (vec y) = 2 * ∑ i ∈ range nN, ∑ j ∈ range nN, T i j
  · simp only [Q4, e1, lc_lc, bil, mul_sum, sum_comm (s := range (MU + MU)) (t := range nN)]
    refine sc fun i hi => sc fun j hj => ?_
    --> i : ℕ;  hi : i < nN;  j : ℕ;  hj : j < nN
    --> ⊢ ∑ x ∈ range (MU + MU), ∑ x_1 ∈ range (MU + MU), ∑ x_2 ∈ range (MU + MU), ∑ x_3 ∈ range (MU + MU), g x x_1 x_2 x_3 * (y (sk i % 4) * sv i * (δ (sa i) x * δ (sb i) x_2 - δ (sb i) x * δ (sa i) x_2) * ((dot (MU + MU)) (ket (k8 (so i)))) (ket (k8 (so j))) * (y (sk j % 4) * sv j * (δ (sa j) x_1 * δ (sb j) x_3 - δ (sb j) x_1 * δ (sa j) x_3))) = 2 * T i j
    have k {a b c d} (ha : a < MU + MU) (hb : b < MU + MU) (hc : c < MU + MU) (hd : d < MU + MU) : g a b c d =
        ∑ p ∈ range (MU + MU), ∑ q ∈ range (MU + MU), ∑ r ∈ range (MU + MU), ∑ s ∈ range (MU + MU), δ a p * (δ b q * (δ c r * (δ d s * g p q r s))) := by
      simp only [← mul_sum, sum_δ ha, sum_δ hb, sum_δ hc, sum_δ hd]
    have a := la i hi; have b := lb i hi; have c := la j hj; have d := lb j hj
    --> a : sa i < MU + MU;  b : sb i < MU + MU;  c : sa j < MU + MU;  d : sb j < MU + MU
    simp only [T, hf, e2 i j hi hj]; rw [k a c b d, k b d a c, k a d b c, k b c a d]
    simp only [← sum_add_distrib, ← sum_sub_distrib, sum_div, sum_mul, mul_sum]
    exact sc fun _ _ => sc fun _ _ => sc fun _ _ => sc fun _ _ => by ring
  --> ⊢ 2 * ∑ i ∈ range nN, ∑ j ∈ range nN, T i j = 2 * quad 4 (pass f) y
  rw [← tri T nN fun i hi j hj => by
    --> i : ℕ;  hi : i < nN;  j : ℕ;  hj : j < nN  ⊢ T i j = T j i
    have a := la i hi; have b := lb i hi; have c := la j hj; have d := lb j hj
    --> a : sa i < MU + MU;  b : sb i < MU + MU;  c : sa j < MU + MU;  d : sb j < MU + MU
    simp only [T, hf, hg _ a _ c _ b _ d, hg _ b _ d _ a _ c, hg _ a _ d _ b _ c, hg _ b _ c _ a _ d, δ_comm (sk i / 4)]; /-> ⊢ y (sk i % 4) * sv i * (δ (sk j / 4) (sk i / 4) * y (sk j % 4) * ((g (sa j) (sa i) (sb j) (sb i) + g (sb j) (sb i) (sa j) (sa i) - g (sb j) (sa i) (sa j) (sb i) - g (sa j) (sb i) (sb j) (sa i)) / 2 * sv j)) = y (sk j % 4) * sv j * (δ (sk j / 4) (sk i / 4) * y (sk i % 4) * ((g (sa j) (sa i) (sb j) (sb i) + g (sb j) (sb i) (sa j) (sa i) - g (sa j) (sb i) (sb j) (sa i) - g (sb j) (sa i) (sa j) (sb i)) / 2 * sv i)) -/ ring]
  --> ⊢ 2 * ∑ i ∈ range nN, (2 * ∑ j ∈ range i, T i j + T i i) = 2 * quad 4 (pass f) y
  have mono {i j} (h : i ≤ j) (hj : j < nN) : sk i ≤ sk j := by
    rcases h.eq_or_lt with rfl | h; rfl; have := sorted F h hj; /-> h : i < j;  this : sk i < sk j ∨ sk i = sk j ∧ so i < so j -/ omega
  have sp {i j b} (hi : i < nN) (hj : j < i) (hb : b < 5) : j < slo i b ↔ sk j < sk i / 4 * 4 + b := by
    have := F.2.2.1 i hi b hb; have := @mono j (slo i b - 1); have := @mono (slo i b) j; /-> this✝¹ : slo i b ≤ i ∧ (slo i b = 0 ∨ sk (slo i b - 1) < sk i / 4 * 4 + b) ∧ (slo i b = i ∨ sk i / 4 * 4 + b ≤ sk (slo i b));  this✝ : j ≤ slo i b - 1 → slo i b - 1 < nN → sk j ≤ sk (slo i b - 1);  this : slo i b ≤ j → j < nN → sk (slo i b) ≤ sk j -/ omega
  have p (a b) (hb : b < 4) : pass f a b = ∑ i ∈ range nN, δ (sk i % 4) a * (sv i *
      (2 * ∑ j ∈ range i, δ (sk j % 4) b * (δ (sk i / 4) (sk j / 4) * f (sa i) (sb i) j) + δ (sk i % 4) b * f (sa i) (sb i) i)) := by
    unfold pass; by_cases h : a < b
    --> h : a < b
    --> ⊢ (if a < b then 0 else ∑ i ∈ range nN, if sk i % 4 = a then sv i * (2 * ∑ k ∈ range (slo i (b + 1) - slo i b), f (sa i) (sb i) (slo i b + k) + if a = b then f (sa i) (sb i) i else 0) else 0) = …
    · rw [if_pos h]; symm; refine sum_eq_zero fun i hi => ?_
      --> i : ℕ;  hi : i ∈ range nN
      --> ⊢ δ (sk i % 4) a * (sv i * (2 * ∑ j ∈ range i, δ (sk j % 4) b * (δ (sk i / 4) (sk j / 4) * f (sa i) (sb i) j) + δ (sk i % 4) b * f (sa i) (sb i) i)) = 0
      by_cases e : sk i % 4 = a; swap; /-> e : ¬sk i % 4 = a -/ simp [δ, e]
      --> e : sk i % 4 = a
      rw [sum_eq_zero fun j hj => by have := mono (mem_range.1 hj).le (mem_range.1 hi); unfold δ; /-> j : ℕ;  hj : j ∈ range i;  this : sk j ≤ sk i  ⊢ (if sk j % 4 = b then 1 else 0) * ((if sk i / 4 = sk j / 4 then 1 else 0) * f (sa i) (sb i) j) = 0 -/ split_ifs <;> first | omega | simp]
      --> ⊢ δ (sk i % 4) a * (sv i * (2 * 0 + δ (sk i % 4) b * f (sa i) (sb i) i)) = 0
      simp [δ, e, h.ne]
    --> h : ¬a < b
    --> ⊢ (if a < b then 0 else ∑ i ∈ range nN, if sk i % 4 = a then sv i * (2 * ∑ k ∈ range (slo i (b + 1) - slo i b), f (sa i) (sb i) (slo i b + k) + if a = b then f (sa i) (sb i) i else 0) else 0) = …
    rw [if_neg h]; refine sc fun i hi => ?_
    --> i : ℕ;  hi : i < nN  ⊢ (if sk i % 4 = a then … else 0) = …
    by_cases e : sk i % 4 = a; swap; simp [δ, e]
    --> e : sk i % 4 = a
    have u := (F.2.2.1 i hi (b + 1) (by omega)).1
    --> u : slo i (b + 1) ≤ i
    have s (j) (hj : j < i) := And.intro (sp hi hj (b := b) (by omega)) (sp hi hj (b := b + 1) (by omega))
    --> s : ∀ j < i, (j < slo i b ↔ sk j < sk i / 4 * 4 + b) ∧ (j < slo i (b + 1) ↔ sk j < sk i / 4 * 4 + (b + 1))
    rw [band (n := i) (lo := slo i b) (len := slo i (b + 1) - slo i b) _ (by omega) fun j hj z => by have := s j hj; unfold δ; /-> j : ℕ;  hj : j < i;  z : j < slo i b ∨ slo i b + (slo i (b + 1) - slo i b) ≤ j;  this : (j < slo i b ↔ sk j < sk i / 4 * 4 + b) ∧ (j < slo i (b + 1) ↔ sk j < sk i / 4 * 4 + (b + 1))  ⊢ (if sk j % 4 = b then 1 else 0) * ((if sk i / 4 = sk j / 4 then 1 else 0) * f (sa i) (sb i) j) = 0 -/ split_ifs <;> first | omega | simp]
    --> ⊢ … = δ (sk i % 4) a * (sv i * (2 * ∑ k ∈ range (slo i (b + 1) - slo i b), δ (sk (slo i b + k) % 4) b * (δ (sk i / 4) (sk (slo i b + k) / 4) * f (sa i) (sb i) (slo i b + k)) + δ (sk i % 4) b * f (sa i) (sb i) i))
    rw [if_pos e, e, δ_self, one_mul]; refine congrArg _ (congrArg₂ _ (congrArg _ (sc fun k hk => ?_)) (by simp [δ]))
    --> k : ℕ;  hk : k < slo i (b + 1) - slo i b  ⊢ f (sa i) (sb i) (slo i b + k) = …
    have := s (slo i b + k) (by omega); unfold δ; /-> this : (slo i b + k < slo i b ↔ sk (slo i b + k) < sk i / 4 * 4 + b) ∧ (slo i b + k < slo i (b + 1) ↔ sk (slo i b + k) < sk i / 4 * 4 + (b + 1))  ⊢ f (sa i) (sb i) (slo i b + k) = (if sk (slo i b + k) % 4 = b then 1 else 0) * ((if sk i / 4 = sk (slo i b + k) / 4 then 1 else 0) * f (sa i) (sb i) (slo i b + k)) -/ split_ifs <;> first | omega | simp
  rw [quad_cg y fun a _ b hb => p a b hb, quad_sum]; refine congrArg _ (sc fun i _ => ?_)
  --> i : ℕ;  x✝ : i < nN
  --> ⊢ 2 * ∑ j ∈ range i, T i j + T i i = quad 4 (fun a b => δ (sk i % 4) a * (sv i * (2 * ∑ j ∈ range i, δ (sk j % 4) b * (δ (sk i / 4) (sk j / 4) * f (sa i) (sb i) j) + δ (sk i % 4) b * f (sa i) (sb i) i))) y
  have l (j) : sk j % 4 < 4 := by omega
  simp only [quad, mul_add, add_mul, mul_sum, sum_mul, sum_add_distrib, sum_comm (s := range 4) (t := range i)]
  --> ⊢ ∑ i_1 ∈ range i, 2 * T i i_1 + T i i = ∑ y_1 ∈ range i, ∑ x ∈ range 4, ∑ x_1 ∈ range 4, y x * (δ (sk i % 4) x * (sv i * (2 * (δ (sk y_1 % 4) x_1 * (δ (sk i / 4) (sk y_1 / 4) * f (sa i) (sb i) y_1))))) * y x_1 + ∑ x ∈ range 4, ∑ x_1 ∈ range 4, y x * (δ (sk i % 4) x * (sv i * (δ (sk i % 4) x_1 * f (sa i) (sb i) i))) * y x_1
  refine congrArg₂ _ (sc fun j _ => ?_) ?_ <;> simp [T, δ, l] <;> (try split_ifs) <;> ring
lemma num_vec (w : ℕ → ℝ) (c : ℝ) (h : ∀ d < nD, ∑ i, w (da d i) = c) (y u) :
    ∑ r ∈ range (MU + MU), w r * dot (MU + MU) (ann r (vec y)) (ann r u) = c * dot (MU + MU) (vec y) u := by
  simp only [vec, map_sum, map_smul, LinearMap.sum_apply, LinearMap.smul_apply, smul_eq_mul, mul_sum]; rw [sum_comm]
  --> ⊢ ∑ y_1 ∈ range nD, ∑ x ∈ range (MU + MU), w x * (y (dst y_1) * dc y_1 * ((dot (MU + MU)) ((ann x) (ket (da y_1)))) ((ann x) u)) = ∑ i ∈ range nD, c * (y (dst i) * dc i * ((dot (MU + MU)) (ket (da i))) u)
  refine sc fun d hd => ?_; simp only [mul_left_comm (w _), ← mul_sum, num_ket _ _ (da_lt F hd), h d hd]; /-> d : ℕ;  hd : d < nD  ⊢ y (dst d) * dc d * (c * ((dot (MU + MU)) (ket (da d))) u) = c * (y (dst d) * dc d * ((dot (MU + MU)) (ket (da d))) u) -/ ring
lemma num10 (y u) : ∑ r ∈ range (MU + MU), dot (MU + MU) (ann r (vec y)) (ann r u) = 10 * dot (MU + MU) (vec y) u := by
  simpa using num_vec F (fun _ => 1) 10 (by simp) y u
lemma num9 (y u p) : ∑ r ∈ range (MU + MU), dot (MU + MU) (ann r (ann p (vec y))) (ann r u) = 9 * dot (MU + MU) (ann p (vec y)) u := by
  simp only [vec, map_sum, map_smul, LinearMap.sum_apply, LinearMap.smul_apply, smul_eq_mul, mul_sum, ann_ket p (da _), sum_comm (s := range (MU + MU))]
  --> ⊢ ∑ x ∈ range nD, ∑ y_1, ∑ x_1 ∈ range (MU + MU), y (dst x) * dc x * ((dot (MU + MU)) ((ann x_1) (if p = da x y_1 then (-1) ^ ↑y_1 • ket (da x ∘ y_1.succAbove) else 0))) ((ann x_1) u) = ∑ x ∈ range nD, ∑ i, 9 * (y (dst x) * dc x * ((dot (MU + MU)) (if p = da x i then (-1) ^ ↑i • ket (da x ∘ i.succAbove) else 0)) u)
  refine sc fun d hd => sum_congr rfl fun i _ => ?_
  --> d : ℕ;  hd : d < nD;  i : Fin (9 + 1);  x✝ : i ∈ univ
  --> ⊢ ∑ x ∈ range (MU + MU), y (dst d) * dc d * ((dot (MU + MU)) ((ann x) (if p = da d i then (-1) ^ ↑i • ket (da d ∘ i.succAbove) else 0))) ((ann x) u) = 9 * (y (dst d) * dc d * ((dot (MU + MU)) (if p = da d i then (-1) ^ ↑i • ket (da d ∘ i.succAbove) else 0)) u)
  have := num_ket (MU + MU) (da d ∘ i.succAbove) (fun _ => da_lt F hd _) (fun _ => 1) u
  --> this : ∑ r ∈ range (MU + MU), 1 * ((dot (MU + MU)) ((ann r) (ket (da d ∘ i.succAbove)))) ((ann r) u) = (∑ i, 1) * ((dot (MU + MU)) (ket (da d ∘ i.succAbove))) u
  simp only [one_mul] at this
  --> this : ∑ x ∈ range (MU + MU), ((dot (MU + MU)) ((ann x) (ket (da d ∘ i.succAbove)))) ((ann x) u) = …
  split_ifs <;> simp [← mul_sum, this]; /-> h✝ : p = da d i  ⊢ y (dst d) * dc d * ((-1) ^ ↑i * (9 * ((dot (MU + MU)) (ket (da d ∘ i.succAbove))) u)) = 9 * (y (dst d) * dc d * ((-1) ^ ↑i * ((dot (MU + MU)) (ket (da d ∘ i.succAbove))) u)) -/ ring
lemma passI_eq (w y) : Q4 (MU + MU) (gI w) (vec y) = 2 * quad 4 (passI w) y :=
  pass_eq F (gI w) (by intros; simp only [gI, eq_comm, and_comm]) (tI w) (fun p r j => by
    --> ⊢ tI w p r j = (gI w p (sa j) r (sb j) + gI w r (sb j) p (sa j) - gI w p (sb j) r (sa j) - gI w r (sa j) p (sb j)) / 2 * sv j
    simp only [tI]; split_ifs with h; /-> h : p + r = sa j + sb j  ⊢ … = (gI w p (sa j) r (sb j) + gI w r (sb j) p (sa j) - gI w p (sb j) r (sa j) - gI w r (sa j) p (sb j)) / 2 * sv j -/ rfl
    --> h : ¬p + r = sa j + sb j
    --> ⊢ 0 = (gI w p (sa j) r (sb j) + gI w r (sb j) p (sa j) - gI w p (sb j) r (sa j) - gI w r (sa j) p (sb j)) / 2 * sv j
    have z (p q r s) (h : p + r ≠ q + s) : gI w p q r s = 0 := by unfold gI; /-> ⊢ (if w = 0 then if p = q ∧ r = s then 1 else 0 else if p = MU + s ∧ q = MU + r then 1 else 0) = 0 -/ split_ifs <;> first | rfl | omega
    simp (disch := omega) [z]) y
lemma dot_vec (y) : dot (MU + MU) (vec y) (vec y) = quad 4 SU y / 45 := by
  have := passI_eq F 0 y
  --> this : Q4 (MU + MU) (gI 0) (vec y) = 2 * quad 4 (passI 0) y
  simp +contextual only [Q4, gI, if_true, ite_and, ite_mul, one_mul, zero_mul, sum_ite_irrel, sum_const_zero, sum_ite_eq, num9 F, ← mul_sum, num10 F] at this
  --> this : 9 * (10 * ((dot (MU + MU)) (vec y)) (vec y)) = 2 * quad 4 (passI 0) y
  rw [show SU = passI 0 from rfl]; /-> ⊢ ((dot (MU + MU)) (vec y)) (vec y) = quad 4 (passI 0) y / 45 -/ linarith
omit F in
lemma quad_δ {a} (h : a < 4) (A) : quad 4 A (δ a) = A a a := by simp [quad, δ, h]
lemma Sp_vec {a} (h : a < 4) : Sp (vec (δ a)) = 0 := by
  have e := passI_eq F 1 (δ a); have n := dot_vec F (δ a); rw [quad_δ h] at e n
  --> e : Q4 (MU + MU) (gI 1) (vec (δ a)) = 2 * passI 1 a a
  --> n : ((dot (MU + MU)) (vec (δ a))) (vec (δ a)) = SU a a / 45
  have f := F.2.2.2.2.1.1 a h
  --> f : 18 * passI 1 a a = SU a a
  have b := num_vec F (fun p => spn p) 5 (fun d hd => by
    --> d : ℕ;  hd : d < nD  ⊢ ∑ i, ↑(spn (da d i)) = 5
    simp only [da, fun i : Fin 10 => ((F.1.2 d hd).2.1 i i.2).1]; norm_cast) (δ a) (vec (δ a))
  --> b : ∑ r ∈ range (MU + MU), ↑(spn r) * ((dot (MU + MU)) ((ann r) (vec (δ a)))) ((ann r) (vec (δ a))) = 5 * ((dot (MU + MU)) (vec (δ a))) (vec (δ a))
  have z : dot (MU + MU) (Sp (vec (δ a))) (Sp (vec (δ a))) = 0 := by
    generalize vec (δ a) = v at *
    --> v : Vec;  e : Q4 (MU + MU) (gI 1) v = 2 * passI 1 a a;  n : ((dot (MU + MU)) v) v = SU a a / 45
    --> b : ∑ r ∈ range (MU + MU), ↑(spn r) * ((dot (MU + MU)) ((ann r) v)) ((ann r) v) = 5 * ((dot (MU + MU)) v) v
    --> ⊢ ((dot (MU + MU)) (Sp v)) (Sp v) = 0
    rw [sum_range_add, sum_eq_zero fun p hp => by simp [spn, mem_range.1 hp]] at b; simp [spn] at b
    --> b : ∑ x ∈ range MU, ((dot (MU + MU)) ((ann (MU + x)) v)) ((ann (MU + x)) v) = 5 * ((dot (MU + MU)) v) v
    have q : Q4 (MU + MU) (gI 1) v = ∑ p ∈ range MU, ∑ q ∈ range MU, dot (MU + MU) (ann q (ann (MU + p) v)) (ann p (ann (MU + q) v)) := by
      have ne {p} (h : p ∈ range MU) (s) : p ≠ MU + s := by have := mem_range.1 h; /-> this : p < MU -/ omega
      rw [Q4, sum_range_add, sum_eq_zero fun p hp => by simp [gI, ne hp], zero_add]; refine sc fun p hp => ?_
      --> p : ℕ;  hp : p < MU
      --> ⊢ ∑ q ∈ range (MU + MU), ∑ r ∈ range (MU + MU), ∑ s ∈ range (MU + MU), gI 1 (MU + p) q r s * ((dot (MU + MU)) ((ann r) ((ann (MU + p)) v))) ((ann s) ((ann q) v)) = …
      rw [sum_range_add, sum_eq_zero fun p hp => by simp [gI, ne hp], zero_add]; refine sc fun q hq => ?_
      --> q : ℕ;  hq : q < MU
      --> ⊢ ∑ r ∈ range (MU + MU), ∑ s ∈ range (MU + MU), gI 1 (MU + p) (MU + q) r s * … ((ann s) ((ann (MU + q)) v)) = …
      simp [gI, ite_and, show p < MU + MU by omega, show q < MU + MU by omega]
    have : dot (MU + MU) (Sp v) (Sp v) = ∑ p ∈ range MU, dot (MU + MU) (ann (MU + p) v) (ann (MU + p) v) - Q4 (MU + MU) (gI 1) v := by
      rw [q, ← sum_sub_distrib]; nth_rw 1 [Sp]; simp only [LinearMap.sum_apply, map_sum, Module.End.mul_apply]; refine sc fun p hp => ?_
      --> p : ℕ;  hp : p < MU
      --> ⊢ ((dot (MU + MU)) ((cre p) ((ann (MU + p)) v))) (Sp v) = … - ∑ q ∈ range MU, ((dot (MU + MU)) ((ann q) ((ann (MU + p)) v))) ((ann p) ((ann (MU + q)) v))
      rw [dot_cre (by omega), show ann p (Sp v) = ann (MU + p) v - ∑ q ∈ range MU, cre q (ann p (ann (MU + q) v)) by simp [Sp, ann_cre, hp], map_sub, map_sum]
      --> ⊢ … - ∑ x ∈ range MU, ((dot (MU + MU)) ((ann (MU + p)) v)) ((cre x) ((ann p) ((ann (MU + x)) v))) = ((dot (MU + MU)) ((ann (MU + p)) v)) ((ann (MU + p)) v) - …
      exact congrArg _ (sc fun q hq => by rw [dot_comm, dot_cre (by omega), dot_comm])
    linarith
  ext A
  --> A : Finset ℕ  ⊢ Sp (vec (δ a)) A = 0 A
  by_cases s : A ⊆ range (MU + MU)
  --> s : A ⊆ range (MU + MU)
  · rw [dot_apply, sum_mul_self_eq_zero_iff] at z; /-> z : ∀ i ∈ (range (MU + MU)).powerset, Sp (vec (δ a)) i = 0 -/ exact z A (mem_powerset.2 s)
  --> s : ¬A ⊆ range (MU + MU)
  obtain ⟨x, x1, x2⟩ := not_subset.1 s
  --> x : ℕ;  x1 : x ∈ A;  x2 : x ∉ range (MU + MU)
  have k (B) (hB : x ∈ B) : vec (δ a) B = 0 := by
    rw [vec, Finset.sum_apply]; refine sum_eq_zero fun d hd => ?_
    --> d : ℕ;  hd : d ∈ range nD  ⊢ ((δ a (dst d) * dc d) • ket (da d)) B = 0
    have hd := mem_range.1 hd
    --> hd : d < nD
    obtain ⟨t, -, e⟩ := ket_eq (a := da d) (StrictMono.injective fun i j k => ((F.1.2 d hd).2.1 j j.2).2.2 i k)
    --> t : ℝ;  e : ket (da d) = t • basis (image (da d) univ)
    have : B ≠ univ.image (da d) := by rintro rfl; obtain ⟨i, -, rfl⟩ := mem_image.1 hB; /-> i : Fin 10;  x1 : da d i ∈ A;  x2 : da d i ∉ range (MU + MU);  hB : da d i ∈ image (da d) univ  ⊢ False -/ exact x2 (mem_range.2 (da_lt F hd i))
    simp [e, basis, this]
  simp only [Sp, LinearMap.sum_apply, Finset.sum_apply]; refine sum_eq_zero fun p hp => ?_
  --> p : ℕ;  hp : p ∈ range MU  ⊢ (cre p * ann (MU + p)) (vec (δ a)) A = 0
  simp [cre_apply, ann_apply, k (insert (MU + p) (A.erase p)) (by simp at hp x2; simp [x1]; /-> hp : p < MU;  x2 : MU + MU ≤ x  ⊢ x = MU + p ∨ ¬x = p -/ omega)]
variable (P : Prim.Facts) (O : OrbU.Facts)
omit F in
lemma sl_tr (d) : Trial (slater 5 fun i => so' (da d i)) := trial_slater fun _ => Orb.tr _
omit F in
lemma psi_tr (y) : Trial (psi y) := by have := sl_tr; unfold psi; /-> this : ∀ (d : ℕ), Trial (slater 5 fun i => so' (da d i))  ⊢ Trial fun x => ∑ d ∈ range nD, y (dst d) * dc d * slater 5 (fun i => so' (da d i)) x -/ fun_prop
include P O
lemma adm {a} (h : a < 4) : Admits states.Allowed (psi (δ a)) := by
  have r (y : Space) : !₂[y 0, y 2, y 1] = rot 3 y := by ext k; /-> k : Fin 3  ⊢ !₂[y.ofLp 0, y.ofLp 2, y.ofLp 1].ofLp k = (rot 3 y).ofLp k -/ fin_cases k <;> rfl
  refine Smoothable.admits ((smoothable_pauli 5).and ((smoothable_spin 5).and (smoothable_sign 1 fun p q => by simp [Fin.sum_univ_three]; ring))) (psi_tr _) ⟨?_, ?_, ?_⟩
  --> ⊢ (molecule 10 5 nuclei).Allowed (psi (δ a))
  · intro i j n s x; /-> i j : Fin 10;  n : i ≠ j;  s : ↑i < 5 ↔ ↑j < 5;  x : Fin 10 → Space  ⊢ psi (δ a) (x ∘ ⇑(Equiv.swap i j)) = -psi (δ a) x -/ simp only [psi, pauli_slater _ i j n s, mul_neg, sum_neg_distrib]
  --> ⊢ PureSpin 5 (psi (δ a))
  · intro j hj x
    --> j : Fin 10;  hj : 5 ≤ ↑j;  x : Fin 10 → Space
    --> ⊢ psi (δ a) x = ∑ i with ↑i < 5, psi (δ a) (x ∘ ⇑(Equiv.swap i j))
    let st (x : Config 10) (i : Fin 10) : ℕ × Space := (if i.val < 5 then 0 else 1, x i)
    have w (z : Fin 10 → _) : Wf z (vec (δ a)) = ∑ d ∈ range nD, δ a (dst d) * dc d * (Matrix.of fun i k => fe (z i) (da d k)).det := by
      rw [vec, map_sum]; /-> ⊢ ∑ x ∈ range nD, (Wf z) ((δ a (dst x) * dc x) • ket (da x)) = … -/ exact sc fun d hd => by rw [map_smul, Wf_ket _ _ (da_lt F hd), smul_eq_mul]
    have e (x) : psi (δ a) x = Wf (st x) (vec (δ a)) / √(Slater.count 10 5) := by
      rw [w, sum_div]; refine sc fun d hd => ?_; rw [slater, mul_div_assoc]; congr 4; ext i k
      --> d : ℕ;  hd : d < nD;  i k : Fin 10  ⊢ sameSpin 5 i k * so' (da d k) (x i) = fe (st x i) (da d k)
      simp only [fe, st, da, ((F.1.2 d hd).2.1 k k.2).1, sameSpin]; /-> ⊢ (if ↑i < 5 ↔ ↑k < 5 then 1 else 0) * so' (dd (↑k) d) (x i) = if (if ↑i < 5 then 0 else 1) = if ↑k < 5 then 0 else 1 then so' (dd (↑k) d) (x i) else 0 -/ by_cases a : i.val < 5 <;> by_cases b : k.val < 5 <;> simp only [a, b] <;> simp
    have sw (z : Fin 10 → _) {i} (h : i ≠ j) : Wf (z ∘ Equiv.swap i j) (vec (δ a)) = -Wf z (vec (δ a)) := by
      rw [w, w, ← sum_neg_distrib]; refine sc fun d _ => ?_; rw [← mul_neg]; congr 1
      --> d : ℕ;  x✝ : d < nD
      --> ⊢ (Matrix.of fun i_1 k => fe ((z ∘ ⇑(Equiv.swap i j)) i_1) (da d k)).det = -(Matrix.of fun i k => fe (z i) (da d k)).det
      refine (Matrix.det_permute (Equiv.swap i j) (Matrix.of fun i k => fe (z i) (da d k))).trans (by simp [h])
    let z := update (st x) j (0, x j)
    have k := Wf_Sp z (vec (δ a))
    --> k : (Wf z) (Sp (vec (δ a))) = ∑ i, if (z i).1 = 0 then (Wf (update z i (1, (z i).2))) (vec (δ a)) else 0
    rw [Sp_vec F h, map_zero, sum_congr rfl (g := fun i => (if i = j then Wf (st x) (vec (δ a)) else 0) - if i.val < 5 then Wf (st (x ∘ Equiv.swap i j)) (vec (δ a)) else 0)] at k
    --> k : 0 = ∑ i, ((if i = j then (Wf (st x)) (vec (δ a)) else 0) - if ↑i < 5 then (Wf (st (x ∘ ⇑(Equiv.swap i j)))) (vec (δ a)) else 0)
    · simp only [e, ← sum_div, sum_filter]; rw [sum_sub_distrib, sum_ite_eq', if_pos (mem_univ _)] at k
      --> k : 0 = (Wf (st x)) (vec (δ a)) - ∑ x_1, if ↑x_1 < 5 then (Wf (st (x ∘ ⇑(Equiv.swap x_1 j)))) (vec (δ a)) else 0
      --> ⊢ (Wf (st x)) (vec (δ a)) / √(Slater.count 10 5) = (∑ a_1, if ↑a_1 < 5 then (Wf (st (x ∘ ⇑(Equiv.swap a_1 j)))) (vec (δ a)) else 0) / √(Slater.count 10 5)
      rw [sub_eq_zero.1 k.symm]
    --> k : 0 = ∑ i, if (z i).1 = 0 then (Wf (update z i (1, (z i).2))) (vec (δ a)) else 0
    --> ⊢ ∀ x_1 ∈ univ, (if (z x_1).1 = 0 then (Wf (update z x_1 (1, (z x_1).2))) (vec (δ a)) else 0) = (if x_1 = j then (Wf (st x)) (vec (δ a)) else 0) - if ↑x_1 < 5 then (Wf (st (x ∘ ⇑(Equiv.swap x_1 j)))) (vec (δ a)) else 0
    intro i _
    --> i : Fin 10;  a✝ : i ∈ univ
    --> ⊢ (if (z i).1 = 0 then (Wf (update z i (1, (z i).2))) (vec (δ a)) else 0) = (if i = j then (Wf (st x)) (vec (δ a)) else 0) - if ↑i < 5 then (Wf (st (x ∘ ⇑(Equiv.swap i j)))) (vec (δ a)) else 0
    by_cases c : i = j
    --> c : i = j
    · subst c; simp only [z, update_self, if_true, not_lt.2 hj, if_false, sub_zero, update_idem]
      --> hj : 5 ≤ ↑i
      --> sw : ∀ (z : Fin 10 → ℕ × Space) {i_1 : Fin 10}, i_1 ≠ i → (Wf (z ∘ ⇑(Equiv.swap i_1 i))) (vec (δ a)) = -(Wf z) (vec (δ a))
      --> ⊢ (Wf (update (st x) i (1, x i))) (vec (δ a)) = (Wf (st x)) (vec (δ a))
      rw [update_eq_self_iff.2 (by simp [st, hj])]
    --> c : ¬i = j
    by_cases u : i.val < 5
    --> u : ↑i < 5
    · rw [if_pos (by simp [z, st, c, u]), if_neg c, if_pos u, zero_sub, ← sw _ c]; congr 2; funext k
      --> k : Fin 10  ⊢ update z i (1, (z i).2) k = (st (x ∘ ⇑(Equiv.swap i j)) ∘ ⇑(Equiv.swap i j)) k
      by_cases a : k = i; simp [a, z, st, c, not_lt.2 hj]
      --> h : a✝¹ < 4
      --> w : ∀ (z : Fin 10 → ℕ × Space), (Wf z) (vec (δ a✝¹)) = ∑ d ∈ range nD, δ a✝¹ (dst d) * dc d * …
      --> e : ∀ (x : Config 10), psi (δ a✝¹) x = (Wf (st x)) (vec (δ a✝¹)) / √(Slater.count 10 5)
      --> sw : ∀ (z : Fin 10 → ℕ × Space) {i : Fin 10}, i ≠ j → (Wf (z ∘ ⇑(Equiv.swap i j))) (vec (δ a✝¹)) = -(Wf z) (vec (δ a✝¹))
      --> k✝ : 0 = ∑ i, if (z i).1 = 0 then (Wf (update z i (1, (z i).2))) (vec (δ a✝¹)) else 0;  a : ¬k = i
      by_cases b : k = j; /-> b : k = j -/ simp [b, z, st, Ne.symm c, u]
      --> b : ¬k = j
      simp [z, st, a, b, Equiv.swap_apply_of_ne_of_ne a b]
    --> u : ¬↑i < 5
    · simp [z, st, c, u]
  --> ⊢ HasSign (fun r => !₂[r.ofLp 0, r.ofLp 2, r.ofLp 1]) 1 (psi (δ a))
  · intro x; rw [one_mul]; refine sc fun d hd => ?_
    --> x : Fin 10 → Space;  d : ℕ;  hd : d < nD
    --> ⊢ δ a (dst d) * dc d * slater 5 (fun i => so' (da d i)) (… ∘ x) = δ a (dst d) * dc d * slater 5 (fun i => so' (da d i)) x
    simp only [r]; rw [slater_comp (g := fun r => rot 3 r) (φ := fun i => so' (da d i)) (t := fun i => par (oclU (orb (da d i)))) fun i y => φ_par P O _ y]
    --> ⊢ δ a (dst d) * dc d * ((∏ i, par (oclU (orb (da d i)))) * slater 5 (fun i => so' (da d i)) x) = …
    have := (F.1.2 d hd).2.2; rw [prod_range] at this; /-> this : ∏ i, par (oclU (orb (dd (↑i) d))) = 1 -/ simp only [da, this, one_mul]
lemma elem {B c h g} (E : Elements B c h g) (bi : ∀ (c : ℕ → ℝ) (u : ℕ → Config 10 → ℝ), (∀ d, Trial (u d)) →
    B (fun x => ∑ d ∈ range nD, c d * u d x) (fun x => ∑ d ∈ range nD, c d * u d x) = ∑ i ∈ range nD, ∑ j ∈ range nD, c i * B (u i) (u j) * c j) (y) :
    B (psi y) (psi y) = element (MU + MU) spn c (fun p q => h (so' p) (so' q)) (fun p q r s => g (so' p * so' q) (so' r * so' s)) (vec y) (vec y) := by
  have hb : CI.SpinOrbitals (MU + MU) spn so' := ⟨fun _ _ => Orb.tr _, fun p hp q hq e =>
    (orth P O (orb p) (by unfold orb; grind) (orb q) (by unfold orb; grind)).trans (if_congr (by unfold spn at e; unfold orb; grind) rfl rfl)⟩
  have l {d} (hd : d < nD) : Lists (MU + MU) 5 spn (da d) := ⟨da_lt F hd, fun i => ((F.1.2 d hd).2.1 i i.2).1⟩
  unfold psi; rw [bi _ _ sl_tr, vec, element_sum]; /-> ⊢ ∑ i ∈ range nD, ∑ j ∈ range nD, y (dst i) * dc i * B (slater 5 fun i_1 => so' (da i i_1)) (slater 5 fun i => so' (da j i)) * (y (dst j) * dc j) = ∑ i ∈ range nD, ∑ j ∈ range nD, y (dst i) * dc i * element (MU + MU) spn c (fun p q => h (so' p) (so' q)) … (ket (da i)) (ket (da j)) * (y (dst j) * dc j) -/ exact sc fun i hi => sc fun j hj => by rw [element_ket E hb (l hi) (l hj)]
lemma psi_sq (y) : ∫ x, psi y x * psi y x = quad 4 SU y / 45 := by
  rw [← dot_vec F]
  --> ⊢ ∫ (x : Config 10), psi y x * psi y x = ((dot (MU + MU)) (vec y)) (vec y)
  simpa [element] using elem F P O elements_overlap (fun c u h => integral_sum_mul_sum _ _ c c fun _ _ _ _ => by fun_prop) y
lemma psi_form (y) : form states (psi y) (psi y) = enuc * (quad 4 SU y / 45) + quad 4 passH y := by
  have o {p} (h : p < MU + MU) : orb p < MU := by unfold orb; /-> ⊢ (if p < MU then p else p - MU) < MU -/ grind
  have h1 {p q} (hp : p < MU) (hq : q < MU) : hU p q = HV Vn Vn_w (φ p) (φ q) := by
    rw [φ_eq O hp, φ_eq O hq, lc_l]; refine sc fun i hi => congrArg _ ?_; rw [lc_f]; refine sc fun j hj => congrArg _ ?_
    --> i : ℕ;  hi : i < npU;  j : ℕ;  hj : j < npU  ⊢ hpr i j = ((HV Vn Vn_w) (b i)) (b j)
    simp only [HV_eq, b, TT_gb (pos O hi) (pos O hj), PV_eq, Vn, sum_mul, hpr]
    --> ⊢ kin (ofU + i) (ofU + j) + ∑ a ∈ range 5, -nZ a * (ov (ofU + i) (ofU + j) * cf (iv (ofU + i) (ofU + j)) ((pc (ofU + i) (ofU + j) 0 - nX a 0) ^ 2 + (pc (ofU + i) (ofU + j) 1 - nX a 1) ^ 2 + (pc (ofU + i) (ofU + j) 2 - nX a 2) ^ 2)) = kin (ofU + i) (ofU + j) + ∫ (x : Space), ∑ i_1 ∈ range 5, -nZ i_1 * (1 / ‖x - nuc i_1‖) * ((gb (ofU + i)).f x * (gb (ofU + j)).f x)
    rw [integral_finsetSum _ fun _ _ => by fun_prop]; refine congrArg _ (sc fun a _ => ?_)
    --> a : ℕ;  x✝ : a < 5
    --> ⊢ … = ∫ (a_1 : Space), -nZ a * (1 / ‖a_1 - nuc a‖) * ((gb (ofU + i)).f a_1 * (gb (ofU + j)).f a_1)
    simp only [mul_assoc (-nZ a), integral_const_mul, avg_coul.pot (pos O hi) (pos O hj)]; /-> ⊢ … = -nZ a * (ov (ofU + i) (ofU + j) * cf (iv (ofU + i) (ofU + j)) ((pc (ofU + i) (ofU + j) 0 - (nuc a).ofLp 0) ^ 2 + (pc (ofU + i) (ofU + j) 1 - (nuc a).ofLp 1) ^ 2 + (pc (ofU + i) (ofU + j) 2 - (nuc a).ofLp 2) ^ 2)) -/ rfl
  let g (p q r s) := if spn p = spn q ∧ spn r = spn s then g0U (orb p) (orb q) (orb r) (orb s) else 0
  have e : Q4 (MU + MU) g (vec y) = 2 * quad 4 passH y := pass_eq F g (fun p hp q hq r hr s hs => by
    --> p : ℕ;  hp : p < MU + MU;  q : ℕ;  hq : q < MU + MU;  r : ℕ;  hr : r < MU + MU;  s : ℕ
    --> hs : s < MU + MU  ⊢ g p q r s = g q p s r
    simp only [g, g0U, pk, max_comm, min_comm, eq_comm, h1 (o hp) (o hq), h1 (o hq) (o hp), HV_eq, TT_comm (φ (orb q)), PV_comm _ _ (φ (orb q))]) tH (fun p r j => by
    --> p r j : ℕ
    --> ⊢ tH p r j = (g p (sa j) r (sb j) + g r (sb j) p (sa j) - g p (sb j) r (sa j) - g r (sa j) p (sb j)) / 2 * sv j
    simp only [g, tH, g1U, gsU, and_comm (a := spn r = _)]; split_ifs <;> ring) y
  refine (elem F P O (elements_molecule 10 5 nuclei) (fun c u h => form_sum_sum (regular_molecule ..).weight _ _ c c (fun _ _ => h _) fun _ _ => h _) y).trans ?_
  --> ⊢ element (MU + MU) spn (nuclearRepulsion nuclei) (fun p q => form₁ (fun y => -(List.map (fun n => n.1 / ‖y - n.2‖) nuclei).sum) (so' p) (so' q)) (fun p q r s => ∫ (y : Space) (z : Space), (so' p * so' q) y * (so' r * so' s) z / ‖y - z‖) (vec y) (vec y) = …
  rw [element, dot_vec F, enuc_eq, add_assoc]; refine congrArg _ (mul_left_cancel₀ (two_ne_zero (α := ℝ)) ?_)
  --> ⊢ 2 * (∑ p ∈ range (MU + MU), ∑ q ∈ range (MU + MU), (if spn p = spn q then … else 0) * ((dot (MU + MU)) ((ann p) (vec y))) ((ann q) (vec y)) + (∑ p ∈ range (MU + MU), ∑ q ∈ range (MU + MU), ∑ r ∈ range (MU + MU), ∑ s ∈ range (MU + MU), (if spn p = spn q ∧ spn r = spn s then … else 0) * ((dot (MU + MU)) ((ann r) ((ann p) (vec y)))) ((ann s) ((ann q) (vec y)))) / 2) = 2 * quad 4 passH y
  rw [← e, mul_add, mul_div_cancel₀ _ two_ne_zero]; simp only [mul_sum, ← sum_add_distrib, Vn_eq]
  refine sc fun p hp => sc fun q hq => ?_
  --> p : ℕ;  hp : p < MU + MU;  q : ℕ;  hq : q < MU + MU
  --> ⊢ 2 * ((if spn p = spn q then form₁ (fun y => Vn y) (so' p) (so' q) else 0) * …) + … = ∑ r ∈ range (MU + MU), ∑ s ∈ range (MU + MU), g p q r s * ((dot (MU + MU)) ((ann r) ((ann p) (vec y)))) ((ann s) ((ann q) (vec y)))
  have k (c : ℝ) : 2 * (c * dot (MU + MU) (ann p (vec y)) (ann q (vec y))) = ∑ r ∈ range (MU + MU), ∑ s ∈ range (MU + MU),
      δ r s * (2 / 9 * c * dot (MU + MU) (ann r (ann p (vec y))) (ann s (ann q (vec y)))) := by
    rw [sc fun r hr => sum_δ hr _, ← mul_sum, num9 F]; /-> ⊢ … = 2 / 9 * c * (9 * ((dot (MU + MU)) ((ann p) (vec y))) ((ann q) (vec y))) -/ ring
  simp only [k, ← sum_add_distrib]; refine sc fun r hr => sc fun s hs => ?_
  --> r : ℕ;  hr : r < MU + MU;  s : ℕ;  hs : s < MU + MU
  --> ⊢ δ r s * ((2 / 9 * if spn p = spn q then … else 0) * …) + (if spn p = spn q ∧ spn r = spn s then ∫ (y : Space) (z : Space), (so' p * so' q) y * (so' r * so' s) z / ‖y - z‖ else 0) * … = g p q r s * ((dot (MU + MU)) ((ann r) ((ann p) (vec y)))) ((ann s) ((ann q) (vec y)))
  have d : δ r s = if spn r = spn s ∧ orb r = orb s then 1 else 0 := if_congr (by unfold spn orb; grind) rfl rfl
  simp only [g, g0U, ints P O (o hp) (o hq) (o hr) (o hs), h1 (o hp) (o hq), CC_eq, mu_f, so', Pi.mul_apply, d, show ∀ u v, HV Vn Vn_w u v = form₁ Vn u.f v.f from fun _ _ => rfl, ite_and]
  split_ifs <;> ring
lemma regular : Regular states := by
  refine (regular_molecule 10 5 nuclei).restrict (adm F P O (a := 0) (by omega)) ?_ fun t f g _ _ a b => ⟨fun j hj x => ?_, fun x => ?_⟩
  --> ⊢ 0 < ∫ (x : Config 10), psi (δ 0) x ^ 2
  · simp only [sq, psi_sq F P O, quad_δ (a := 0) (by omega)]; /-> ⊢ 0 < SU 0 0 / 45 -/ linarith [F.2.2.2.2.1.2]
  --> t : ℝ;  f g : Config 10 → ℝ;  x✝¹ : Test f;  x✝ : Test g
  --> a : PureSpin 5 f ∧ HasSign (fun r => !₂[r.ofLp 0, r.ofLp 2, r.ofLp 1]) 1 f
  --> b : PureSpin 5 g ∧ HasSign (fun r => !₂[r.ofLp 0, r.ofLp 2, r.ofLp 1]) 1 g;  j : Fin 10;  hj : 5 ≤ ↑j
  --> x : Fin 10 → Space
  --> ⊢ (fun x => t * f x + g x) x = ∑ i with ↑i < 5, (fun x => t * f x + g x) (x ∘ ⇑(Equiv.swap i j))
  · simp only [sum_add_distrib, ← mul_sum, ← a.1 j hj, ← b.1 j hj]
  --> t : ℝ;  f g : Config 10 → ℝ;  x✝¹ : Test f;  x✝ : Test g
  --> a : PureSpin 5 f ∧ HasSign (fun r => !₂[r.ofLp 0, r.ofLp 2, r.ofLp 1]) 1 f
  --> b : PureSpin 5 g ∧ HasSign (fun r => !₂[r.ofLp 0, r.ofLp 2, r.ofLp 1]) 1 g;  x : Fin 10 → Space
  --> ⊢ (fun x => t * f x + g x) ((fun r => !₂[r.ofLp 0, r.ofLp 2, r.ofLp 1]) ∘ x) = 1 * (fun x => t * f x + g x) x
  · simp only [a.2 x, b.2 x, one_mul]
omit F P O in
lemma upErrs_eq : upErrs 0 = upErr 0 := by
  run_tac do
    let g ← Lean.Elab.Tactic.getMainGoal
    g.assign (← Lean.Meta.mkEqRefl (← g.getType).appArg!)
lemma level_lt {k} (hk : k < 4) : states.level k < Eu k := by
  have R := regular F P O
  --> R : Regular states
  refine (R.level_lt (u := fun a => psi (δ a)) (fun i hi => adm F P O (by omega)) one_pos fun x => ?_).1
  --> x : ℕ → ℝ
  let y (a) := if a < k + 1 then x a else 0
  have e (z) : ∑ a ∈ range (k + 1), x a * psi (δ a) z = psi y z := by
    simp only [psi, mul_sum]; rw [sum_comm]; refine sc fun d _ => ?_
    --> d : ℕ;  x✝ : d < nD
    --> ⊢ ∑ x_1 ∈ range (k + 1), x x_1 * (δ x_1 (dst d) * dc d * slater 5 (fun i => so' (da d i)) z) = y (dst d) * dc d * slater 5 (fun i => so' (da d i)) z
    simp only [δ, y, ite_mul, mul_ite, zero_mul, mul_zero, sum_ite_eq', mem_range, one_mul, mul_assoc]
  have q (A) : quad 4 A y = quad (k + 1) A x := by simp only [y]; clear e y; /-> ⊢ (quad 4 A fun a => if a < k + 1 then x a else 0) = quad (k + 1) A x -/ interval_cases k <;> simp [quad, sum_range_succ]
  have a := integral_sum_mul_sum (μ := volume) (u := fun a => psi (δ a)) (w := fun a => psi (δ a)) (range (k + 1)) (range (k + 1)) x x fun _ _ _ _ => by have := psi_tr; /-> x✝² : x✝³ ∈ range (k + 1);  x✝ : x✝¹ ∈ range (k + 1);  this : ∀ (y : ℕ → ℝ), Trial (psi y)  ⊢ Integrable (fun x => psi (δ x✝³) x * psi (δ x✝¹) x) volume -/ fun_prop
  --> a : ∫ (x_1 : Config 10), (∑ i ∈ range (k + 1), x i * psi (δ i) x_1) * ∑ j ∈ range (k + 1), x j * psi (δ j) x_1 = ∑ i ∈ range (k + 1), ∑ j ∈ range (k + 1), (x i * ∫ (x : Config 10), psi (δ i) x * psi (δ j) x) * x j
  have b := form_sum_sum (u := fun a => psi (δ a)) (w := fun a => psi (δ a)) R.weight (range (k + 1)) (range (k + 1)) x x (fun _ _ => psi_tr _) fun _ _ => psi_tr _
  --> b : (form states (fun x_1 => ∑ i ∈ range (k + 1), x i * psi (δ i) x_1) fun x_1 => ∑ j ∈ range (k + 1), x j * psi (δ j) x_1) = ∑ i ∈ range (k + 1), ∑ j ∈ range (k + 1), x i * form states (psi (δ i)) (psi (δ j)) * x j
  simp only [e, psi_sq F P O, psi_form F P O, q] at a b
  --> a : quad (k + 1) SU x / 45 = …;  b : enuc * (quad (k + 1) SU x / 45) + quad (k + 1) passH x = …
  have er := F.2.2.2.1; rw [upErrs_eq] at er
  --> er : upErr 0 ≤ Eu 4
  have d : quad 4 passH y - quad 4 Hd y ≤ Eu 4 * ∑ i ∈ range (k + 1), x i ^ 2 := by
    have s (a) : |y a| ^ 2 ≤ ∑ i ∈ range (k + 1), x i ^ 2 := by
      simp only [y, sq_abs]; split_ifs with h
      --> h : a < k + 1  ⊢ x a ^ 2 ≤ ∑ i ∈ range (k + 1), x i ^ 2
      · exact single_le_sum (fun i _ => sq_nonneg (x i)) (mem_range.2 h)
      --> h : ¬a < k + 1  ⊢ 0 ^ 2 ≤ ∑ i ∈ range (k + 1), x i ^ 2
      · rw [zero_pow two_ne_zero]; /-> ⊢ 0 ≤ ∑ i ∈ range (k + 1), x i ^ 2 -/ positivity
    refine le_trans ?_ (mul_le_mul_of_nonneg_right er (by positivity))
    --> ⊢ quad 4 passH y - quad 4 Hd y ≤ upErr 0 * ∑ i ∈ range (k + 1), x i ^ 2
    rw [← quad_sub, upErr]; simp only [sum_mul]; refine sle fun a _ => sle fun b _ => (le_abs_self _).trans ?_
    --> a : ℕ;  x✝¹ : a < 4;  b : ℕ;  x✝ : b < 4
    --> ⊢ |y a * (fun i j => passH i j - Hd i j) a b * y b| ≤ |passH a b - Hd a b| * ∑ i ∈ range (k + 1), x i ^ 2
    rw [abs_mul, abs_mul, mul_comm |y a|, mul_assoc]
    --> ⊢ |(fun i j => passH i j - Hd i j) a b| * (|y a| * |y b|) ≤ |passH a b - Hd a b| * ∑ i ∈ range (k + 1), x i ^ 2
    exact mul_le_mul_of_nonneg_left (by nlinarith [s a, s b, sq_nonneg (|y a| - |y b|)]) (abs_nonneg _)
  have p : 0 ≤ quad (k + 1) _ x := F.2.2.2.2.2.1 k hk x
  --> p : 0 ≤ quad (k + 1) (fun a b => (Eu k - enuc) / 45 * SU a b - Hd a b - if a = b then Eu 4 + 1 else 0) x
  change 0 ≤ quad (k + 1) _ x
  --> ⊢ 0 ≤ quad (k + 1) … x
  rw [quad_sub, quad_sub, quad_mul, quad_diagonal, ← mul_sum] at p ⊢
  --> p : 0 ≤ (Eu k - enuc) / 45 * quad (k + 1) SU x - quad (k + 1) Hd x - (Eu 4 + 1) * ∑ i ∈ range (k + 1), x i ^ 2
  --> ⊢ 0 ≤ Eu k * quad (k + 1) (fun i j => …) x - quad (k + 1) (fun i j => form states (psi (δ i)) (psi (δ j))) x - 1 * ∑ i ∈ range (k + 1), x i ^ 2
  rw [q, q] at d; rw [quad, quad, ← a, ← b]; /-> d : quad (k + 1) passH x - quad (k + 1) Hd x ≤ Eu 4 * ∑ i ∈ range (k + 1), x i ^ 2  ⊢ 0 ≤ Eu k * (quad (k + 1) SU x / 45) - (enuc * (quad (k + 1) SU x / 45) + quad (k + 1) passH x) - 1 * ∑ i ∈ range (k + 1), x i ^ 2 -/ linarith
end W.U
end
end

-- Module Car
section
noncomputable section
namespace QM
open Finset
open Numerics (psd)

def Car.δ (p q : ℕ) : ℝ := if p = q then 1 else 0

structure Car where
  Ψ : Fock
  (a c : ℕ → Module.End ℝ Fock)
  normal : inner ℝ Ψ Ψ = 1
  adjoint p u w : inner ℝ (c p u) w = inner ℝ u (a p w)
  aa p q u : a p (a q u) = -a q (a p u)
  cc p q u : c p (c q u) = -c q (c p u)
  ac p q u : a p (c q u) = Car.δ p q • u - c q (a p u)

-- Left out here: 15 repetitive declarations (γ, Γ, δ_comm, …, T2).
end QM
namespace W
open Finset QM QM.FockSpace Function

abbrev LX := Label × Space
def lb (s : ℕ) : Label := ⟨s, 0⟩
@[simp] lemma lb_inj {s t} : lb s = lb t ↔ s = t := by simp [lb]
section
variable {n : ℕ} (s t : ℕ)
def Uj (j : Fin n) (u : (Fin n → LX) → ℝ) (z : Fin n → LX) : ℝ :=
  if (z j).1 = lb s then u (update z j (lb t, (z j).2)) else 0
def Nr (u : (Fin n → LX) → ℝ) (z : Fin n → LX) : ℝ := ∑ j, Uj s t j u z
lemma Uj_tame (j : Fin n) {u} (h : Tame u) : Tame (Uj s t j u) := by
  have m : MeasurePreserving (Equiv.swap (lb s) (lb t)) := ⟨.of_discrete, Measure.ext_of_singleton fun l => by
    --> l : Label  ⊢ (Measure.map (⇑(Equiv.swap (lb s) (lb t))) volume) {l} = volume {l}
    rw [Measure.map_apply .of_discrete .of_discrete, ← Equiv.image_symm_eq_preimage, Set.image_singleton, volume_label, volume_label]⟩
  have p := volume_preserving_pi (α' := fun _ : Fin n => LX) (β' := fun _ => LX)
    (f := fun i => if i = j then Prod.map (Equiv.swap (lb s) (lb t)) id else id) fun i => by
      --> i : Fin n
      --> ⊢ MeasurePreserving (if i = j then Prod.map (⇑(Equiv.swap (lb s) (lb t))) id else id) volume volume
      split_ifs; /-> h✝ : i = j  ⊢ MeasurePreserving (Prod.map (⇑(Equiv.swap (lb s) (lb t))) id) volume volume -/ exacts [m.prod (.id _), .id _]
  --> p : MeasurePreserving (fun a i => (if i = j then Prod.map (⇑(Equiv.swap (lb s) (lb t))) id else id) (a i)) volume volume
  have b : FockSpace.Bounded fun l : Label => if l = lb s then (1 : ℝ) else 0 := ⟨.of_discrete, 1, fun l => by split_ifs <;> simp⟩
  convert (b.comp (e := fun z : Fin n → LX => (z j).1) (by fun_prop)).mul_tame (h.comp p) using 2 with z
  --> z : Fin n → LX
  --> ⊢ Uj s t j u z = (if (z j).1 = lb s then 1 else 0) * u fun i => (if i = j then Prod.map (⇑(Equiv.swap (lb s) (lb t))) id else id) (z i)
  unfold Uj; split_ifs with e
  --> e : (z j).1 = lb s  ⊢ u (update z j (lb t, (z j).2)) = 1 * …
  · rw [one_mul]; congr 1; funext i; /-> i : Fin n  ⊢ update z j (lb t, (z j).2) i = (if i = j then Prod.map (⇑(Equiv.swap (lb s) (lb t))) id else id) (z i) -/ by_cases k : i = j <;> simp [k, Prod.map, e]
  --> e : ¬(z j).1 = lb s
  --> ⊢ 0 = 0 * u fun i => (if i = j then Prod.map (⇑(Equiv.swap (lb s) (lb t))) id else id) (z i)
  · simp
lemma Uj_perm (j : Fin n) (u : (Fin n → LX) → ℝ) (σ : Equiv.Perm (Fin n)) (z : Fin n → LX) :
    Uj s t j u (z ∘ σ) = Uj s t (σ j) (fun z => u (z ∘ σ)) z := by
  simp only [Uj, update_comp_equiv, Equiv.symm_apply_apply, comp_apply]
lemma Uj_anti (j : Fin n) {u : (Fin n → LX) → ℝ} (h : Anti u) (σ : Equiv.Perm (Fin n)) (z : Fin n → LX) :
    Uj s t j u (z ∘ σ) = parity σ * Uj s t (σ j) u z := by rw [Uj_perm]; /-> ⊢ Uj s t (σ j) (fun z => u (z ∘ ⇑σ)) z = parity σ * Uj s t (σ j) u z -/ simp [Uj, h σ]
def NN : Module.End ℝ Fock where
  toFun Φ := .mk (fun n => Nr s t (Φ.part n)) (fun n => ⟨Tame.sum fun j _ => Uj_tame s t j (Φ.tame n), fun σ z => by
    --> ⊢ Nr s t (Vec.part Φ n) (z ∘ ⇑σ) = parity σ * Nr s t (Vec.part Φ n) z
    simp only [Nr, Uj_anti s t _ (Φ.anti n), ← mul_sum, Equiv.sum_comp σ fun j => Uj s t j (Φ.part n) z]⟩)
    (Φ.finite.imp fun m h n hn => by ext; /-> x✝ : Fin n → LX  ⊢ Nr s t (Vec.part Φ n) x✝ = 0 x✝ -/ simp [h n hn, Nr, Uj])
  map_add' Φ Ψ := by ext; /-> z✝ : Fin n✝ → Label × Space  ⊢ (Vec.mk (fun n => Nr s t (Vec.part (Φ + Ψ) n)) ⋯ ⋯).part n✝ z✝ = Vec.part (Vec.mk (fun n => Nr s t (Vec.part Φ n)) ⋯ ⋯ + Vec.mk (fun n => Nr s t (Vec.part Ψ n)) ⋯ ⋯) n✝ z✝ -/ simp [Nr, Uj, ← sum_add_distrib, ite_add_ite]
  map_smul' c Φ := by ext; /-> z✝ : Fin n✝ → Label × Space  ⊢ (Vec.mk (fun n => Nr s t (Vec.part (c • Φ) n)) ⋯ ⋯).part n✝ z✝ = Vec.part ((RingHom.id ℝ) c • Vec.mk (fun n => Nr s t (Vec.part Φ n)) ⋯ ⋯) n✝ z✝ -/ simp [Nr, Uj, mul_sum]
lemma NN_part (Φ : Fock) : (NN s t Φ).part n = Nr s t (Φ.part n) := rfl
lemma Uj_cons (u : (Fin (n + 1) → LX) → ℝ) (y z) :
    Uj s t 0 u (Fin.cons y z) = if y.1 = lb s then u (Fin.cons (lb t, y.2) z) else 0 := by simp [Uj]
lemma Nr_cons (u : (Fin (n + 1) → LX) → ℝ) (y z) : Nr s t u (Fin.cons y z) =
    (if y.1 = lb s then u (Fin.cons (lb t, y.2) z) else 0) + Nr s t (fun z => u (Fin.cons y z)) z := by
  simp [Nr, Uj, Fin.sum_univ_succ]
lemma d_part (f : Orb) (Φ : Fock) : (Fock.destroy s f.f Φ).part n =
    fun z => ∫ y, f.f y * Φ.part (n + 1) (Fin.cons (lb s, y) z) := by
  ext z; rw [Fock.destroy, part_remove _ (tame_orbital _ f.ra), lower, integral_tag (volume_label _)]; /-> z : Fin n → Label × Space  ⊢ ∫ (y : Space), f.f y * Vec.part Φ (n + 1) (Fin.cons ({ spin := s, copy := 0 }, y) z) = … -/ rfl
lemma d_NN (r) (f : Orb) (Φ : Fock) :
    Fock.destroy r f.f (NN s t Φ) = δ r s • Fock.destroy t f.f Φ + NN s t (Fock.destroy r f.f Φ) := by
  ext n z
  --> n : ℕ;  z : Fin n → Label × Space
  --> ⊢ Vec.part ((Fock.destroy r f.f) ((NN s t) Φ)) n z = Vec.part (δ r s • (Fock.destroy t f.f) Φ + (NN s t) ((Fock.destroy r f.f) Φ)) n z
  have i (l : Label) (z : Fin n → LX) (p : Prop) [Decidable p] : Integrable fun y => f.f y * if p then Φ.part (n + 1) (Fin.cons (l, y) z) else 0 := by
    split_ifs
    --> h✝ : p  ⊢ Integrable (fun y => f.f y * Vec.part Φ (n + 1) (Fin.cons (l, y) z)) volume
    · exact ((tame f.ra).mul (((Φ.tame _).slice z).comp (e := fun y : Space => (l, y)) (by fun_prop))).2
    --> h✝ : ¬p  ⊢ Integrable (fun y => f.f y * 0) volume
    · simp
  simp only [part_add, part_smul, d_part, NN_part, Nr_cons]
  --> ⊢ ∫ (y : Space), f.f y * ((if lb r = lb s then Vec.part Φ (n + 1) (Fin.cons (lb t, y) z) else 0) + Nr s t (fun z => Vec.part Φ (n + 1) (Fin.cons (lb r, y) z)) z) = (δ r s * ∫ (y : Space), f.f y * Vec.part Φ (n + 1) (Fin.cons (lb t, y) z)) + Nr s t (fun z => ∫ (y : Space), f.f y * Vec.part Φ (n + 1) (Fin.cons (lb r, y) z)) z
  simp only [Nr, Uj, mul_add, mul_sum]
  --> ⊢ (∫ (y : Space), (f.f y * if lb r = lb s then … else 0) + ∑ i, f.f y * if (z i).1 = lb s then Vec.part Φ (n + 1) (Fin.cons (lb r, y) (update z i (lb t, (z i).2))) else 0) = … + ∑ j, if (z j).1 = lb s then ∫ (y : Space), f.f y * Vec.part Φ (n + 1) (Fin.cons (lb r, y) (update z j (lb t, (z j).2))) else 0
  rw [integral_add (i _ _ _) (integrable_finsetSum _ fun j _ => i _ _ _), integral_finsetSum _ fun j _ => i _ _ _]
  --> ⊢ ((∫ (a : Space), f.f a * if lb r = lb s then Vec.part Φ (n + 1) (Fin.cons (lb t, a) z) else 0) + ∑ i, ∫ (a : Space), f.f a * if (z i).1 = lb s then Vec.part Φ (n + 1) (Fin.cons (lb r, a) (update z i (lb t, (z i).2))) else 0) = …
  congr 1
  --> ⊢ (∫ (a : Space), f.f a * if lb r = lb s then Vec.part Φ (n + 1) (Fin.cons (lb t, a) z) else 0) = δ r s * ∫ (y : Space), f.f y * Vec.part Φ (n + 1) (Fin.cons (lb t, y) z)
  · by_cases h : r = s <;> simp [δ, h]
  --> ⊢ (∑ i, ∫ (a : Space), f.f a * if (z i).1 = lb s then Vec.part Φ (n + 1) (Fin.cons (lb r, a) (update z i (lb t, (z i).2))) else 0) = ∑ j, if (z j).1 = lb s then ∫ (y : Space), f.f y * Vec.part Φ (n + 1) (Fin.cons (lb r, y) (update z j (lb t, (z j).2))) else 0
  · exact sum_congr rfl fun j _ => by split_ifs <;> simp
def sli (n : ℕ) (Φ Ψ : Fock) : ℝ :=
  ∫ z, ∫ y, Φ.part (n + 1) (Fin.cons (lb s, y) z) * Ψ.part (n + 1) (Fin.cons (lb t, y) z)
lemma int_lb (F : LX → ℝ) : (∫ p : LX, if p.1 = lb s then F p else 0) = ∫ y, F (lb s, y) := by
  simpa [tag] using integral_tag (volume_label (lb s)) (fun _ : Space => 1) F
lemma NN_sum (Φ Ψ : Fock) : HasSum (fun n => sli s t n Φ Ψ / n.factorial) (inner ℝ Φ (NN s t Ψ)) := by
  have := (hasSum_nat_add_iff' 1).2 (summable_pairing Φ (NN s t Ψ)).hasSum
  --> this : HasSum (fun n => pairing Φ ((NN s t) Ψ) (n + 1)) (∑' (b : ℕ), pairing Φ ((NN s t) Ψ) b - ∑ i ∈ range 1, pairing Φ ((NN s t) Ψ) i)
  have z : pairing Φ (NN s t Ψ) 0 = 0 := by simp [pairing, NN_part, Nr]
  rw [sum_range_one, z, sub_zero, ← inner_eq] at this
  --> this : HasSum (fun n => pairing Φ ((NN s t) Ψ) (n + 1)) (inner ℝ Φ ((NN s t) Ψ))
  refine this.congr_fun fun n => ?_
  --> n : ℕ  ⊢ sli s t n Φ Ψ / ↑n.factorial = pairing Φ ((NN s t) Ψ) (n + 1)
  have T := Uj_tame s t 0 (Ψ.tame (n + 1))
  --> T : Tame (Uj s t 0 (Vec.part Ψ (n + 1)))
  have a := integral_signed_sum (fun p : Fin (n + 1) => Equiv.swap 0 p) T (Φ.tame _) (Φ.anti _)
  --> a : ∫ (z : Fin (n + 1) → LX), (∑ i, parity (Equiv.swap 0 i) * Uj s t 0 (Vec.part Ψ (n + 1)) (z ∘ ⇑(Equiv.swap 0 i))) * Vec.part Φ (n + 1) z = ↑(Fintype.card (Fin (n + 1))) * ∫ (z : Fin (n + 1) → LX), Uj s t 0 (Vec.part Ψ (n + 1)) z * Vec.part Φ (n + 1) z
  simp only [Uj_anti s t _ (Ψ.anti _), ← mul_assoc, parity_sq, one_mul, Equiv.swap_apply_left] at a
  --> a : ∫ (z : Fin (n + 1) → LX), (∑ x, Uj s t x (Vec.part Ψ (n + 1)) z) * Vec.part Φ (n + 1) z = …
  rw [integral_cons (T.mul (Φ.tame _).1)] at a
  --> a : … = ↑(Fintype.card (Fin (n + 1))) * ∫ (z : Fin n → LX) (y : LX), Uj s t 0 (Vec.part Ψ (n + 1)) (Fin.cons y z) * Vec.part Φ (n + 1) (Fin.cons y z)
  simp only [Uj_cons, ite_mul, zero_mul, int_lb] at a
  --> a : … = ↑(Fintype.card (Fin (n + 1))) * ∫ (z : Fin n → LX) (y : Space), Vec.part Ψ (n + 1) (Fin.cons (lb t, y) z) * Vec.part Φ (n + 1) (Fin.cons (lb s, y) z)
  simp only [pairing, sli, NN_part, Nr, mul_comm (Φ.part _ _), a, Fintype.card_fin, Nat.factorial_succ]
  --> ⊢ (∫ (z : Fin n → Label × Space) (y : Space), Vec.part Ψ (n + 1) (Fin.cons (lb t, y) z) * Vec.part Φ (n + 1) (Fin.cons (lb s, y) z)) / ↑n.factorial = (↑(n + 1) * ∫ (z : Fin n → LX) (y : Space), Vec.part Ψ (n + 1) (Fin.cons (lb t, y) z) * Vec.part Φ (n + 1) (Fin.cons (lb s, y) z)) / ↑((n + 1) * n.factorial)
  push_cast; /-> ⊢ … = ((↑n + 1) * …) / ((↑n + 1) * ↑n.factorial) -/ field_simp
lemma NN_adj (Φ Ψ : Fock) : inner ℝ Φ (NN s t Ψ) = inner ℝ Ψ (NN t s Φ) :=
  (NN_sum s t Φ Ψ).unique (by simpa only [sli, mul_comm] using NN_sum t s Ψ Φ)
end
lemma NN_bessel {M} {φ : ℕ → Orb} (o : ∀ p < M, ∀ q < M, SS (φ p) (φ q) = δ p q) (Φ : ℕ → Fock) :
    ∑ s ∈ range 2, ∑ t ∈ range 2, ∑ q ∈ range M, inner ℝ (Fock.destroy s (φ q).f (Φ s)) (Fock.destroy t (φ q).f (Φ t)) ≤
    ∑ s ∈ range 2, ∑ t ∈ range 2, inner ℝ (Φ s) (NN s t (Φ t)) := by
  let D (q) := ∑ s ∈ range 2, Fock.destroy s (φ q).f (Φ s)
  refine le_of_eq_of_le (b := ∑ q ∈ range M, inner ℝ (D q) (D q)) ?_ ?_
  --> ⊢ … = ∑ q ∈ range M, inner ℝ (D q) (D q)
  · simp only [D, sum_inner]; /-> ⊢ … = ∑ x ∈ range M, ∑ i ∈ range 2, inner ℝ ((Fock.destroy i (φ x).f) (Φ i)) (∑ s ∈ range 2, (Fock.destroy s (φ x).f) (Φ s)) -/ simp only [inner_sum, sum_comm (s := range M)]
  --> ⊢ ∑ q ∈ range M, inner ℝ (D q) (D q) ≤ ∑ s ∈ range 2, ∑ t ∈ range 2, inner ℝ (Φ s) ((NN s t) (Φ t))
  refine hasSum_le (fun n => ?_) (hasSum_sum fun q _ => (summable_pairing (D q) (D q)).hasSum)
    (hasSum_sum fun s _ => hasSum_sum fun t _ => NN_sum s t _ _)
  --> n : ℕ
  --> ⊢ ∑ i ∈ range M, pairing (D i) (D i) n ≤ ∑ i ∈ range 2, ∑ i_1 ∈ range 2, sli i i_1 n (Φ i) (Φ i_1) / ↑n.factorial
  simp only [pairing, ← sum_div]; gcongr ?_ / _
  --> ⊢ ∑ i ∈ range M, ∫ (z : Fin n → Label × Space), Vec.part (D i) n z * Vec.part (D i) n z ≤ ∑ i ∈ range 2, ∑ i_1 ∈ range 2, sli i i_1 n (Φ i) (Φ i_1)
  have T (s) := Uj_tame 0 s 0 ((Φ s).tame (n + 1))
  --> T : ∀ (s : ℕ), Tame (Uj 0 s 0 (Vec.part (Φ s) (n + 1)))
  let w (z) := ∑ s ∈ range 2, Uj 0 s 0 ((Φ s).part (n + 1)) z
  have tw : Tame w := Tame.sum fun s _ => T s
  have tf (q) := tame_orbital (lb 0) (φ q).ra
  --> tf : ∀ (q : ℕ), Tame (tag (lb 0) (φ q).f)
  have e1 : ∑ s ∈ range 2, ∑ t ∈ range 2, sli s t n (Φ s) (Φ t) = ∫ z, w z * w z := by
    simp only [w, sum_mul_sum]
    --> ⊢ … = ∫ (z : Fin (n + 1) → LX), ∑ i ∈ range 2, ∑ j ∈ range 2, Uj 0 i 0 (Vec.part (Φ i) (n + 1)) z * Uj 0 j 0 (Vec.part (Φ j) (n + 1)) z
    rw [integral_finsetSum _ fun s _ => integrable_finsetSum _ fun t _ => ((T s).mul (T t).1).2]
    --> ⊢ … = ∑ i ∈ range 2, ∫ (a : Fin (n + 1) → LX), ∑ i_1 ∈ range 2, Uj 0 i 0 (Vec.part (Φ i) (n + 1)) a * Uj 0 i_1 0 (Vec.part (Φ i_1) (n + 1)) a
    refine sc fun s _ => ?_
    --> s : ℕ;  x✝ : s < 2
    --> ⊢ … = ∫ (a : Fin (n + 1) → LX), ∑ i ∈ range 2, Uj 0 s 0 (Vec.part (Φ s) (n + 1)) a * Uj 0 i 0 (Vec.part (Φ i) (n + 1)) a
    rw [integral_finsetSum _ fun t _ => ((T s).mul (T t).1).2]
    --> ⊢ … = ∑ i ∈ range 2, ∫ (a : Fin (n + 1) → LX), …
    refine sc fun t _ => ?_
    --> t : ℕ;  x✝ : t < 2
    --> ⊢ sli s t n (Φ s) (Φ t) = ∫ (a : Fin (n + 1) → LX), Uj 0 s 0 (Vec.part (Φ s) (n + 1)) a * Uj 0 t 0 (Vec.part (Φ t) (n + 1)) a
    rw [integral_cons ((T s).mul (T t).1)]
    --> ⊢ sli s t n (Φ s) (Φ t) = ∫ (z : Fin n → LX) (y : LX), Uj 0 s 0 (Vec.part (Φ s) (n + 1)) (Fin.cons y z) * Uj 0 t 0 (Vec.part (Φ t) (n + 1)) (Fin.cons y z)
    simp only [Uj_cons, ite_mul, zero_mul, int_lb, if_true, sli]
  have e2 (q z) : (D q).part n z = ∫ y, tag (lb 0) (φ q).f y * w (Fin.cons y z) := by
    simp only [D, part_sum, d_part, w, mul_sum]
    --> ⊢ ∑ x ∈ range 2, ∫ (y : Space), (φ q).f y * Vec.part (Φ x) (n + 1) (Fin.cons (lb x, y) z) = ∫ (y : Label × Space), ∑ i ∈ range 2, tag (lb 0) (φ q).f y * Uj 0 i 0 (Vec.part (Φ i) (n + 1)) (Fin.cons y z)
    rw [integral_finsetSum _ fun s _ => ((tf q).mul ((T s).slice z)).2]
    --> ⊢ … = ∑ i ∈ range 2, ∫ (a : Label × Space), tag (lb 0) (φ q).f a * Uj 0 i 0 (Vec.part (Φ i) (n + 1)) (Fin.cons a z)
    simp only [integral_tag (volume_label _), Uj_cons, if_true]
  have I := ((tw.mul tw.1).comp preserving_cons).2
  --> I : Integrable (fun y => w (Fin.cons y.1 y.2) * w (Fin.cons y.1 y.2)) volume
  have J (q) := (((D q).tame n).mul ((D q).tame n).1).2
  --> J : ∀ (q : ℕ), Integrable (fun x => Vec.part (D q) n x * Vec.part (D q) n x) volume
  rw [e1, integral_cons (tw.mul tw.1), ← integral_finsetSum _ fun q _ => J q]
  --> ⊢ ∫ (a : Fin n → Label × Space), ∑ i ∈ range M, Vec.part (D i) n a * Vec.part (D i) n a ≤ ∫ (z : Fin n → LX) (y : LX), w (Fin.cons y z) * w (Fin.cons y z)
  refine integral_mono_ae (integrable_finsetSum _ fun q _ => J q) I.integral_prod_right ?_
  --> ⊢ (fun a => …) ≤ᵐ[volume] fun z => ∫ (y : LX), w (Fin.cons y z) * w (Fin.cons y z)
  filter_upwards [I.prod_left_ae] with z hz
  --> z : Fin n → Label × Space;  hz : Integrable (fun x => w (Fin.cons x z) * w (Fin.cons x z)) volume
  --> ⊢ ∑ i ∈ range M, Vec.part (D i) n z * Vec.part (D i) n z ≤ ∫ (y : LX), w (Fin.cons y z) * w (Fin.cons y z)
  simp only [e2, ← sq] at hz ⊢
  --> hz : Integrable (fun x => w (Fin.cons x z) ^ 2) volume
  --> ⊢ ∑ x ∈ range M, (∫ (y : Label × Space), tag (lb 0) (φ x).f y * w (Fin.cons y z)) ^ 2 ≤ ∫ (y : LX), w (Fin.cons y z) ^ 2
  refine bessel (range M) (fun q _ => (memLp_two_iff_integrable_sq (tf q).2.1).2 (by simpa only [sq] using ((tf q).mul (tf q).1).2))
    (fun p hp q hq => ?_) ((memLp_two_iff_integrable_sq (tw.slice z).1.aestronglyMeasurable).2 hz)
  --> p : ℕ;  hp : p ∈ range M;  q : ℕ;  hq : q ∈ range M
  --> ⊢ ∫ (x : Label × Space), tag (lb 0) (φ p).f x * tag (lb 0) (φ q).f x = if p = q then 1 else 0
  rw [integral_tag (volume_label _)]; /-> ⊢ ∫ (y : Space), (φ p).f y * tag (lb 0) (φ q).f (lb 0, y) = if p = q then 1 else 0 -/ simpa [tag, SS_eq, δ] using o p (mem_range.1 hp) q (mem_range.1 hq)
lemma NN_comm (Φ : Fock) : NN 0 1 (NN 1 0 Φ) = NN 1 0 (NN 0 1 Φ) + NN 0 0 Φ - NN 1 1 Φ := by
  ext n z
  --> n : ℕ;  z : Fin n → Label × Space
  --> ⊢ Vec.part ((NN 0 1) ((NN 1 0) Φ)) n z = Vec.part ((NN 1 0) ((NN 0 1) Φ) + (NN 0 0) Φ - (NN 1 1) Φ) n z
  simp only [part_sub, part_add, NN_part]
  --> ⊢ Nr 0 1 (Nr 1 0 (Vec.part Φ n)) z = Nr 1 0 (Nr 0 1 (Vec.part Φ n)) z + Nr 0 0 (Vec.part Φ n) z - Nr 1 1 (Vec.part Φ n) z
  generalize Φ.part n = u
  --> u : (Fin n → Label × Space) → ℝ
  --> ⊢ Nr 0 1 (Nr 1 0 u) z = Nr 1 0 (Nr 0 1 u) z + Nr 0 0 u z - Nr 1 1 u z
  induction n with
  --> z : Fin 0 → Label × Space;  u : (Fin 0 → Label × Space) → ℝ
  | zero => simp [Nr]
  | succ n ih =>
    --> ih : ∀ (z : Fin n → Label × Space) (u : (Fin n → Label × Space) → ℝ), Nr 0 1 (Nr 1 0 u) z = Nr 1 0 (Nr 0 1 u) z + Nr 0 0 u z - Nr 1 1 u z
    --> z : Fin (n + 1) → Label × Space;  u : (Fin (n + 1) → Label × Space) → ℝ
    have a (s t) (u v : (Fin n → LX) → ℝ) (p : Prop) [Decidable p] (z) :
        Nr s t (fun z => (if p then u z else 0) + v z) z = (if p then Nr s t u z else 0) + Nr s t v z := by
      split_ifs <;> simp [Nr, Uj, ← sum_add_distrib, ite_add_ite]
    rw [← Fin.cons_self_tail z]
    --> ⊢ Nr 0 1 (Nr 1 0 u) (Fin.cons (z 0) (Fin.tail z)) = Nr 1 0 (Nr 0 1 u) (Fin.cons (z 0) (Fin.tail z)) + Nr 0 0 u (Fin.cons (z 0) (Fin.tail z)) - Nr 1 1 u (Fin.cons (z 0) (Fin.tail z))
    simp only [Nr_cons, a, ih, if_true]
    split_ifs <;> ring
lemma NN_embed {ψ : Config 10 → ℝ} (h : Rapid ψ) (S : PureSpin 5 ψ) {s t} (hs : s < 2) (ht : t < 2) (w : Fock) :
    inner ℝ w (NN s t (Fock.embed 5 ψ)) = 5 * δ s t * inner ℝ w (Fock.embed 5 ψ) := by
  have red (s t) (c : ℝ) (e : ∀ z, alt (Nr s t (withSpin 5 ψ)) z = c * alt (withSpin 5 ψ) z) :
      NN s t (Fock.embed 5 ψ) = c • Fock.embed 5 ψ := by
    rw [Fock.embed, map_smul, smul_comm]; congr 1; ext n z
    --> n : ℕ;  z : Fin n → Label × Space
    --> ⊢ Vec.part ((NN s t) (place 5 ψ)) n z = Vec.part (c • place 5 ψ) n z
    rw [NN_part, part_smul, part_place (tame h)]
    --> ⊢ Nr s t (Pi.single 10 (alt (withSpin 5 ψ)) n) z = c * Pi.single 10 (alt (withSpin 5 ψ)) n z
    by_cases k : n = 10
    --> k : n = 10
    · subst k; rw [Pi.single_eq_same, ← e]
      --> z : Fin 10 → Label × Space  ⊢ Nr s t (alt (withSpin 5 ψ)) z = alt (Nr s t (withSpin 5 ψ)) z
      simp only [Nr, alt, Uj_perm, mul_sum]
      --> ⊢ ∑ j, Uj s t j (alt (withSpin 5 ψ)) z = ∑ x, ∑ i, parity x * Uj s t (x i) (fun z => withSpin 5 ψ (z ∘ ⇑x)) z
      rw [sum_congr rfl fun (σ : Equiv.Perm (Fin 10)) _ => Equiv.sum_comp σ fun j => parity σ * Uj s t j (fun z => withSpin 5 ψ (z ∘ σ)) z, sum_comm]
      --> ⊢ ∑ j, Uj s t j (alt (withSpin 5 ψ)) z = ∑ y, ∑ x, parity x * Uj s t y (fun z => withSpin 5 ψ (z ∘ ⇑x)) z
      refine sum_congr rfl fun j _ => ?_
      --> j : Fin 10;  x✝ : j ∈ univ
      --> ⊢ Uj s t j (alt (withSpin 5 ψ)) z = ∑ x, parity x * Uj s t j (fun z => withSpin 5 ψ (z ∘ ⇑x)) z
      simp only [Uj, alt, mul_ite, mul_zero, sum_ite_irrel, sum_const_zero]
    --> k : ¬n = 10
    · simp [k, Nr, Uj]
  have ws (z : Fin 10 → LX) : withSpin 5 ψ z = if Prod.fst ∘ z = labels 5 then ψ (Prod.snd ∘ z) else 0 := by simp [withSpin, tag]
  have U (s t j) (z : Fin 10 → LX) : Uj s t j (withSpin 5 ψ) z = if labels 5 j = lb t then
      (if Prod.fst ∘ z = update (labels 5) j (lb s) then ψ (Prod.snd ∘ z) else 0) else 0 := by
    have : Prod.snd ∘ update z j (lb t, (z j).2) = Prod.snd ∘ z := by rw [comp_update]; /-> ⊢ update (Prod.snd ∘ z) j (lb t, (z j).2).2 = Prod.snd ∘ z -/ exact update_eq_self j (Prod.snd ∘ z)
    simp only [Uj, ws, this, ← ite_and]
    --> ⊢ (if (z j).1 = lb s ∧ Prod.fst ∘ update z j (lb t, (z j).2) = labels 5 then ψ (Prod.snd ∘ z) else 0) = if labels 5 j = lb t ∧ … then ψ (Prod.snd ∘ z) else 0
    refine if_congr ?_ rfl rfl
    --> ⊢ (z j).1 = lb s ∧ Prod.fst ∘ update z j (lb t, (z j).2) = labels 5 ↔ labels 5 j = lb t ∧ Prod.fst ∘ z = update (labels 5) j (lb s)
    rw [comp_update, update_eq_iff, eq_update_iff, eq_comm (a := labels 5 j)]; /-> ⊢ ((z j).1 = lb s ∧ (lb t, (z j).2).1 = labels 5 j ∧ ∀ (x : Fin 10), x ≠ j → (Prod.fst ∘ z) x = labels 5 x) ↔ lb t = labels 5 j ∧ (Prod.fst ∘ z) j = lb s ∧ ∀ (x : Fin 10), x ≠ j → (Prod.fst ∘ z) x = labels 5 x -/ exact and_left_comm
  have dg (s) (hs : s < 2) := red s s 5 fun z => by
    --> hs✝ : s✝ < 2;  z : Fin 10 → LX  ⊢ alt (Nr s s (withSpin 5 ψ)) z = 5 * alt (withSpin 5 ψ) z
    have this (z) : Nr s s (withSpin 5 ψ) z = 5 * withSpin 5 ψ z := by
      have this (j) : Uj s s j (withSpin 5 ψ) z = if labels 5 j = lb s then withSpin 5 ψ z else 0 := by
        rw [U]; /-> ⊢ (if labels 5 j = lb s then if Prod.fst ∘ z = update (labels 5) j (lb s) then ψ (Prod.snd ∘ z) else 0 else 0) = … -/ exact ite_congr rfl (fun e => by rw [← e, update_eq_self, ws]) fun _ => rfl
      simp only [Nr, this, ← sum_filter, sum_const, nsmul_eq_mul]; congr 1; norm_cast
      --> ⊢ #{a | labels 5 a = lb s} = 5
      interval_cases s <;> decide
    simp only [alt, this, mul_sum, mul_left_comm]
  --> dg : ∀ s < 2, (NN s s) (Fock.embed 5 ψ) = 5 • Fock.embed 5 ψ
  have up := red 0 1 0 fun z => by
    --> z : Fin 10 → LX  ⊢ alt (Nr 0 1 (withSpin 5 ψ)) z = 0 * alt (withSpin 5 ψ) z
    simp only [alt, Nr, mul_sum _ _ (parity _), zero_mul]; rw [sum_comm]
    --> ⊢ ∑ y, ∑ x, parity x * Uj 0 1 y (withSpin 5 ψ) (z ∘ ⇑x) = 0
    refine sum_eq_zero fun j _ => ?_
    --> j : Fin 10;  x✝ : j ∈ univ  ⊢ ∑ x, parity x * Uj 0 1 j (withSpin 5 ψ) (z ∘ ⇑x) = 0
    by_cases hj : j.val < 5
    --> hj : ↑j < 5
    · simp [U, labels, spin, hj, lb]
    --> hj : ¬↑j < 5
    have e (z) : Uj 0 1 j (withSpin 5 ψ) z = ∑ i : Fin 10 with i.val < 5, Uj 0 1 j (withSpin 5 ψ) (z ∘ Equiv.swap i j) := by
      have l : labels 5 j = lb 1 := by simp [labels, spin, hj, lb]
      simp only [U, l, if_true]
      --> ⊢ (if Prod.fst ∘ z = update (labels 5) j (lb 0) then ψ (Prod.snd ∘ z) else 0) = ∑ x with ↑x < 5, if Prod.fst ∘ z ∘ ⇑(Equiv.swap x j) = update (labels 5) j (lb 0) then ψ (Prod.snd ∘ z ∘ ⇑(Equiv.swap x j)) else 0
      rw [S j (by omega), ite_sum_zero]
      --> ⊢ (∑ x with ↑x < 5, if … then ψ ((Prod.snd ∘ z) ∘ ⇑(Equiv.swap x j)) else 0) = …
      refine sum_congr rfl fun i hi => if_congr ?_ rfl rfl
      --> i : Fin 10;  hi : i ∈ {i | ↑i < 5}
      --> ⊢ Prod.fst ∘ z = update (labels 5) j (lb 0) ↔ Prod.fst ∘ z ∘ ⇑(Equiv.swap i j) = update (labels 5) j (lb 0)
      have hi : i.val < 5 := by simpa using hi
      have ne : i ≠ j := by omega
      have : update (labels 5) j (lb 0) ∘ Equiv.swap i j = update (labels 5) j (lb 0) :=
        funext (Equiv.apply_swap_eq_self (by simp [ne, labels, spin, hi, lb]))
      conv_rhs => rw [← this, ← comp_assoc, (Equiv.swap i j).surjective.injective_comp_right.eq_iff]
    generalize Uj 0 1 j (withSpin 5 ψ) = T at e
    --> T : (Fin 10 → LX) → ℝ;  e : ∀ (z : Fin 10 → LX), T z = ∑ i with ↑i < 5, T (z ∘ ⇑(Equiv.swap i j))
    --> ⊢ ∑ x, parity x * T (z ∘ ⇑x) = 0
    have : alt T z = ∑ i : Fin 10 with i.val < 5, -alt T z := by
      conv_lhs => unfold alt; enter [2, σ]; rw [e, mul_sum]
      --> ⊢ ∑ σ, ∑ i with ↑i < 5, parity σ * T ((z ∘ ⇑σ) ∘ ⇑(Equiv.swap i j)) = ∑ i with ↑i < 5, -alt T z
      rw [sum_comm]
      --> ⊢ ∑ y with ↑y < 5, ∑ x, parity x * T ((z ∘ ⇑x) ∘ ⇑(Equiv.swap y j)) = ∑ i with ↑i < 5, -alt T z
      refine sum_congr rfl fun i hi => ?_
      --> i : Fin 10;  hi : i ∈ {i | ↑i < 5}  ⊢ ∑ x, parity x * T ((z ∘ ⇑x) ∘ ⇑(Equiv.swap i j)) = -alt T z
      have ne : i ≠ j := by simp at hi; /-> hi : ↑i < 5 -/ omega
      rw [alt, ← Equiv.sum_comp (Equiv.mulRight (Equiv.swap i j)) fun σ => parity σ * T (z ∘ σ)]
      --> ⊢ … = -∑ i_1, parity ((Equiv.mulRight (Equiv.swap i j)) i_1) * T (z ∘ ⇑((Equiv.mulRight (Equiv.swap i j)) i_1))
      simp only [Equiv.coe_mulRight, parity_mul, parity_swap, ne, if_false, mul_neg, mul_one, neg_mul, sum_neg_distrib, neg_neg, Equiv.Perm.coe_mul, comp_assoc]
    rw [sum_const, show #{i : Fin 10 | i.val < 5} = 5 by decide] at this
    --> this : alt T z = 5 • -alt T z
    rw [← alt]; simp only [nsmul_eq_mul] at this; push_cast at this; /-> this : alt T z = 5 * -alt T z  ⊢ alt T z = 0 -/ linarith
  --> up : (NN 0 1) (Fock.embed 5 ψ) = 0 • Fock.embed 5 ψ
  have dn : inner ℝ (NN 1 0 (Fock.embed 5 ψ)) (NN 1 0 (Fock.embed 5 ψ)) = 0 := by
    rw [NN_adj, NN_comm, up, dg 0 (by omega), dg 1 (by omega)]; /-> ⊢ inner ℝ (Fock.embed 5 ψ) ((NN 1 0) (0 • Fock.embed 5 ψ) + 5 • Fock.embed 5 ψ - 5 • Fock.embed 5 ψ) = 0 -/ simp
  have cs := real_inner_mul_inner_self_le w (NN 1 0 (Fock.embed 5 ψ))
  --> cs : inner ℝ w ((NN 1 0) (Fock.embed 5 ψ)) * inner ℝ w ((NN 1 0) (Fock.embed 5 ψ)) ≤ inner ℝ w w * inner ℝ ((NN 1 0) (Fock.embed 5 ψ)) ((NN 1 0) (Fock.embed 5 ψ))
  rw [dn, mul_zero] at cs
  --> cs : inner ℝ w ((NN 1 0) (Fock.embed 5 ψ)) * inner ℝ w ((NN 1 0) (Fock.embed 5 ψ)) ≤ 0
  have z := mul_self_eq_zero.1 (cs.antisymm (mul_self_nonneg _))
  --> z : inner ℝ w ((NN 1 0) (Fock.embed 5 ψ)) = 0
  interval_cases s <;> interval_cases t <;> simp [dg, up, z, inner_smul_right]

def md (s p : ℕ) := 2 * p + s
def mkL (F : (Space → ℝ) → Module.End ℝ Fock)
    (h : ∀ (f : Fin 2 → Orb) (c : Fin 2 → ℝ) Φ, F (fun y => ∑ a, c a * (f a).f y) Φ = ∑ a, c a • F (f a).f Φ) :
    Orb →ₗ[ℝ] Module.End ℝ Fock where
  toFun f := F f.f
  map_add' f g := LinearMap.ext fun Φ => by simpa using h ![f, g] ![1, 1] Φ
  map_smul' c f := LinearMap.ext fun Φ => by simpa using h ![f, f] ![c, 0] Φ
def ds (s : ℕ) := mkL (Fock.destroy s) fun f c Φ => Fock.destroy_sum s Φ (fun a _ => (f a).ra) c
def cr (s : ℕ) := mkL (Fock.create s) fun f c Φ => Fock.create_sum s Φ (fun a _ => (f a).ra) c
lemma ds_eq (s f) : ds s f = Fock.destroy s f.f := rfl
lemma cr_eq (s f) : cr s f = Fock.create s f.f := rfl
lemma ds_ds (s t f g Φ) : ds s f (ds t g Φ) = -ds t g (ds s f Φ) := Fock.destroy_destroy ..
lemma cr_adj (s f) (Φ Ψ : Fock) : inner ℝ (cr s f Φ) Ψ = inner ℝ Φ (ds s f Ψ) := Fock.inner_create ..

structure Sys (M : ℕ) (φ : ℕ → Orb) extends Car where
  orth : ∀ p < M, ∀ q < M, SS (φ p) (φ q) = δ p q
  ad : ∀ s < 2, ∀ p < M, a (md s p) = ds s (φ p)
  NΨ : ∀ s < 2, ∀ t < 2, ∀ w, inner ℝ w (NN s t Ψ) = 5 * δ s t * inner ℝ w Ψ

def mode (M : ℕ) (φ : ℕ → Orb) (m : ℕ) : LX → ℝ :=
  tag ⟨m % 2, if m / 2 < M then 0 else m + 1⟩ (φ (if m / 2 < M then m / 2 else 0)).f
lemma tag_tag (l m : Label) (u v : Orb) : ∫ y, tag l u.f y * tag m v.f y = (if l = m then 1 else 0) * SS u v := by
  rw [integral_tag (volume_label _)]; /-> ⊢ ∫ (y : Space), u.f y * tag m v.f (l, y) = (if l = m then 1 else 0) * (SS u) v -/ by_cases h : l = m <;> simp [tag, SS_eq, h]
lemma mode_tame (M φ m) : Tame (mode M φ m) := tame_orbital _ (Orb.ra _)
def mkSys {M} {φ : ℕ → Orb} (hM : 0 < M) (o : ∀ p < M, ∀ q < M, SS (φ p) (φ q) = δ p q) {ψ : Config 10 → ℝ}
    (h : Rapid ψ) (P : Pauli 5 ψ) (S : PureSpin 5 ψ) (n : ∫ x, ψ x ^ 2 = 1) : Sys M φ where
  Ψ := Fock.embed 5 ψ
  a m := remove (mode M φ m)
  c m := add (mode M φ m)
  normal := by simpa only [Fock.inner_embed P h h, sq] using n
  adjoint p u w := inner_add ..
  aa p q u := remove_remove ..
  cc p q u := add_add ..
  ac p q u := by
    --> ⊢ (remove (mode M φ p)) ((add (mode M φ q)) u) = Car.δ p q • u - (add (mode M φ q)) ((remove (mode M φ p)) u)
    rw [remove_add _ (mode_tame ..) (mode_tame ..)]; congr 2
    --> ⊢ ∫ (y : LX), mode M φ p y * mode M φ q y = Car.δ p q
    rw [mode, mode, tag_tag]

    --> ⊢ (if { spin := p % 2, copy := if p / 2 < M then 0 else p + 1 } = { spin := q % 2, copy := if q / 2 < M then 0 else q + 1 } then 1 else 0) * (SS (φ (if p / 2 < M then p / 2 else 0))) (φ (if q / 2 < M then q / 2 else 0)) = Car.δ p q
    rw [o _ (by split_ifs <;> omega) _ (by split_ifs <;> omega)]
    --> ⊢ … * δ (if p / 2 < M then p / 2 else 0) (if q / 2 < M then q / 2 else 0) = Car.δ p q
    simp only [δ, Car.δ, Label.mk.injEq]; /-> ⊢ ((if p % 2 = q % 2 ∧ (if p / 2 < M then 0 else p + 1) = if q / 2 < M then 0 else q + 1 then 1 else 0) * if (if p / 2 < M then p / 2 else 0) = if q / 2 < M then q / 2 else 0 then 1 else 0) = if p = q then 1 else 0 -/ grind
  orth := o
  ad s hs p hp := by
    --> ⊢ remove (mode M φ (md s p)) = (ds s) (φ p)
    have a : md s p / 2 = p := by unfold md; /-> ⊢ (2 * p + s) / 2 = p -/ omega
    have b : md s p % 2 = s := by unfold md; /-> ⊢ (2 * p + s) % 2 = s -/ omega
    simp only [mode, a, b, hp, if_true]; /-> ⊢ remove (tag { spin := s, copy := 0 } (φ p).f) = (ds s) (φ p) -/ rfl
  NΨ s hs t ht := NN_embed h S hs ht
end W
end
end

-- Module Occ
def Occ.Facts : Prop :=
  (∀ «B» : ℕ, «B» < (1024 : ℕ) → (∀ «m» : ℕ, «m» < (10 : ℕ) → (∀ «n» : ℕ, «n» < (10 : ℕ) → (((Numerics.«hs1» «B» «m» «n») = (0 : ℝ)) ∨ ((Numerics.«ht1» «B» «m» «n») < (1024 : ℕ)))))) ∧
  (Numerics.psd (1024 : ℕ) fun «B» «C» : ℕ => (Numerics.«ocM» «B» «C»)) ∧
  True
section
noncomputable section
namespace W
open Finset QM Numerics

variable (m : Car)
def γ (p q : ℕ) : ℝ := ∑ s ∈ range 2, m.γ (md s p) (md s q)
def Γ (p q r s : ℕ) : ℝ := ∑ a ∈ range 2, ∑ b ∈ range 2, m.Γ (md a p) (md b q) (md a r) (md b s)
lemma dmd {s t} (hs : s < 2) (ht : t < 2) (p q) : Car.δ (md s p) (md t q) = δ s t * δ p q := by
  unfold Car.δ δ md; /-> ⊢ (if 2 * p + s = 2 * q + t then 1 else 0) = (if s = t then 1 else 0) * if p = q then 1 else 0 -/ grind
lemma dm00 (p q) : Car.δ (md 0 p) (md 0 q) = δ p q := by simp [dmd]
lemma dm11 (p q) : Car.δ (md 1 p) (md 1 q) = δ p q := by simp [dmd]
lemma dm01 (p q) : Car.δ (md 0 p) (md 1 q) = 0 := by simp [dmd]
lemma dm10 (p q) : Car.δ (md 1 p) (md 0 q) = 0 := by simp [dmd]
lemma s2 {V : Type*} [AddCommMonoid V] (f : ℕ → V) : ∑ i ∈ range 2, f i = f 0 + f 1 := by simp [sum_range_succ]
macro "spins" : tactic => `(tactic| simp only [γ, Γ, s2, dm00, dm11, dm01, dm10, δ_self, δ01, δ10])
lemma aa0 (p u) : m.a p (m.a p u) = 0 := by
  have := m.aa p p u; linear_combination (norm := module) (1 / 2 : ℝ) • this
def vv : ℕ → ℕ → ℕ → Module.End ℝ Fock
  | 0, _, _ => 1
  | n + 1, k, B => vv n (k + 1) (B / 2) * if B % 2 = 0 then m.a k * m.c k else m.a k
lemma vv_iso (n k) (u w : Fock) : inner ℝ u w = ∑ B ∈ range (2 ^ n), inner ℝ (vv m n k B u) (vv m n k B w) := by
  induction n generalizing k u w with
  --> ⊢ inner ℝ u w = ∑ B ∈ range (2 ^ 0), inner ℝ ((vv m 0 k B) u) ((vv m 0 k B) w)
  | zero => simp [vv]
  | succ n ih =>
    --> ih : ∀ (k : ℕ) (u w : Fock), inner ℝ u w = ∑ B ∈ range (2 ^ n), inner ℝ ((vv m n k B) u) ((vv m n k B) w)
    --> ⊢ inner ℝ u w = ∑ B ∈ range (2 ^ (n + 1)), inner ℝ ((vv m (n + 1) k B) u) ((vv m (n + 1) k B) w)
    simp only [vv, pow_succ]
    --> ⊢ inner ℝ u w = ∑ B ∈ range (2 ^ n * 2), inner ℝ ((vv m n (k + 1) (B / 2) * if B % 2 = 0 then m.a k * m.c k else m.a k) u) ((vv m n (k + 1) (B / 2) * if B % 2 = 0 then m.a k * m.c k else m.a k) w)
    rw [sum_range_div_mod (2 ^ n) 2 fun x y => inner ℝ ((vv m n (k + 1) x * if y = 0 then m.a k * m.c k else m.a k) u) ((vv m n (k + 1) x * if y = 0 then m.a k * m.c k else m.a k) w)]
    --> ⊢ inner ℝ u w = ∑ i ∈ range (2 ^ n), ∑ j ∈ range 2, inner ℝ ((vv m n (k + 1) i * if j = 0 then m.a k * m.c k else m.a k) u) ((vv m n (k + 1) i * if j = 0 then m.a k * m.c k else m.a k) w)
    simp only [s2, sum_add_distrib, Module.End.mul_apply, ← ih, if_true, one_ne_zero, if_false]
    --> ⊢ inner ℝ u w = inner ℝ ((m.a k) ((m.c k) u)) ((m.a k) ((m.c k) w)) + inner ℝ ((m.a k) u) ((m.a k) w)
    have a := m.inner_c k k u w
    --> a : inner ℝ ((m.c k) u) ((m.c k) w) = Car.δ k k * inner ℝ u w - inner ℝ ((m.a k) u) ((m.a k) w)
    have b := m.inner_c k k (m.c k u) (m.c k w)
    --> b : inner ℝ ((m.c k) ((m.c k) u)) ((m.c k) ((m.c k) w)) = Car.δ k k * inner ℝ ((m.c k) u) ((m.c k) w) - inner ℝ ((m.a k) ((m.c k) u)) ((m.a k) ((m.c k) w))
    have c := congrArg (inner ℝ (m.c k (m.c k u))) (m.cc k k w)
    --> c : inner ℝ ((m.c k) ((m.c k) u)) ((m.c k) ((m.c k) w)) = inner ℝ ((m.c k) ((m.c k) u)) (-(m.c k) ((m.c k) w))
    simp only [Car.δ, if_true, inner_neg_right] at a b c; /-> a : inner ℝ ((m.c k) u) ((m.c k) w) = 1 * inner ℝ u w - inner ℝ ((m.a k) u) ((m.a k) w);  b : … = 1 * inner ℝ ((m.c k) u) ((m.c k) w) - …;  c : inner ℝ ((m.c k) ((m.c k) u)) ((m.c k) ((m.c k) w)) = -inner ℝ ((m.c k) ((m.c k) u)) ((m.c k) ((m.c k) w)) -/ linarith
lemma jw_le (p B) (h : jw 1 p B ≠ 0) : 2 ^ p ≤ B := by
  induction p generalizing B with
  --> h : jw 1 0 B ≠ 0  ⊢ 2 ^ 0 ≤ B
  | zero => rw [jw] at h; simp at h; /-> h : B % 2 = 1 -/ omega
  --> ih : ∀ (B : ℕ), jw 1 p B ≠ 0 → 2 ^ p ≤ B;  h : jw 1 (p + 1) B ≠ 0  ⊢ 2 ^ (p + 1) ≤ B
  | succ p ih => rw [jw, if_neg (by omega)] at h; have := ih _ (right_ne_zero_of_mul h); /-> h : (if B % 2 = 0 then 1 else -1) * jw 1 (p + 1 - 1) (B / 2) ≠ 0;  this : 2 ^ p ≤ B / 2 -/ omega
lemma vv_op (n k p B u) (h : p < n) : vv m n k B (m.a (k + p) u) = jw 0 p B • vv m n k (B + 2 ^ p) u ∧
    vv m n k B (m.c (k + p) u) = jw 1 p B • vv m n k (B - 2 ^ p) u := by
  induction n generalizing k p B u with
  --> h : p < 0
  --> ⊢ (vv m 0 k B) ((m.a (k + p)) u) = jw 0 p B • (vv m 0 k (B + 2 ^ p)) u ∧ (vv m 0 k B) ((m.c (k + p)) u) = jw 1 p B • (vv m 0 k (B - 2 ^ p)) u
  | zero => omega
  | succ n ih =>
    --> ih : ∀ (k p B : ℕ) (u : Fock), p < n → (vv m n k B) ((m.a (k + p)) u) = jw 0 p B • (vv m n k (B + 2 ^ p)) u ∧ (vv m n k B) ((m.c (k + p)) u) = jw 1 p B • (vv m n k (B - 2 ^ p)) u
    --> h : p < n + 1
    --> ⊢ (vv m (n + 1) k B) ((m.a (k + p)) u) = jw 0 p B • (vv m (n + 1) k (B + 2 ^ p)) u ∧ (vv m (n + 1) k B) ((m.c (k + p)) u) = jw 1 p B • (vv m (n + 1) k (B - 2 ^ p)) u
    rw [jw.eq_1 0, jw.eq_1 1]
    --> ⊢ … = (if p = 0 then if B % 2 = 0 then 1 else 0 else (if B % 2 = 0 then 1 else -1) * jw 0 (p - 1) (B / 2)) • (vv m (n + 1) k (B + 2 ^ p)) u ∧ … = (if p = 0 then if B % 2 = 1 then 1 else 0 else (if B % 2 = 0 then 1 else -1) * jw 1 (p - 1) (B / 2)) • (vv m (n + 1) k (B - 2 ^ p)) u
    cases p with
    | zero =>
      --> h : 0 < n + 1
      --> ⊢ (vv m (n + 1) k B) ((m.a (k + 0)) u) = (if 0 = 0 then if B % 2 = 0 then 1 else 0 else (if B % 2 = 0 then 1 else -1) * jw 0 (0 - 1) (B / 2)) • (vv m (n + 1) k (B + 2 ^ 0)) u ∧ (vv m (n + 1) k B) ((m.c (k + 0)) u) = (if 0 = 0 then if B % 2 = 1 then 1 else 0 else (if B % 2 = 0 then 1 else -1) * jw 1 (0 - 1) (B / 2)) • (vv m (n + 1) k (B - 2 ^ 0)) u
      have z : m.c k (m.c k u) = 0 := by have := m.cc k k u; /-> this : (m.c k) ((m.c k) u) = -(m.c k) ((m.c k) u) -/ linear_combination (norm := module) (1 / 2 : ℝ) • this
      rcases Nat.mod_two_eq_zero_or_one B with e | e
      --> e : B % 2 = 0
      · simp [vv, e, z, show (B + 1) / 2 = B / 2 by omega, show (B + 1) % 2 = 1 by omega, m.ac, aa0, Car.δ]
      --> e : B % 2 = 1
      · simp [vv, e, show (B - 1) / 2 = B / 2 by omega, show (B - 1) % 2 = 0 by omega, aa0]
    | succ p =>
      --> h : p + 1 < n + 1
      --> ⊢ (vv m (n + 1) k B) ((m.a (k + (p + 1))) u) = (if p + 1 = 0 then if B % 2 = 0 then 1 else 0 else (if B % 2 = 0 then 1 else -1) * jw 0 (p + 1 - 1) (B / 2)) • (vv m (n + 1) k (B + 2 ^ (p + 1))) u ∧ (vv m (n + 1) k B) ((m.c (k + (p + 1))) u) = (if p + 1 = 0 then if B % 2 = 1 then 1 else 0 else (if B % 2 = 0 then 1 else -1) * jw 1 (p + 1 - 1) (B / 2)) • (vv m (n + 1) k (B - 2 ^ (p + 1))) u
      have i u := ih (k + 1) p (B / 2) u (by omega)
      --> i : ∀ (u : Fock), (vv m n (k + 1) (B / 2)) ((m.a (k + 1 + p)) u) = jw 0 p (B / 2) • (vv m n (k + 1) (B / 2 + 2 ^ p)) u ∧ (vv m n (k + 1) (B / 2)) ((m.c (k + 1 + p)) u) = jw 1 p (B / 2) • (vv m n (k + 1) (B / 2 - 2 ^ p)) u
      rw [show k + (p + 1) = k + 1 + p by omega]
      --> ⊢ (vv m (n + 1) k B) ((m.a (k + 1 + p)) u) = … ∧ (vv m (n + 1) k B) ((m.c (k + 1 + p)) u) = …
      have d1 : Car.δ k (k + 1 + p) = 0 := if_neg (by omega)
      have c1 (u) : m.c k (m.a (k + 1 + p) u) = -m.a (k + 1 + p) (m.c k u) := by simp [m.ac, Car.δ_comm _ k, d1]
      have c2 (u) : m.a k (m.c (k + 1 + p) u) = -m.c (k + 1 + p) (m.a k u) := by simp [m.ac, d1]
      constructor
      --> ⊢ (vv m (n + 1) k B) ((m.a (k + 1 + p)) u) = (if p + 1 = 0 then if B % 2 = 0 then 1 else 0 else (if B % 2 = 0 then 1 else -1) * jw 0 (p + 1 - 1) (B / 2)) • (vv m (n + 1) k (B + 2 ^ (p + 1))) u
      · simp only [vv, show (B + 2 ^ (p + 1)) / 2 = B / 2 + 2 ^ p by omega, show (B + 2 ^ (p + 1)) % 2 = B % 2 by omega]
        --> ⊢ (vv m n (k + 1) (B / 2) * if B % 2 = 0 then m.a k * m.c k else m.a k) ((m.a (k + 1 + p)) u) = … • (vv m n (k + 1) (B / 2 + 2 ^ p) * if B % 2 = 0 then m.a k * m.c k else m.a k) u
        by_cases e : B % 2 = 0 <;> simp [e, c1, m.aa k (k + 1 + p), i]
      --> ⊢ (vv m (n + 1) k B) ((m.c (k + 1 + p)) u) = (if p + 1 = 0 then if B % 2 = 1 then 1 else 0 else (if B % 2 = 0 then 1 else -1) * jw 1 (p + 1 - 1) (B / 2)) • (vv m (n + 1) k (B - 2 ^ (p + 1))) u
      · by_cases z : jw 1 p (B / 2) = 0
        --> z : jw 1 p (B / 2) = 0
        · by_cases e : B % 2 = 0 <;> simp [vv, e, c2, m.cc k (k + 1 + p), i, z]
        --> z : ¬jw 1 p (B / 2) = 0
        have := jw_le _ _ z
        --> this : 2 ^ p ≤ B / 2
        simp only [vv, show (B - 2 ^ (p + 1)) / 2 = B / 2 - 2 ^ p by omega, show (B - 2 ^ (p + 1)) % 2 = B % 2 by omega]
        --> ⊢ (vv m n (k + 1) (B / 2) * if B % 2 = 0 then m.a k * m.c k else m.a k) ((m.c (k + 1 + p)) u) = … • (vv m n (k + 1) (B / 2 - 2 ^ p) * if B % 2 = 0 then m.a k * m.c k else m.a k) u
        by_cases e : B % 2 = 0 <;> simp [e, c2, m.cc k (k + 1 + p), i]
def full := vv m 10 0 1023
def P0 := inner ℝ (full m m.Ψ) (full m m.Ψ)
lemma P0_le : P0 m ≤ 1 := by
  rw [← m.normal, vv_iso m 10 0]
  --> ⊢ P0 m ≤ ∑ B ∈ range (2 ^ 10), inner ℝ ((vv m 10 0 B) m.Ψ) ((vv m 10 0 B) m.Ψ)
  exact single_le_sum (f := fun B => inner ℝ (vv m 10 0 B m.Ψ) (vv m 10 0 B m.Ψ)) (fun _ _ => real_inner_self_nonneg) (by simp)
lemma occ_pos (F : Occ.Facts) : 0 ≤ oc0 0 + oc0 1 * P0 m + ∑ p ∈ range 5, ∑ r ∈ range 5, (oc1 p r * γ m p r +
    ∑ q ∈ range 5, ∑ s ∈ range 5, oc2 p q r s * (Γ m p q r s + δ r q * γ m p s)) := by
  let v := vv m 10 0
  let E (t p r : ℕ) (u) := m.c (md t p) (m.a (md t r) u)
  have st {t p r} (ht : t < 2) (hp : p < 5) (hr : r < 5) (B u) :
      v B (E t p r u) = hs1 B (2 * p + t) (2 * r + t) • v (ht1 B (2 * p + t) (2 * r + t)) u := by
    have a B u := (vv_op m 10 0 (2 * p + t) B u (by omega)).2
    --> a : ∀ (B : ℕ) (u : Fock), (vv m 10 0 B) ((m.c (0 + (2 * p + t))) u) = jw 1 (2 * p + t) B • (vv m 10 0 (B - 2 ^ (2 * p + t))) u
    have b B u := (vv_op m 10 0 (2 * r + t) B u (by omega)).1
    --> b : ∀ (B : ℕ) (u : Fock), (vv m 10 0 B) ((m.a (0 + (2 * r + t))) u) = jw 0 (2 * r + t) B • (vv m 10 0 (B + 2 ^ (2 * r + t))) u
    simp only [zero_add] at a b
    --> a : ∀ (B : ℕ) (u : Fock), (vv m 10 0 B) ((m.c (2 * p + t)) u) = …
    --> b : ∀ (B : ℕ) (u : Fock), (vv m 10 0 B) ((m.a (2 * r + t)) u) = …
    simp only [v, E, md, a, b, smul_smul, hs1, ht1, pw]
  let X (p r) := oc1 p r • m.Ψ + ∑ t ∈ range 2, ∑ q ∈ range 5, ∑ s ∈ range 5, oc2 p q r s • E t q s m.Ψ
  have e1 (B) (h : B < 1024) (p r) : ∑ C ∈ range 1024, ocE B C p r • v C m.Ψ = v B (X p r) := by
    simp only [ocE, add_smul, sum_add_distrib, sum_smul, X, map_add, map_sum, map_smul, sum_comm (s := range 1024), ite_smul, zero_smul, sum_ite_eq, mem_range, h, if_true]
    --> ⊢ (oc1 p r • (v B) m.Ψ + ∑ x ∈ range 2, ∑ x_1 ∈ range 5, ∑ x_2 ∈ range 5, if ht1 B (2 * x_1 + x) (2 * x_2 + x) < 1024 then (oc2 p x_1 r x_2 * hs1 B (2 * x_1 + x) (2 * x_2 + x)) • (v (ht1 B (2 * x_1 + x) (2 * x_2 + x))) m.Ψ else 0) = oc1 p r • (v B) m.Ψ + ∑ x ∈ range 2, ∑ x_1 ∈ range 5, ∑ x_2 ∈ range 5, oc2 p x_1 r x_2 • (v B) (E x x_1 x_2 m.Ψ)
    congr 1; refine sc fun t ht => sc fun q hq => sc fun s hs => ?_
    --> t : ℕ;  ht : t < 2;  q : ℕ;  hq : q < 5;  s : ℕ;  hs : s < 5
    --> ⊢ (if ht1 B (2 * q + t) (2 * s + t) < 1024 then (oc2 p q r s * hs1 B (2 * q + t) (2 * s + t)) • (v (ht1 B (2 * q + t) (2 * s + t))) m.Ψ else 0) = oc2 p q r s • (v B) (E t q s m.Ψ)
    rw [st ht hq hs]; /-> ⊢ … = oc2 p q r s • hs1 B (2 * q + t) (2 * s + t) • (v (ht1 B (2 * q + t) (2 * s + t))) m.Ψ -/ rcases F.1 B h (2 * q + t) (by omega) (2 * s + t) (by omega) with e | e <;> simp [e, smul_smul]
  have e2 (B) (h : B < 1024) : ∑ C ∈ range 1024, ocM B C • v C m.Ψ = (if B = 1023 then oc0 1 else 0) • v B m.Ψ +
      v B (oc0 0 • m.Ψ + ∑ t ∈ range 2, ∑ p ∈ range 5, ∑ r ∈ range 5, E t p r (X p r)) := by
    simp only [ocM]; simp only [add_smul, sum_add_distrib, sum_smul, map_add, map_sum, map_smul, sum_comm (s := range 1024), ← add_assoc]
    --> ⊢ ∑ x ∈ range 1024, (if B = x then oc0 0 + if B = 1023 then oc0 1 else 0 else 0) • (v x) m.Ψ + ∑ x ∈ range 2, ∑ x_1 ∈ range 5, ∑ y ∈ range 5, ∑ x_2 ∈ range 1024, (if hs1 B (2 * x_1 + x) (2 * y + x) = 0 then 0 else hs1 B (2 * x_1 + x) (2 * y + x) * ocE (ht1 B (2 * x_1 + x) (2 * y + x)) x_2 x_1 y) • (v x_2) m.Ψ = … + oc0 0 • (v B) m.Ψ + ∑ x ∈ range 2, ∑ x_1 ∈ range 5, ∑ x_2 ∈ range 5, (v B) (E x x_1 x_2 (X x_1 x_2))
    congr 1
    --> ⊢ ∑ x ∈ range 1024, (if B = x then oc0 0 + if B = 1023 then oc0 1 else 0 else 0) • (v x) m.Ψ = (if B = 1023 then oc0 1 else 0) • (v B) m.Ψ + oc0 0 • (v B) m.Ψ
    · simp [h, add_smul, add_comm]
    --> ⊢ ∑ x ∈ range 2, ∑ x_1 ∈ range 5, ∑ y ∈ range 5, ∑ x_2 ∈ range 1024, (if hs1 B (2 * x_1 + x) (2 * y + x) = 0 then 0 else hs1 B (2 * x_1 + x) (2 * y + x) * ocE (ht1 B (2 * x_1 + x) (2 * y + x)) x_2 x_1 y) • (v x_2) m.Ψ = ∑ x ∈ range 2, ∑ x_1 ∈ range 5, ∑ x_2 ∈ range 5, (v B) (E x x_1 x_2 (X x_1 x_2))
    refine sc fun t ht => sc fun q hq => sc fun s hs => ?_
    --> t : ℕ;  ht : t < 2;  q : ℕ;  hq : q < 5;  s : ℕ;  hs : s < 5
    --> ⊢ ∑ x ∈ range 1024, (if hs1 B (2 * q + t) (2 * s + t) = 0 then 0 else hs1 B (2 * q + t) (2 * s + t) * ocE (ht1 B (2 * q + t) (2 * s + t)) x q s) • (v x) m.Ψ = (v B) (E t q s (X q s))
    rw [st ht hq hs]; split_ifs with z; /-> z : hs1 B (2 * q + t) (2 * s + t) = 0  ⊢ ∑ x ∈ range 1024, 0 • (v x) m.Ψ = hs1 B (2 * q + t) (2 * s + t) • (v (ht1 B (2 * q + t) (2 * s + t))) (X q s) -/ · simp [z]
    --> z : ¬hs1 B (2 * q + t) (2 * s + t) = 0
    --> ⊢ ∑ x ∈ range 1024, (hs1 B (2 * q + t) (2 * s + t) * …) • (v x) m.Ψ = hs1 B (2 * q + t) (2 * s + t) • (v (ht1 B (2 * q + t) (2 * s + t))) (X q s)
    simp only [mul_smul, ← smul_sum]; /-> ⊢ hs1 B (2 * q + t) (2 * s + t) • ∑ x ∈ range 1024, … • (v x) m.Ψ = … -/ rw [e1 _ ((F.1 B h _ (by omega) _ (by omega)).resolve_left z)]
  refine (psd_vec F.2.1 fun B => v B m.Ψ).trans_eq ?_
  --> ⊢ (tr 1024 (fun B C => ocM B C) fun i j => inner ℝ ((v i) m.Ψ) ((v j) m.Ψ)) = …
  simp only [tr]; conv_lhs => simp only [← real_inner_smul_right, ← inner_sum]
  --> ⊢ ∑ x ∈ range 1024, inner ℝ ((v x) m.Ψ) (∑ i ∈ range 1024, ocM x i • (v i) m.Ψ) = …
  rw [sc fun B h => congrArg _ (e2 B h)]
  --> ⊢ ∑ i ∈ range 1024, inner ℝ ((v i) m.Ψ) ((if i = 1023 then oc0 1 else 0) • (v i) m.Ψ + (v i) (oc0 0 • m.Ψ + ∑ t ∈ range 2, ∑ p ∈ range 5, ∑ r ∈ range 5, E t p r (X p r))) = …
  conv_lhs => simp only [inner_add_right, sum_add_distrib]
  --> ⊢ ∑ x ∈ range 1024, inner ℝ ((v x) m.Ψ) ((if x = 1023 then oc0 1 else 0) • (v x) m.Ψ) + ∑ x ∈ range 1024, inner ℝ ((v x) m.Ψ) ((v x) …) = …
  rw [← show _ = ∑ B ∈ range 1024, inner ℝ (v B _) (v B _) from vv_iso m 10 0 _ _]
  --> ⊢ … + inner ℝ m.Ψ … = …
  simp only [inner_add_right, real_inner_smul_right, ite_mul, zero_mul, sum_ite_eq', m.normal, inner_sum, sum_comm (s := range 2) (t := range 5)]
  --> ⊢ (if 1023 ∈ range 1024 then oc0 1 * inner ℝ ((v 1023) m.Ψ) ((v 1023) m.Ψ) else 0) + (oc0 0 * 1 + ∑ x ∈ range 5, ∑ x_1 ∈ range 5, ∑ i ∈ range 2, inner ℝ m.Ψ (E i x x_1 (X x x_1))) = …
  rw [if_pos (by simp), ← add_assoc]; congr 1
  --> ⊢ oc0 1 * inner ℝ ((v 1023) m.Ψ) ((v 1023) m.Ψ) + oc0 0 * 1 = oc0 0 + oc0 1 * P0 m
  · simp only [P0, full, v]; /-> ⊢ oc0 1 * inner ℝ ((vv m 10 0 1023) m.Ψ) ((vv m 10 0 1023) m.Ψ) + oc0 0 * 1 = oc0 0 + oc0 1 * inner ℝ ((vv m 10 0 1023) m.Ψ) ((vv m 10 0 1023) m.Ψ) -/ ring
  --> ⊢ ∑ x ∈ range 5, ∑ x_1 ∈ range 5, ∑ i ∈ range 2, inner ℝ m.Ψ (E i x x_1 (X x x_1)) = ∑ p ∈ range 5, ∑ r ∈ range 5, (oc1 p r * γ m p r + ∑ q ∈ range 5, ∑ s ∈ range 5, oc2 p q r s * (Γ m p q r s + δ r q * γ m p s))
  refine sc fun p _ => sc fun r _ => ?_
  --> p : ℕ;  x✝¹ : p < 5;  r : ℕ;  x✝ : r < 5
  --> ⊢ ∑ i ∈ range 2, inner ℝ m.Ψ (E i p r (X p r)) = oc1 p r * γ m p r + …
  simp only [X, sum_comm (s := range 2) (t := range 5)]
  --> ⊢ ∑ x ∈ range 2, inner ℝ m.Ψ (E x p r (oc1 p r • m.Ψ + ∑ x ∈ range 5, ∑ y ∈ range 5, ∑ x_1 ∈ range 2, oc2 p x r y • E x_1 x y m.Ψ)) = …
  simp only [E, map_add, map_sum, map_smul, inner_add_right, inner_sum, real_inner_smul_right, sum_add_distrib, sum_comm (s := range 2) (t := range 5), ← mul_sum, m.adjoint']
  --> ⊢ oc1 p r * ∑ i ∈ range 2, inner ℝ ((m.a (md i p)) m.Ψ) ((m.a (md i r)) m.Ψ) + ∑ x ∈ range 5, ∑ x_1 ∈ range 5, oc2 p x r x_1 * ∑ i ∈ range 2, ∑ i_1 ∈ range 2, inner ℝ ((m.a (md i p)) m.Ψ) ((m.a (md i r)) ((m.c (md i_1 x)) ((m.a (md i_1 x_1)) m.Ψ))) = …
  congr 1; refine sc fun q _ => sc fun s _ => ?_; congr 1
  --> q : ℕ;  x✝¹ : q < 5;  s : ℕ;  x✝ : s < 5
  --> ⊢ ∑ i ∈ range 2, ∑ i_1 ∈ range 2, inner ℝ ((m.a (md i p)) m.Ψ) ((m.a (md i r)) ((m.c (md i_1 q)) ((m.a (md i_1 s)) m.Ψ))) = Γ m p q r s + δ r q * γ m p s
  have this (p q r s) : inner ℝ (m.a p m.Ψ) (m.a r (m.c q (m.a s m.Ψ))) = Car.δ r q * m.γ p s + m.Γ p q r s := by
    rw [← m.adjoint, m.G, m.Γ_swap_right]; /-> ⊢ Car.δ r q * m.γ p s - -m.Γ p q r s = Car.δ r q * m.γ p s + m.Γ p q r s -/ ring
  simp only [this]; spins; ring
end W
end
end

-- Module Cond
section
noncomputable section
namespace W
open Finset QM Numerics
set_option maxHeartbeats 100000

section
variable {ι : Type} {s : Finset ι} {A B : ι → ι → ℝ}
def PM (s : Finset ι) (A : ι → ι → ℝ) := ∀ x : ι → ℝ, 0 ≤ ∑ i ∈ s, ∑ j ∈ s, x i * x j * A i j
lemma PM.form {V : Type*} [AddCommGroup V] [Module ℝ V] (B : V →ₗ[ℝ] V →ₗ[ℝ] ℝ) (h : ∀ u, 0 ≤ B u u) (v : ι → V) :
    PM s fun i j => B (v i) (v j) := fun x => (h (∑ i ∈ s, x i • v i)).trans_eq (by
  --> ⊢ (B (∑ i ∈ s, x i • v i)) (∑ i ∈ s, x i • v i) = ∑ i ∈ s, ∑ j ∈ s, x i * x j * (fun i j => (B (v i)) (v j)) i j
  simp only [map_sum, map_smul, LinearMap.sum_apply, LinearMap.smul_apply, smul_eq_mul, mul_sum]; rw [sum_comm]; /-> ⊢ ∑ y ∈ s, ∑ x_1 ∈ s, x x_1 * (x y * (B (v y)) (v x_1)) = ∑ x_1 ∈ s, ∑ x_2 ∈ s, x x_1 * x x_2 * (B (v x_1)) (v x_2) -/ sring)
lemma PM.gr (v : ι → Fock) : PM s fun i j => inner ℝ (v i) (v j) := .form (innerₗ Fock) (fun u => real_inner_self_nonneg (x := u)) v
lemma PM.add (a : PM s A) (b : PM s B) : PM s fun i j => A i j + B i j := fun x => by
  simpa only [mul_add, sum_add_distrib] using add_nonneg (a x) (b x)
lemma PM.cg (a : PM s A) (e : ∀ i ∈ s, ∀ j ∈ s, A i j = B i j) : PM s B := fun x =>
  (a x).trans_eq (sum_congr rfl fun i hi => sum_congr rfl fun j hj => by rw [e i hi j hj])
lemma PM.sum (a : PM s A) (n : ℕ) (R : ℕ → ι → ℝ) : 0 ≤ ∑ i ∈ s, ∑ j ∈ s, (∑ k ∈ range n, R k i * R k j) * A i j := by
  simp only [sum_mul, sum_comm (t := range n)]; /-> ⊢ 0 ≤ ∑ y ∈ range n, ∑ x ∈ s, ∑ x_1 ∈ s, R y x * R y x_1 * A x x_1 -/ exact sum_nonneg fun k _ => a _
end
def S4 (M : ℕ) (f : ℕ → ℕ → ℕ → ℕ → ℝ) := ∑ p ∈ range M, ∑ q ∈ range M, ∑ r ∈ range M, ∑ s ∈ range M, f p q r s
lemma S4a (M f) : S4 M f = S4 M fun p q r s => f q p r s := sum_comm
lemma S4b (M f) : S4 M f = S4 M fun p q r s => f p r q s := sc fun _ _ => sum_comm
lemma S4c (M f) : S4 M f = S4 M fun p q r s => f p q s r := sc fun _ _ => sc fun _ _ => sum_comm
lemma S4add (M f g) : S4 M (fun p q r s => f p q r s + g p q r s) = S4 M f + S4 M g := by simp only [S4, sum_add_distrib]
lemma S4cg {M f g} (h : ∀ p q r s, f p q r s = g p q r s) : S4 M f = S4 M g := by simp only [S4, h]
lemma rot3 (M) (f : ℕ → ℕ → ℕ → ℝ) : ∑ p ∈ range M, ∑ q ∈ range M, ∑ r ∈ range M, f p q r =
    ∑ q ∈ range M, ∑ r ∈ range M, ∑ p ∈ range M, f p q r := by rw [sum_comm]; exact sc fun _ _ => sum_comm
lemma sw3 (M) (f : ℕ → ℕ → ℕ → ℝ) : ∑ p ∈ range M, ∑ q ∈ range M, ∑ r ∈ range M, f p q r =
    ∑ p ∈ range M, ∑ r ∈ range M, ∑ q ∈ range M, f p q r := sc fun _ _ => sum_comm
macro "deltas" : tactic => `(tactic| simp +contextual only [δ, ite_mul, mul_ite, one_mul, mul_one, zero_mul, mul_zero,
  sum_ite_irrel, sum_const_zero, sum_ite_eq, sum_ite_eq', if_true])
variable (m : Car)
def Ln (M : ℕ) (a : ℝ) (b : ℕ → ℕ → ℝ) (c : ℕ → ℕ → ℕ → ℕ → ℝ) :=
  a + tr M b (γ m) + S4 M fun p q r s => c p q r s * Γ m p q r s
lemma Ln_add {m M a b c a' b' c'} (h : 0 ≤ Ln m M a b c) (k : 0 ≤ Ln m M a' b' c') :
    0 ≤ Ln m M (a + a') (fun p q => b p q + b' p q) fun p q r s => c p q r s + c' p q r s := by
  simp only [Ln, tr, add_mul, S4add, sum_add_distrib] at *; linarith

def Ev (a b p q : ℕ) := m.c (md b q) (m.a (md a p) m.Ψ)
lemma Gx (p q r s) : inner ℝ (m.c q (m.a p m.Ψ)) (m.c s (m.a r m.Ψ)) = Car.δ q s * m.γ p r + m.Γ p s q r := by
  rw [m.G, m.Γ_swap_right]; /-> ⊢ Car.δ q s * m.γ p r - -m.Γ p s q r = Car.δ q s * m.γ p r + m.Γ p s q r -/ ring
lemma momG0 (p q r s) : inner ℝ (Ev m 0 0 p q + Ev m 1 1 p q) (Ev m 0 0 r s + Ev m 1 1 r s) = δ q s * γ m p r + Γ m p s q r := by
  simp only [inner_add_left, inner_add_right, Ev, Gx]; spins; ring
lemma momG1 (p q r s) : inner ℝ (Ev m 0 0 p q - Ev m 1 1 p q) (Ev m 0 0 r s - Ev m 1 1 r s) +
    (inner ℝ (Ev m 0 1 p q) (Ev m 0 1 r s) + inner ℝ (Ev m 1 0 p q) (Ev m 1 0 r s)) +
    (inner ℝ (Ev m 0 1 p q) (Ev m 0 1 r s) + inner ℝ (Ev m 1 0 p q) (Ev m 1 0 r s)) =
    3 * δ q s * γ m p r - 2 * Γ m p s r q - Γ m p s q r := by
  have a := momG0 m p q r s
  --> a : inner ℝ (Ev m 0 0 p q + Ev m 1 1 p q) (Ev m 0 0 r s + Ev m 1 1 r s) = δ q s * γ m p r + Γ m p s q r
  have b : ∑ a ∈ range 2, ∑ b ∈ range 2, inner ℝ (Ev m a b p q) (Ev m a b r s) = 2 * δ q s * γ m p r - Γ m p s r q := by
    simp only [Ev, m.G]; spins; ring
  simp only [inner_add_left, inner_add_right, inner_sub_left, inner_sub_right, s2] at *; linarith
def mQ (p q r s : ℕ) := Γ m p q r s + δ p r * (δ q s * 4) + δ p s * (δ q r * -2) + δ p r * (-2 * γ m q s) + δ q s * (-2 * γ m p r) + δ p s * γ m q r + δ q r * γ m p s
lemma momQ (p q r s) : ∑ a ∈ range 2, ∑ b ∈ range 2, inner ℝ (m.c (md a p) (m.c (md b q) m.Ψ)) (m.c (md a r) (m.c (md b s) m.Ψ)) = mQ m p q r s := by
  simp only [m.Q, mQ, m.γ_comm (md _ s), m.γ_comm (md _ r), m.Γ_comm (md _ r)]; spins; ring
lemma adjQ (M) (Z : ℕ → ℕ → ℕ → ℕ → ℝ) : S4 M (fun p q r s => Z p q r s * mQ m p q r s) =
    Ln m M (∑ p ∈ range M, ∑ q ∈ range M, (4 * Z p q p q - 2 * Z p q q p))
      (fun p r => ∑ q ∈ range M, (Z q p r q + Z p q q r - 2 * Z q p q r - 2 * Z p q r q)) Z := by
  simp only [mQ, mul_add, S4add, Ln]; generalize S4 M (fun p q r s => Z p q r s * Γ m p q r s) = x
  --> x : ℝ
  --> ⊢ ((((((x + S4 M fun p q r s => Z p q r s * (δ p r * (δ q s * 4))) + S4 M fun p q r s => Z p q r s * (δ p s * (δ q r * -2))) + S4 M fun p q r s => Z p q r s * (δ p r * (-2 * γ m q s))) + S4 M fun p q r s => Z p q r s * (δ q s * (-2 * γ m p r))) + S4 M fun p q r s => Z p q r s * (δ p s * γ m q r)) + S4 M fun p q r s => Z p q r s * (δ q r * γ m p s)) = ∑ p ∈ range M, … + tr M … (γ m) + x
  simp only [S4]; deltas
  rw [rot3 M fun p q s => Z p q p s * _, sw3 M fun p q r => Z p q r q * _, rot3 M fun p q r => Z p q r p * _, sw3 M fun p q r => Z p q q r * _]
  --> ⊢ x + ∑ x ∈ range M, ∑ x_1 ∈ range M, Z x x_1 x x_1 * 4 + ∑ x ∈ range M, ∑ x_1 ∈ range M, Z x x_1 x_1 x * -2 + ∑ q ∈ range M, ∑ r ∈ range M, ∑ p ∈ range M, Z p q p r * (-2 * γ m q r) + ∑ p ∈ range M, ∑ r ∈ range M, ∑ q ∈ range M, Z p q r q * (-2 * γ m p r) + ∑ q ∈ range M, ∑ r ∈ range M, ∑ p ∈ range M, Z p q r p * γ m q r + ∑ p ∈ range M, ∑ r ∈ range M, ∑ q ∈ range M, Z p q q r * γ m p r = …
  rw [add_comm _ x]; simp only [add_assoc x]; congr 1
  --> ⊢ … + … + … + … + … + … = …
  simp only [tr, ← sum_add_distrib]; refine sc fun p _ => sc fun q _ => ?_
  --> p : ℕ;  x✝¹ : p < M;  q : ℕ;  x✝ : q < M
  --> ⊢ Z p q p q * 4 + Z p q q p * -2 + ∑ p_1 ∈ range M, Z p_1 p p_1 q * (-2 * γ m p q) + ∑ q_1 ∈ range M, Z p q_1 q q_1 * (-2 * γ m p q) + ∑ p_1 ∈ range M, Z p_1 p q p_1 * γ m p q + ∑ q_1 ∈ range M, Z p q_1 q_1 q * γ m p q = 4 * Z p q p q - 2 * Z p q q p + (∑ q_1 ∈ range M, (Z q_1 p q q_1 + Z p q_1 q_1 q - 2 * Z q_1 p q_1 q - 2 * Z p q_1 q q_1)) * γ m p q
  simp only [add_assoc (_ * (4 : ℝ) + _), ← sum_add_distrib, sum_mul]; /-> ⊢ Z p q p q * 4 + Z p q q p * -2 + ∑ x ∈ range M, (Z x p x q * (-2 * γ m p q) + Z p x q x * (-2 * γ m p q) + Z x p q x * γ m p q + Z p x x q * γ m p q) = 4 * Z p q p q - 2 * Z p q q p + ∑ i ∈ range M, (Z i p q i + Z p i i q - 2 * Z i p i q - 2 * Z p i q i) * γ m p q -/ congr 1 <;> sring
lemma adjG (M) (Z Y : ℕ → ℕ → ℕ → ℕ → ℝ) (a b) : a + tr M b (γ m) + S4 M (fun p q r s => Z p q r s * (δ q s * γ m p r + Γ m p s q r)) +
    S4 M (fun p q r s => Y p q r s * (3 * δ q s * γ m p r - 2 * Γ m p s r q - Γ m p s q r)) =
    Ln m M a (fun p r => ∑ q ∈ range M, (Z p q r q + 3 * Y p q r q) + b p r) fun p q r s => Z p r s q - 2 * Y p s r q - Y p r s q := by
  rw [add_assoc, ← S4add, S4cg (g := fun p q r s => δ q s * ((Z p q r s + 3 * Y p q r s) * γ m p r) +
    ((Z p q r s - Y p q r s) * Γ m p s q r + -2 * Y p q r s * Γ m p s r q)) (by intros; ring), S4add, S4add, Ln, ← add_assoc]
  --> ⊢ (a + tr M b (γ m) + S4 M fun p q r s => δ q s * ((Z p q r s + 3 * Y p q r s) * γ m p r)) + ((S4 M fun p q r s => (Z p q r s - Y p q r s) * Γ m p s q r) + S4 M fun p q r s => -2 * Y p q r s * Γ m p s r q) = a + tr M … (γ m) + S4 M fun p q r s => (Z p r s q - 2 * Y p s r q - Y p r s q) * Γ m p q r s
  congr 1
  --> ⊢ (a + tr M b (γ m) + S4 M fun p q r s => δ q s * ((Z p q r s + 3 * Y p q r s) * γ m p r)) = a + tr M (fun p r => ∑ q ∈ range M, (Z p q r q + 3 * Y p q r q) + b p r) (γ m)
  · simp only [S4]; deltas; rw [sw3]; simp only [tr, add_mul _ (b _ _), sum_add_distrib (g := fun j => b _ j * _), sum_mul]
    --> ⊢ a + ∑ i ∈ range M, ∑ j ∈ range M, b i j * γ m i j + ∑ p ∈ range M, ∑ r ∈ range M, ∑ q ∈ range M, (Z p q r q + 3 * Y p q r q) * γ m p r = a + ∑ x ∈ range M, (∑ x_1 ∈ range M, ∑ i ∈ range M, (Z x i x_1 i + 3 * Y x i x_1 i) * γ m x x_1 + ∑ x_1 ∈ range M, b x x_1 * γ m x x_1)
    rw [sum_add_distrib]; /-> ⊢ … = a + (∑ x ∈ range M, … + ∑ x ∈ range M, …) -/ ring
  --> ⊢ ((S4 M fun p q r s => (Z p q r s - Y p q r s) * Γ m p s q r) + S4 M fun p q r s => -2 * Y p q r s * Γ m p s r q) = S4 M fun p q r s => (Z p r s q - 2 * Y p s r q - Y p r s q) * Γ m p q r s
  · conv_lhs => congr; rw [S4c, S4b]; rfl; rw [S4c, S4b, S4c]
    --> ⊢ ((S4 M fun p q r s => (Z p r s q - Y p r s q) * Γ m p q r s) + S4 M fun p q r s => -2 * Y p s r q * Γ m p q r s) = …
    rw [← S4add]; /-> ⊢ (S4 M fun p q r s => … + -2 * Y p s r q * Γ m p q r s) = … -/ exact S4cg (by intros; /-> ⊢ (Z p✝ r✝ s✝ q✝ - Y p✝ r✝ s✝ q✝) * Γ m p✝ q✝ r✝ s✝ + -2 * Y p✝ s✝ r✝ q✝ * Γ m p✝ q✝ r✝ s✝ = (Z p✝ r✝ s✝ q✝ - 2 * Y p✝ s✝ r✝ q✝ - Y p✝ r✝ s✝ q✝) * Γ m p✝ q✝ r✝ s✝ -/ ring)

def Ov (a p q r : ℕ) := ∑ b ∈ range 2, m.c (md b r) (m.a (md b q) (m.a (md a p) m.Ψ))
def Ow (a p q r : ℕ) := ∑ b ∈ range 2, m.c (md a p) (m.c (md b q) (m.a (md b r) m.Ψ))
lemma momT (p q r s t u) : ∑ a ∈ range 2, (inner ℝ (Ov m a p q r) (Ov m a s t u) + inner ℝ (Ow m a p q r) (Ow m a s t u)) =
    δ p s * (δ q t * (2 * γ m r u)) + δ p t * (δ q s * -γ m r u) + (δ r u * Γ m p q s t + δ p s * (2 * Γ m u q t r) + δ q t * -Γ m u p r s + δ p t * -Γ m u q s r + δ q s * -Γ m u p t r) := by
  have T (p q r s t u) := m.T2 p q r s t u
  --> T : ∀ (p q r s t u : ℕ), inner ℝ ((m.c r) ((m.a q) ((m.a p) m.Ψ))) ((m.c u) ((m.a t) ((m.a s) m.Ψ))) + inner ℝ ((m.c p) ((m.c q) ((m.a r) m.Ψ))) ((m.c s) ((m.c t) ((m.a u) m.Ψ))) = Car.δ r u * m.Γ p q s t + (Car.δ p s * Car.δ q t - Car.δ p t * Car.δ q s) * m.γ r u - Car.δ p s * m.Γ r t u q - Car.δ q t * m.Γ r s u p + Car.δ p t * m.Γ r s u q + Car.δ q s * m.Γ r t u p
  conv at T =>
    --> | ∀ (p q r s t u : ℕ), inner ℝ ((m.c r) ((m.a q) ((m.a p) m.Ψ))) ((m.c u) ((m.a t) ((m.a s) m.Ψ))) + inner ℝ ((m.c p) ((m.c q) ((m.a r) m.Ψ))) ((m.c s) ((m.c t) ((m.a u) m.Ψ))) = Car.δ r u * m.Γ p q s t + (Car.δ p s * Car.δ q t - Car.δ p t * Car.δ q s) * m.γ r u - Car.δ p s * m.Γ r t u q - Car.δ q t * m.Γ r s u p + Car.δ p t * m.Γ r s u q + Car.δ q s * m.Γ r t u p
    intro p q r s t u
    rw [m.Γ_comm r t u q, m.Γ_comm r s u p, m.Γ_comm r s u q, m.Γ_comm r t u p, m.Γ_swap_right u q r t, m.Γ_swap_right u q r s, m.Γ_swap_right u p r t]
  --> T : ∀ (p q r s t u : ℕ), … = … - Car.δ p s * -m.Γ u q t r - Car.δ q t * m.Γ u p r s + Car.δ p t * -m.Γ u q s r + Car.δ q s * -m.Γ u p t r
  simp only [Ov, Ow, sum_inner]; simp only [inner_sum, ← sum_add_distrib, T]; spins; ring
lemma momTa (p q r s) : ∑ a ∈ range 2, inner ℝ (Ov m a p q r) (m.a (md a s) m.Ψ) = Γ m p q s r := by
  simp only [Ov, sum_inner, m.adjoint]; /-> ⊢ ∑ a ∈ range 2, ∑ x ∈ range 2, inner ℝ ((m.a (md x q)) ((m.a (md a p)) m.Ψ)) ((m.a (md x r)) ((m.a (md a s)) m.Ψ)) = Γ m p q s r -/ rfl
lemma momTc (p q r s) : ∑ a ∈ range 2, inner ℝ (Ow m a p q r) (m.c (md a s) m.Ψ) = δ p s * (2 * γ m q r) + δ q s * -γ m p r + -Γ m p q s r := by
  have this (p q r s) : inner ℝ (m.c p (m.c q (m.a r m.Ψ))) (m.c s m.Ψ) = Car.δ p s * m.γ q r - Car.δ q s * m.γ p r - m.Γ p q s r := by
    rw [m.inner_c, m.adjoint, ← m.adjoint' s, real_inner_comm (m.c s _), Gx, real_inner_comm, Car.δ_comm s q]; unfold Car.γ; /-> ⊢ Car.δ p s * inner ℝ ((m.a q) m.Ψ) ((m.a r) m.Ψ) - (Car.δ q s * inner ℝ ((m.a p) m.Ψ) ((m.a r) m.Ψ) + m.Γ p q s r) = Car.δ p s * inner ℝ ((m.a q) m.Ψ) ((m.a r) m.Ψ) - Car.δ q s * inner ℝ ((m.a p) m.Ψ) ((m.a r) m.Ψ) - m.Γ p q s r -/ ring
  simp only [Ow, sum_inner, this]; spins; ring
lemma momh (p r) : ∑ a ∈ range 2, inner ℝ (m.c (md a p) m.Ψ) (m.c (md a r) m.Ψ) = δ p r * 2 - γ m p r := by
  simp only [m.inner_c, m.normal, real_inner_comm (m.a (md _ p) _)]; spins; unfold Car.γ; /-> ⊢ δ p r * 1 - inner ℝ ((m.a (md 0 p)) m.Ψ) ((m.a (md 0 r)) m.Ψ) + (δ p r * 1 - inner ℝ ((m.a (md 1 p)) m.Ψ) ((m.a (md 1 r)) m.Ψ)) = δ p r * 2 - (inner ℝ ((m.a (md 0 p)) m.Ψ) ((m.a (md 0 r)) m.Ψ) + inner ℝ ((m.a (md 1 p)) m.Ψ) ((m.a (md 1 r)) m.Ψ)) -/ ring
def S5 (M : ℕ) (f : ℕ → ℕ → ℕ → ℕ → ℕ → ℝ) := ∑ p ∈ range M, ∑ q ∈ range M, ∑ r ∈ range M, ∑ s ∈ range M, ∑ t ∈ range M, f p q r s t
lemma S5a (M f) : S5 M f = S5 M fun p q r s t => f q p r s t := sum_comm
lemma S5b (M f) : S5 M f = S5 M fun p q r s t => f p r q s t := sc fun _ _ => sum_comm
lemma S5c (M f) : S5 M f = S5 M fun p q r s t => f p q s r t := sc fun _ _ => sc fun _ _ => sum_comm
lemma S5d (M f) : S5 M f = S5 M fun p q r s t => f p q r t s := sc fun _ _ => sc fun _ _ => sc fun _ _ => sum_comm
lemma pe0 (M) (f : ℕ → ℕ → ℕ → ℕ → ℕ → ℝ) : ∑ p ∈ range M, ∑ q ∈ range M, ∑ r ∈ range M, ∑ s ∈ range M, ∑ u ∈ range M, f p q r s u =
    ∑ p ∈ range M, ∑ q ∈ range M, ∑ s ∈ range M, ∑ u ∈ range M, ∑ r ∈ range M, f p q r s u := by
  change S5 M f = _; rw [S5c, S5d]; /-> ⊢ (S5 M fun p q r s t => f p q t r s) = … -/ rfl
lemma pe1 (M) (f : ℕ → ℕ → ℕ → ℕ → ℕ → ℝ) : ∑ p ∈ range M, ∑ q ∈ range M, ∑ r ∈ range M, ∑ s ∈ range M, ∑ u ∈ range M, f p q r s u =
    ∑ u ∈ range M, ∑ q ∈ range M, ∑ s ∈ range M, ∑ r ∈ range M, ∑ p ∈ range M, f p q r s u := by
  change S5 M f = _; rw [S5a, S5b, S5c, S5d, S5b, S5c, S5b, S5a]; /-> ⊢ (S5 M fun p q r s t => f t q s r p) = … -/ rfl
lemma pe2 (M) (f : ℕ → ℕ → ℕ → ℕ → ℕ → ℝ) : ∑ p ∈ range M, ∑ q ∈ range M, ∑ r ∈ range M, ∑ s ∈ range M, ∑ u ∈ range M, f p q r s u =
    ∑ u ∈ range M, ∑ p ∈ range M, ∑ r ∈ range M, ∑ s ∈ range M, ∑ q ∈ range M, f p q r s u := by
  change S5 M f = _; rw [S5b, S5c, S5d, S5c, S5b, S5a]; /-> ⊢ (S5 M fun p q r s t => f q t r s p) = … -/ rfl
lemma pe3 (M) (f : ℕ → ℕ → ℕ → ℕ → ℕ → ℝ) : ∑ p ∈ range M, ∑ q ∈ range M, ∑ r ∈ range M, ∑ s ∈ range M, ∑ u ∈ range M, f p q r s u =
    ∑ u ∈ range M, ∑ p ∈ range M, ∑ s ∈ range M, ∑ r ∈ range M, ∑ q ∈ range M, f p q r s u := by
  change S5 M f = _; rw [S5b, S5c, S5d, S5b, S5c, S5b, S5a]; rfl
lemma posT (M) (t : ℕ → ℕ → ℕ → ℝ) (x y : ℕ → ℝ) : 0 ≤ Ln m M (∑ p ∈ range M, 2 * y p ^ 2)
    (fun a b => ∑ p ∈ range M, ∑ q ∈ range M, t p q a * (2 * t p q b - t q p b) + ∑ p ∈ range M, (4 * t p a b - 2 * t a p b) * y p + x a * x b - y a * y b)
    fun a b c d => ∑ x ∈ range M, t a b x * t c d x + ∑ x ∈ range M, (t x b d * (2 * t x c a - t c x a) - t b x c * t d x a - t b x d * t x c a) + 2 * t a b d * (x c - y c) := by
  let L (O : ℕ → ℕ → ℕ → Fock) := ∑ p ∈ range M, ∑ q ∈ range M, ∑ r ∈ range M, t p q r • O p q r
  let X (a) := lc M x fun s => m.a (md a s) m.Ψ
  let Y (a) := lc M y fun s => m.c (md a s) m.Ψ
  have h1 : ∑ a ∈ range 2, (inner ℝ (L (Ov m a)) (L (Ov m a)) + inner ℝ (L (Ow m a)) (L (Ow m a))) =
      tr M (fun a b => ∑ p ∈ range M, ∑ q ∈ range M, t p q a * (2 * t p q b - t q p b)) (γ m) + S4 M fun a b c d =>
      (∑ x ∈ range M, t a b x * t c d x + ∑ x ∈ range M, (t x b d * (2 * t x c a - t c x a) - t b x c * t d x a - t b x d * t x c a)) * Γ m a b c d := by
    conv_lhs =>
      --> | ∑ a ∈ range 2, (inner ℝ (L (Ov m a)) (L (Ov m a)) + inner ℝ (L (Ow m a)) (L (Ow m a)))
      simp only [L, sum_inner]
      --> | ∑ x ∈ range 2, (∑ x_1 ∈ range M, ∑ x_2 ∈ range M, ∑ i ∈ range M, inner ℝ (t x_1 x_2 i • Ov m x x_1 x_2 i) (∑ p ∈ range M, ∑ q ∈ range M, ∑ r ∈ range M, t p q r • Ov m x p q r) + ∑ x_1 ∈ range M, ∑ x_2 ∈ range M, ∑ i ∈ range M, inner ℝ (t x_1 x_2 i • Ow m x x_1 x_2 i) (∑ p ∈ range M, ∑ q ∈ range M, ∑ r ∈ range M, t p q r • Ow m x p q r))
      simp only [inner_sum, inner_smul_left, inner_smul_right, conj_trivial, ← sum_add_distrib, ← mul_add, sum_comm (s := range 2) (t := range M)]
      --> | ∑ x ∈ range M, ∑ x_1 ∈ range M, ∑ x_2 ∈ range M, ∑ x_3 ∈ range M, ∑ x_4 ∈ range M, ∑ y ∈ range M, ∑ x_5 ∈ range 2, t x_3 x_4 y * (t x x_1 x_2 * (inner ℝ (Ov m x_5 x x_1 x_2) (Ov m x_5 x_3 x_4 y) + inner ℝ (Ow m x_5 x x_1 x_2) (Ow m x_5 x_3 x_4 y)))
      simp only [← mul_sum (range 2), momT]
      --> | ∑ x ∈ range M, ∑ x_1 ∈ range M, ∑ x_2 ∈ range M, ∑ x_3 ∈ range M, ∑ x_4 ∈ range M, ∑ x_5 ∈ range M, t x_3 x_4 x_5 * (t x x_1 x_2 * (δ x x_3 * (δ x_1 x_4 * (2 * γ m x_2 x_5)) + δ x x_4 * (δ x_1 x_3 * -γ m x_2 x_5) + (δ x_2 x_5 * Γ m x x_1 x_3 x_4 + δ x x_3 * (2 * Γ m x_5 x_1 x_4 x_2) + δ x_1 x_4 * -Γ m x_5 x x_2 x_3 + δ x x_4 * -Γ m x_5 x_1 x_3 x_2 + δ x_1 x_3 * -Γ m x_5 x x_4 x_2)))
      simp only [mul_add, sum_add_distrib]
    deltas; congr 1
    --> ⊢ ∑ x ∈ range M, ∑ x_1 ∈ range M, ∑ x_2 ∈ range M, ∑ x_3 ∈ range M, t x x_1 x_3 * (t x x_1 x_2 * (2 * γ m x_2 x_3)) + ∑ x ∈ range M, ∑ x_1 ∈ range M, ∑ x_2 ∈ range M, ∑ x_3 ∈ range M, t x_1 x x_3 * (t x x_1 x_2 * -γ m x_2 x_3) = …
    · simp only [← sum_add_distrib, tr, sum_mul]
      --> ⊢ ∑ x ∈ range M, ∑ x_1 ∈ range M, ∑ x_2 ∈ range M, ∑ x_3 ∈ range M, (… + …) = ∑ x ∈ range M, ∑ x_1 ∈ range M, ∑ x_2 ∈ range M, ∑ i ∈ range M, t x_2 i x * (2 * t x_2 i x_1 - t i x_2 x_1) * γ m x x_1
      change S4 M _ = _; rw [S4b, S4a, S4c, S4b]; unfold S4; /-> ⊢ ∑ p ∈ range M, ∑ q ∈ range M, ∑ r ∈ range M, ∑ s ∈ range M, (fun p q r s => t r s q * (t r s p * (2 * γ m p q)) + t s r q * (t r s p * -γ m p q)) p q r s = … -/ sring
    · rw [pe0 M fun p q r s u => t s u r * _, pe1 M fun p q r s u => t p s u * _, pe2 M fun p q r s u => t s q u * (t p q r * _),
        pe1 M fun p q r s u => t s p u * (t p q r * _), pe3 M fun p q r s u => t q s u * (t p q r * _)]
      simp only [S4, ← sum_add_distrib, sum_mul]; sring
  have cx (O : ℕ → ℕ → ℕ → ℕ → Fock) (x) (v : ℕ → ℕ → Fock) : ∑ a ∈ range 2, inner ℝ (L (O a)) (lc M x (v a)) =
      S4 M fun p q r s => t p q r * x s * ∑ a ∈ range 2, inner ℝ (O a p q r) (v a s) := by
    simp only [L, sum_inner]
    --> ⊢ ∑ x_1 ∈ range 2, ∑ x_2 ∈ range M, ∑ x_3 ∈ range M, ∑ i ∈ range M, inner ℝ (t x_2 x_3 i • O x_1 x_2 x_3 i) (lc M x (v x_1)) = …
    simp only [lc, S4, inner_sum, inner_smul_left, inner_smul_right, conj_trivial, mul_sum, sum_comm (s := range 2) (t := range M)]; /-> ⊢ ∑ x_1 ∈ range M, ∑ x_2 ∈ range M, ∑ x_3 ∈ range M, ∑ y ∈ range M, ∑ x_4 ∈ range 2, x y * (t x_1 x_2 x_3 * inner ℝ (O x_4 x_1 x_2 x_3) (v x_4 y)) = ∑ x_1 ∈ range M, ∑ x_2 ∈ range M, ∑ x_3 ∈ range M, ∑ x_4 ∈ range M, ∑ i ∈ range 2, t x_1 x_2 x_3 * x x_4 * inner ℝ (O i x_1 x_2 x_3) (v i x_4) -/ sring
  have h2 : 2 * (∑ a ∈ range 2, inner ℝ (L (Ov m a)) (X a) + ∑ a ∈ range 2, inner ℝ (L (Ow m a)) (Y a)) =
      tr M (fun a b => ∑ p ∈ range M, (4 * t p a b - 2 * t a p b) * y p) (γ m) + S4 M fun a b c d => 2 * t a b d * (x c - y c) * Γ m a b c d := by
    simp only [X, Y, cx, momTa, momTc]; simp only [mul_add (_ * _), S4add]
    --> ⊢ 2 * ((S4 M fun p q r s => t p q r * x s * Γ m p q s r) + (((S4 M fun p q r s => t p q r * y s * (δ p s * (2 * γ m q r))) + S4 M fun p q r s => t p q r * y s * (δ q s * -γ m p r)) + S4 M fun p q r s => t p q r * y s * -Γ m p q s r)) = …
    rw [add_left_comm, mul_add]; congr 1
    --> ⊢ 2 * ((S4 M fun p q r s => t p q r * y s * (δ p s * (2 * γ m q r))) + S4 M fun p q r s => t p q r * y s * (δ q s * -γ m p r)) = tr M (fun a b => ∑ p ∈ range M, (4 * t p a b - 2 * t a p b) * y p) (γ m)
    · simp only [S4]; deltas; rw [rot3, sw3 M fun p q r => t p q r * y q * _]
      --> ⊢ 2 * (∑ q ∈ range M, ∑ r ∈ range M, ∑ p ∈ range M, t p q r * y p * (2 * γ m q r) + ∑ p ∈ range M, ∑ r ∈ range M, ∑ q ∈ range M, t p q r * y q * -γ m p r) = …
      simp only [tr, ← sum_add_distrib, mul_sum, sum_mul]; /-> ⊢ ∑ x ∈ range M, ∑ x_1 ∈ range M, ∑ i ∈ range M, 2 * (t i x x_1 * y i * (2 * γ m x x_1) + t x i x_1 * y i * -γ m x x_1) = ∑ x ∈ range M, ∑ x_1 ∈ range M, ∑ i ∈ range M, (4 * t i x x_1 - 2 * t x i x_1) * y i * γ m x x_1 -/ sring
    --> ⊢ 2 * ((S4 M fun p q r s => t p q r * x s * Γ m p q s r) + S4 M fun p q r s => t p q r * y s * -Γ m p q s r) = S4 M fun a b c d => 2 * t a b d * (x c - y c) * Γ m a b c d
    · rw [← S4add, S4c]; simp only [S4, mul_sum]; /-> ⊢ ∑ x_1 ∈ range M, ∑ x_2 ∈ range M, ∑ x_3 ∈ range M, ∑ i ∈ range M, 2 * (t x_1 x_2 i * x x_3 * Γ m x_1 x_2 x_3 i + t x_1 x_2 i * y x_3 * -Γ m x_1 x_2 x_3 i) = ∑ x_1 ∈ range M, ∑ x_2 ∈ range M, ∑ x_3 ∈ range M, ∑ x_4 ∈ range M, 2 * t x_1 x_2 x_4 * (x x_3 - y x_3) * Γ m x_1 x_2 x_3 x_4 -/ sring
  have qd (x) (v : ℕ → ℕ → Fock) : ∑ a ∈ range 2, inner ℝ (lc M x (v a)) (lc M x (v a)) =
      tr M (fun a b => x a * x b) fun p r => ∑ a ∈ range 2, inner ℝ (v a p) (v a r) := by
    simp only [lc, sum_inner]
    --> ⊢ ∑ a ∈ range 2, ∑ i ∈ range M, inner ℝ (x i • v a i) (∑ i ∈ range M, x i • v a i) = …
    simp only [tr, inner_sum, inner_smul_left, inner_smul_right, conj_trivial, mul_sum, sum_comm (s := range 2) (t := range M)]; /-> ⊢ ∑ x_1 ∈ range M, ∑ y ∈ range M, ∑ x_2 ∈ range 2, x y * (x x_1 * inner ℝ (v x_2 x_1) (v x_2 y)) = ∑ x_1 ∈ range M, ∑ x_2 ∈ range M, ∑ i ∈ range 2, x x_1 * x x_2 * inner ℝ (v i x_1) (v i x_2) -/ sring
  have h3 : ∑ a ∈ range 2, inner ℝ (X a) (X a) = tr M (fun a b => x a * x b) (γ m) := qd _ _
  have h4 : ∑ a ∈ range 2, inner ℝ (Y a) (Y a) = ∑ p ∈ range M, 2 * y p ^ 2 - tr M (fun a b => y a * y b) (γ m) := by
    simp only [Y, qd, momh, tr, mul_sub, sum_sub_distrib]; congr 1; deltas; /-> ⊢ ∑ x ∈ range M, y x * y x * 2 = ∑ p ∈ range M, 2 * y p ^ 2 -/ sring
  have n (u v : Fock) : 0 ≤ inner ℝ u u + 2 * inner ℝ u v + inner ℝ v v := real_inner_add_add_self u v ▸ real_inner_self_nonneg
  have a := n (L (Ov m 0)) (X 0); have b := n (L (Ov m 1)) (X 1); have c := n (L (Ow m 0)) (Y 0); have d := n (L (Ow m 1)) (Y 1)
  --> a : 0 ≤ inner ℝ (L (Ov m 0)) (L (Ov m 0)) + 2 * inner ℝ (L (Ov m 0)) (X 0) + inner ℝ (X 0) (X 0)
  --> b : 0 ≤ inner ℝ (L (Ov m 1)) (L (Ov m 1)) + 2 * inner ℝ (L (Ov m 1)) (X 1) + inner ℝ (X 1) (X 1)
  --> c : 0 ≤ inner ℝ (L (Ow m 0)) (L (Ow m 0)) + 2 * inner ℝ (L (Ow m 0)) (Y 0) + inner ℝ (Y 0) (Y 0)
  --> d : 0 ≤ inner ℝ (L (Ow m 1)) (L (Ow m 1)) + 2 * inner ℝ (L (Ow m 1)) (Y 1) + inner ℝ (Y 1) (Y 1)
  simp only [s2, Ln, tr, add_mul _ _ (γ _ _ _), sub_mul _ _ (γ _ _ _), add_mul _ _ (Γ _ _ _ _ _), S4add, sum_add_distrib, sum_sub_distrib] at h1 h2 h3 h4 ⊢
  --> h2 : 2 * (inner ℝ (L (Ov m 0)) (X 0) + inner ℝ (L (Ov m 1)) (X 1) + (inner ℝ (L (Ow m 0)) (Y 0) + inner ℝ (L (Ow m 1)) (Y 1))) = ∑ x ∈ range M, ∑ x_1 ∈ range M, (∑ p ∈ range M, (4 * t p x x_1 - 2 * t x p x_1) * y p) * γ m x x_1 + …
  --> h3 : inner ℝ (X 0) (X 0) + inner ℝ (X 1) (X 1) = ∑ x_1 ∈ range M, ∑ x_2 ∈ range M, x x_1 * x x_2 * γ m x_1 x_2
  --> h4 : inner ℝ (Y 0) (Y 0) + inner ℝ (Y 1) (Y 1) = ∑ p ∈ range M, 2 * y p ^ 2 - ∑ x ∈ range M, ∑ x_1 ∈ range M, y x * y x_1 * γ m x x_1
  --> ⊢ (long)
  linarith

lemma integral_count (n : ℕ) (k : ℤ) (u : Fock) : 0 ≤ ∑ p ∈ range n, ∑ q ∈ range n, ‖m.a q (m.a p u)‖ ^ 2 -
    2 * (k - 1) * ∑ p ∈ range n, ‖m.a p u‖ ^ 2 + k * (k - 1) * ‖u‖ ^ 2 := by
  induction n generalizing k u with
  | zero =>
    --> ⊢ 0 ≤ ∑ p ∈ range 0, ∑ q ∈ range 0, ‖(m.a q) ((m.a p) u)‖ ^ 2 - 2 * (↑k - 1) * ∑ p ∈ range 0, ‖(m.a p) u‖ ^ 2 + ↑k * (↑k - 1) * ‖u‖ ^ 2
    have : (0 : ℝ) ≤ k * (k - 1) := by exact_mod_cast (by nlinarith [Int.le_self_sq k] : 0 ≤ k * (k - 1))
    simpa using mul_nonneg this (sq_nonneg ‖u‖)
  | succ n ih =>
    --> ih : ∀ (k : ℤ) (u : Fock), 0 ≤ ∑ p ∈ range n, ∑ q ∈ range n, ‖(m.a q) ((m.a p) u)‖ ^ 2 - 2 * (↑k - 1) * ∑ p ∈ range n, ‖(m.a p) u‖ ^ 2 + ↑k * (↑k - 1) * ‖u‖ ^ 2
    --> ⊢ 0 ≤ ∑ p ∈ range (n + 1), ∑ q ∈ range (n + 1), ‖(m.a q) ((m.a p) u)‖ ^ 2 - 2 * (↑k - 1) * ∑ p ∈ range (n + 1), ‖(m.a p) u‖ ^ 2 + ↑k * (↑k - 1) * ‖u‖ ^ 2
    have a := ih (k - 1) (m.a n u); have b := ih k (m.c n u)
    --> a : 0 ≤ ∑ p ∈ range n, ∑ q ∈ range n, ‖(m.a q) ((m.a p) ((m.a n) u))‖ ^ 2 - 2 * (↑(k - 1) - 1) * ∑ p ∈ range n, ‖(m.a p) ((m.a n) u)‖ ^ 2 + ↑(k - 1) * (↑(k - 1) - 1) * ‖(m.a n) u‖ ^ 2
    --> b : 0 ≤ ∑ p ∈ range n, ∑ q ∈ range n, ‖(m.a q) ((m.a p) ((m.c n) u))‖ ^ 2 - 2 * (↑k - 1) * ∑ p ∈ range n, ‖(m.a p) ((m.c n) u)‖ ^ 2 + ↑k * (↑k - 1) * ‖(m.c n) u‖ ^ 2
    have sp (u) : ‖m.c n u‖ ^ 2 = ‖u‖ ^ 2 - ‖m.a n u‖ ^ 2 := by simpa [Car.δ] using m.inner_c n n u u
    have c (p) (h : p ∈ range n) (u) : m.a p (m.c n u) = -m.c n (m.a p u) := by simp [m.ac, Car.δ, (mem_range.1 h).ne]
    have d (p) (h : p ∈ range n) (u) : m.a p (m.a n u) = -m.a n (m.a p u) := m.aa ..
    simp only [sum_range_succ, sum_add_distrib, aa0]
    --> ⊢ 0 ≤ ∑ x ∈ range n, ∑ q ∈ range n, ‖(m.a q) ((m.a x) u)‖ ^ 2 + ∑ q ∈ range n, ‖(m.a q) ((m.a n) u)‖ ^ 2 + (∑ x ∈ range n, ‖(m.a n) ((m.a x) u)‖ ^ 2 + ‖0‖ ^ 2) - 2 * (↑k - 1) * (∑ p ∈ range n, ‖(m.a p) u‖ ^ 2 + ‖(m.a n) u‖ ^ 2) + ↑k * (↑k - 1) * ‖u‖ ^ 2
    simp +contextual only [c, d, map_neg, norm_neg, sp, sum_sub_distrib, norm_zero] at a b ⊢
    --> a : 0 ≤ ∑ x ∈ range n, ∑ x_1 ∈ range n, ‖(m.a n) ((m.a x_1) ((m.a x) u))‖ ^ 2 - 2 * (↑(k - 1) - 1) * ∑ x ∈ range n, ‖(m.a n) ((m.a x) u)‖ ^ 2 + …
    --> b : 0 ≤ ∑ x ∈ range n, ∑ x_1 ∈ range n, ‖(m.a x_1) ((m.a x) u)‖ ^ 2 - ∑ x ∈ range n, ∑ x_1 ∈ range n, ‖(m.a n) ((m.a x_1) ((m.a x) u))‖ ^ 2 - 2 * (↑k - 1) * (∑ x ∈ range n, ‖(m.a x) u‖ ^ 2 - ∑ x ∈ range n, ‖(m.a n) ((m.a x) u)‖ ^ 2) + ↑k * (↑k - 1) * (‖u‖ ^ 2 - ‖(m.a n) u‖ ^ 2)
    --> ⊢ 0 ≤ … + … + (∑ x ∈ range n, ‖(m.a n) ((m.a x) u)‖ ^ 2 + 0 ^ 2) - … + ↑k * (↑k - 1) * ‖u‖ ^ 2
    push_cast at a; /-> a : 0 ≤ … - 2 * (↑k - 1 - 1) * … + (↑k - 1) * (↑k - 1 - 1) * ‖(m.a n) u‖ ^ 2 -/ linarith
lemma sum_md (M) (f : ℕ → ℝ) : ∑ p ∈ range (M * 2), f p = ∑ p ∈ range M, ∑ s ∈ range 2, f (md s p) := by
  rw [← sum_range_div_mod]; /-> ⊢ ∑ p ∈ range (M * 2), f p = ∑ p ∈ range (M * 2), f (md (p % 2) (p / 2)) -/ simp only [md, Nat.div_add_mod]
lemma posQQ (M) : 0 ≤ ∑ p ∈ range M, ∑ q ∈ range M, Γ m p q p q - 18 * ∑ p ∈ range M, γ m p p + 90 := by
  have := integral_count m (M * 2) 10 m.Ψ
  --> this : 0 ≤ ∑ p ∈ range (M * 2), ∑ q ∈ range (M * 2), ‖(m.a q) ((m.a p) m.Ψ)‖ ^ 2 - 2 * (↑10 - 1) * ∑ p ∈ range (M * 2), ‖(m.a p) m.Ψ‖ ^ 2 + ↑10 * (↑10 - 1) * ‖m.Ψ‖ ^ 2
  simp only [sum_md, ← real_inner_self_eq_norm_sq, m.normal, sum_comm (s := range 2) (t := range M)] at this
  --> this : 0 ≤ ∑ x ∈ range M, ∑ y ∈ range M, ∑ x_1 ∈ range 2, ∑ s ∈ range 2, inner ℝ ((m.a (md s y)) ((m.a (md x_1 x)) m.Ψ)) ((m.a (md s y)) ((m.a (md x_1 x)) m.Ψ)) - 2 * (↑10 - 1) * ∑ p ∈ range M, ∑ s ∈ range 2, inner ℝ ((m.a (md s p)) m.Ψ) ((m.a (md s p)) m.Ψ) + ↑10 * (↑10 - 1) * 1
  simp only [γ, Γ, Car.γ, Car.Γ]; push_cast at this; /-> this : 0 ≤ … - 2 * (10 - 1) * … + 10 * (10 - 1) * 1  ⊢ 0 ≤ ∑ p ∈ range M, ∑ q ∈ range M, ∑ a ∈ range 2, ∑ b ∈ range 2, inner ℝ ((m.a (md b q)) ((m.a (md a p)) m.Ψ)) ((m.a (md b q)) ((m.a (md a p)) m.Ψ)) - 18 * ∑ p ∈ range M, ∑ s ∈ range 2, inner ℝ ((m.a (md s p)) m.Ψ) ((m.a (md s p)) m.Ψ) + 90 -/ linarith

section
variable {M : ℕ} {φ : ℕ → Orb} (S : Sys M φ)
lemma Na {s t p} (r) (hs : s < 2) (ht : t < 2) (hp : p < M) (u) :
    NN r t (S.a (md s p) u) = S.a (md s p) (NN r t u) - δ s r • S.a (md t p) u := by
  simp [S.ad s hs p hp, S.ad t ht p hp, ds_eq, d_NN]
def Bq (s t : ℕ) : Fock →ₗ[ℝ] Fock →ₗ[ℝ] ℝ :=
  (innerₗ Fock).compl₂ (NN s t) - ∑ q ∈ range M, (innerₗ Fock).compl₁₂ (S.a (md s q)) (S.a (md t q))
lemma Bq_eq (s t u w) : Bq S s t u w = inner ℝ u (NN s t w) - ∑ q ∈ range M, inner ℝ (S.a (md s q) u) (S.a (md t q) w) := by simp [Bq]
lemma Bq_pos (Φ : ℕ → Fock) : 0 ≤ ∑ s ∈ range 2, ∑ t ∈ range 2, Bq S s t (Φ s) (Φ t) := by
  simp only [Bq_eq, sum_sub_distrib, sub_nonneg]
  --> ⊢ ∑ x ∈ range 2, ∑ x_1 ∈ range 2, ∑ q ∈ range M, inner ℝ ((S.a (md x q)) (Φ x)) ((S.a (md x_1 q)) (Φ x_1)) ≤ ∑ x ∈ range 2, ∑ x_1 ∈ range 2, inner ℝ (Φ x) ((NN x x_1) (Φ x_1))
  exact (NN_bessel S.orth Φ).trans_eq' (sc fun s hs => sc fun t ht => sc fun q hq => by rw [S.ad s hs q hq, S.ad t ht q hq]; /-> s : ℕ;  hs : s < 2;  t : ℕ;  ht : t < 2;  q : ℕ;  hq : q < M  ⊢ inner ℝ ((Fock.destroy s (φ q).f) (Φ s)) ((Fock.destroy t (φ q).f) (Φ t)) = inner ℝ (((ds s) (φ q)) (Φ s)) (((ds t) (φ q)) (Φ t)) -/ rfl)
lemma Bq_PM (u w : ℕ → Fock) : PM (range M) fun p r => Bq S 0 0 (u p) (u r) + Bq S 0 1 (u p) (w r) + Bq S 1 0 (w p) (u r) + Bq S 1 1 (w p) (w r) :=
  (PM.form (∑ s ∈ range 2, ∑ t ∈ range 2, (Bq S s t).compl₁₂ (.proj s : (ℕ → Fock) →ₗ[ℝ] _) (.proj t : (ℕ → Fock) →ₗ[ℝ] _))
    (fun Φ => by simpa using Bq_pos S Φ) fun p s => if s = 0 then u p else w p).cg fun _ _ _ _ => by simp [s2, add_assoc]
lemma Bq_tr (u) : 0 ≤ Bq S 0 0 u u + Bq S 1 1 u u :=
  add_nonneg (by simpa [s2] using Bq_pos S fun s => if s = 0 then u else 0) (by simpa [s2] using Bq_pos S fun s => if s = 0 then 0 else u)
lemma Bq_comm (s t u w) : Bq S s t u w = Bq S t s w u := by
  rw [Bq_eq, Bq_eq, NN_adj]; /-> ⊢ inner ℝ w ((NN t s) u) - ∑ q ∈ range M, inner ℝ ((S.a (md s q)) u) ((S.a (md t q)) w) = inner ℝ w ((NN t s) u) - ∑ q ∈ range M, inner ℝ ((S.a (md t q)) w) ((S.a (md s q)) u) -/ simp only [real_inner_comm (S.a _ u)]
lemma Bq_c {s t a p} (hs : s < 2) (ht : t < 2) (ha : a < 2) (hp : p < M) (u w) :
    Bq S s t (S.c (md a p) u) w = Bq S s t u (S.a (md a p) w) := by
  have this (q) : inner ℝ (S.a (md s q) (S.c (md a p) u)) (S.a (md t q) w) = δ p q * (δ a s * inner ℝ u (S.a (md t q) w)) +
      inner ℝ (S.a (md s q) u) (S.a (md t q) (S.a (md a p) w)) := by
    rw [S.ac, inner_sub_left, S.adjoint, S.aa, Car.δ_comm, dmd ha hs, inner_neg_right, real_inner_smul_left]; /-> ⊢ δ a s * δ p q * inner ℝ u ((S.a (md t q)) w) - -… = δ p q * (δ a s * inner ℝ u ((S.a (md t q)) w)) + inner ℝ ((S.a (md s q)) u) ((S.a (md t q)) ((S.a (md a p)) w)) -/ ring
  simp only [Bq_eq, this, sum_add_distrib, sum_δ hp, S.adjoint, Na S s ha ht hp, inner_sub_right, real_inner_smul_right]; /-> ⊢ inner ℝ u ((S.a (md a p)) ((NN s t) w)) - (δ a s * inner ℝ u ((S.a (md t p)) w) + ∑ x ∈ range M, inner ℝ ((S.a (md s x)) u) ((S.a (md t x)) ((S.a (md a p)) w))) = inner ℝ u ((S.a (md a p)) ((NN s t) w)) - δ a s * inner ℝ u ((S.a (md t p)) w) - ∑ x ∈ range M, inner ℝ ((S.a (md s x)) u) ((S.a (md t x)) ((S.a (md a p)) w)) -/ ring
lemma Bq_aa {s t b r} (a p) (hs : s < 2) (ht : t < 2) (hb : b < 2) (hr : r < M) :
    Bq S s t (S.a (md a p) S.Ψ) (S.a (md b r) S.Ψ) = 5 * δ s t * S.γ (md a p) (md b r) - δ b s * S.γ (md a p) (md t r) -
      if a = b then ∑ q ∈ range M, S.Γ (md a p) (md s q) (md b r) (md t q) else -∑ q ∈ range M, S.Γ (md a p) (md s q) (md t q) (md b r) := by
  rw [Bq_eq, Na S s hb ht hr, inner_sub_right, ← S.adjoint, S.NΨ s hs t ht, S.adjoint, real_inner_smul_right]
  --> ⊢ 5 * δ s t * inner ℝ ((S.a (md a p)) S.Ψ) ((S.a (md b r)) S.Ψ) - δ b s * inner ℝ ((S.a (md a p)) S.Ψ) ((S.a (md t r)) S.Ψ) - ∑ q ∈ range M, inner ℝ ((S.a (md s q)) ((S.a (md a p)) S.Ψ)) ((S.a (md t q)) ((S.a (md b r)) S.Ψ)) = …
  simp only [← sum_neg_distrib, ← S.Γ_swap_right, ite_self]; /-> ⊢ 5 * δ s t * inner ℝ ((S.a (md a p)) S.Ψ) ((S.a (md b r)) S.Ψ) - δ b s * inner ℝ ((S.a (md a p)) S.Ψ) ((S.a (md t r)) S.Ψ) - ∑ q ∈ range M, inner ℝ ((S.a (md s q)) ((S.a (md a p)) S.Ψ)) ((S.a (md t q)) ((S.a (md b r)) S.Ψ)) = 5 * δ s t * S.γ (md a p) (md b r) - δ b s * S.γ (md a p) (md t r) - ∑ q ∈ range M, S.Γ (md a p) (md s q) (md b r) (md t q) -/ rfl
lemma Bq_ΨΨ {s t} (hs : s < 2) (ht : t < 2) : Bq S s t S.Ψ S.Ψ = 5 * δ s t - ∑ q ∈ range M, S.γ (md s q) (md t q) := by
  rw [Bq_eq, S.NΨ s hs t ht, S.normal, mul_one]; /-> ⊢ 5 * δ s t - ∑ q ∈ range M, inner ℝ ((S.a (md s q)) S.Ψ) ((S.a (md t q)) S.Ψ) = … -/ rfl
lemma Bq_cc {s t a b p r} (hs : s < 2) (ht : t < 2) (ha : a < 2) (hb : b < 2) (hp : p < M) (hr : r < M) :
    Bq S s t (S.c (md a p) S.Ψ) (S.c (md b r) S.Ψ) = δ a b * δ p r * Bq S s t S.Ψ S.Ψ - Bq S t s (S.a (md a p) S.Ψ) (S.a (md b r) S.Ψ) := by
  rw [Bq_c S hs ht ha hp, S.ac, map_sub, map_smul, dmd ha hb, Bq_comm S s t _ (S.c _ _), Bq_c S ht hs hb hr]; /-> ⊢ (δ a b * δ p r) • ((Bq S s t) S.Ψ) S.Ψ - … = δ a b * δ p r * ((Bq S s t) S.Ψ) S.Ψ - ((Bq S t s) ((S.a (md a p)) S.Ψ)) ((S.a (md b r)) S.Ψ) -/ rfl
def mS (M w p r : ℕ) : ℝ :=
  let d := ∑ q ∈ range M, Γ m p q r q; let x := ∑ q ∈ range M, Γ m p q q r; let n := 10 - ∑ q ∈ range M, γ m q q
  match w with
  | 0 => 6 * γ m p r - d - x
  | 1 => 12 * γ m p r - d + x
  | 2 => δ p r * n - 3 * γ m p r - x
  | 3 => 3 * δ p r * n - 15 * γ m p r + 2 * d + x
  | _ => δ p r * 2 - γ m p r
lemma posS (w) : PM (range M) (mS S.toCar M w) := by
  let a (s p) := S.a (md s p) S.Ψ; let c (s p) := S.c (md s p) S.Ψ
  have x (s p r) : ∑ q ∈ range M, S.Γ (md s p) (md s q) (md s q) (md s r) = -∑ q ∈ range M, S.Γ (md s p) (md s q) (md s r) (md s q) := by
    simp only [← sum_neg_distrib, ← S.Γ_swap_right]
  have A := (Bq_PM S (a 0) 0).add (Bq_PM S 0 (a 1))
  --> A : PM (range M) fun i j => ((Bq S 0 0) (a 0 i)) (a 0 j) + ((Bq S 0 1) (a 0 i)) (0 j) + ((Bq S 1 0) (0 i)) (a 0 j) + ((Bq S 1 1) (0 i)) (0 j) + (((Bq S 0 0) (0 i)) (0 j) + ((Bq S 0 1) (0 i)) (a 1 j) + ((Bq S 1 0) (a 1 i)) (0 j) + ((Bq S 1 1) (a 1 i)) (a 1 j))
  have C := (Bq_PM S (c 1) 0).add (Bq_PM S 0 (c 0))
  --> C : PM (range M) fun i j => ((Bq S 0 0) (c 1 i)) (c 1 j) + ((Bq S 0 1) (c 1 i)) (0 j) + ((Bq S 1 0) (0 i)) (c 1 j) + ((Bq S 1 1) (0 i)) (0 j) + (((Bq S 0 0) (0 i)) (0 j) + ((Bq S 0 1) (0 i)) (c 0 j) + ((Bq S 1 0) (c 0 i)) (0 j) + ((Bq S 1 1) (c 0 i)) (c 0 j))
  rcases w with _ | _ | _ | _ | w
  on_goal 5 => exact ((PM.gr (c 0)).add (.gr (c 1))).cg fun p _ r _ => (s2 _).symm.trans (momh S.toCar p r)
  --> ⊢ PM (range M) (mS S.toCar M 0)
  on_goal 1 => refine (Bq_PM S (a 1) (-a 0)).cg ?_
  on_goal 2 => refine ((Bq_PM S (a 1) (a 0)).add (A.add A)).cg ?_
  on_goal 3 => refine (Bq_PM S (c 0) (c 1)).cg ?_
  on_goal 4 => refine ((Bq_PM S (c 0) (-c 1)).add (C.add C)).cg ?_
  --> ⊢ ∀ i ∈ range M, ∀ j ∈ range M, ((Bq S 0 0) (a 1 i)) (a 1 j) + ((Bq S 0 1) (a 1 i)) ((-a 0) j) + ((Bq S 1 0) ((-a 0) i)) (a 1 j) + ((Bq S 1 1) ((-a 0) i)) ((-a 0) j) = mS S.toCar M 0 i j
  all_goals
    intro p hp r hr; rw [mem_range] at hp hr
    simp (disch := omega) only [a, c, Pi.neg_apply, Pi.zero_apply, map_neg, map_zero, LinearMap.neg_apply, LinearMap.zero_apply, Bq_cc, Bq_aa, Bq_ΨΨ, mS]
    spins; simp only [sum_add_distrib, x, if_true, one_ne_zero, zero_ne_one, if_false]; ring
lemma posN : 0 ≤ 10 - ∑ q ∈ range M, γ S.toCar q q := by
  have := Bq_tr S S.Ψ
  --> this : 0 ≤ ((Bq S 0 0) S.Ψ) S.Ψ + ((Bq S 1 1) S.Ψ) S.Ψ
  simp (disch := omega) only [Bq_ΨΨ, δ_self] at this
  --> this : 0 ≤ 5 * 1 - ∑ q ∈ range M, S.γ (md 0 q) (md 0 q) + (5 * 1 - ∑ q ∈ range M, S.γ (md 1 q) (md 1 q))
  simp only [γ, s2, sum_add_distrib]; /-> ⊢ 0 ≤ 10 - (∑ x ∈ range M, S.γ (md 0 x) (md 0 x) + ∑ x ∈ range M, S.γ (md 1 x) (md 1 x)) -/ linarith
end
end W
end
end

-- Module OrbL
def OrbL.Facts : Prop :=
  (((Numerics.«ofL» + Numerics.«npL») ≤ Numerics.«nG») ∧ ((Numerics.«ML» ≤ Numerics.«npL») ∧ (∀ «k» : ℕ, «k» < Numerics.«npL» → ((0 : ℝ) < (Numerics.«ea» (Numerics.«ofL» + «k»)))))) ∧
  (∀ «i» : ℕ, «i» < Numerics.«npL» → (∀ «j» : ℕ, «j» < Numerics.«npL» → (((Numerics.«pI» … (the rest restates the numerics in Lean)
section
noncomputable section
namespace W.L
open Finset QM Numerics Real
set_option maxHeartbeats 100000

def b (k : ℕ) := gb (ofL + k)
def fa (m : ℕ) : Orb := lc (alnL m) (adL m) fun k => b (aloL m + k)
def φ (p : ℕ) : Orb := lc naL (UL p) fa
def ac (m : ℕ) (f : ℕ → ℝ) := ∑ k ∈ range (alnL m), adL m k * f (aloL m + k)
def oc (p : ℕ) (f : ℕ → ℝ) := ∑ k ∈ range (clnL (oclL p)), UL p (cloL (oclL p) + k) * f (cloL (oclL p) + k)
lemma W0 (i j) (h : oclL i ≠ oclL j) : WL i j = 0 := by
  induction i using Nat.strong_induction_on generalizing j with | _ i ih => ?_
  --> ih : ∀ m < i, ∀ (j : ℕ), oclL m ≠ oclL j → WL m j = 0
  rw [WL, sum_eq_zero, sum_eq_zero, sub_zero]
  --> ⊢ ∀ x ∈ range i, WL x j * WL x i / WL x x = 0
  · intro k hk; have := ih k (mem_range.1 hk)
    --> k : ℕ;  hk : k ∈ range i;  this : ∀ (j : ℕ), oclL k ≠ oclL j → WL k j = 0
    --> ⊢ WL k j * WL k i / WL k k = 0
    by_cases e : oclL k = oclL i
    --> e : oclL k = oclL i
    · simp [this j (e ▸ h)]
    --> e : ¬oclL k = oclL i
    · simp [this i e]
  --> ⊢ ∀ x ∈ range naL, CL j x * SCL i x = 0
  · intro p _; rw [SCL, mul_sum]; refine sum_eq_zero fun q _ => ?_
    --> p : ℕ;  a✝ : p ∈ range naL;  q : ℕ;  x✝ : q ∈ range naL  ⊢ CL j p * (StL p q * CL i q) = 0
    unfold CL StL; /-> ⊢ (if aclL p = oclL j then cdL j p else 0) * ((if aclL p = aclL q then ∑ l ∈ range (alnL q), adL q l * ∑ k ∈ range (alnL p), adL p k * ov (ofL + (aloL p + k)) (ofL + (aloL q + l)) else 0) * if aclL q = oclL i then cdL i q else 0) = 0 -/ split_ifs <;> first | omega | simp
lemma U0 (i m) (h : aclL m ≠ oclL i) : UL i m = 0 := by
  induction i using Nat.strong_induction_on with | _ i ih => ?_
  --> ih : ∀ m_1 < i, aclL m ≠ oclL m_1 → UL m_1 m = 0
  rw [UL, sum_eq_zero]; /-> ⊢ (CL i m - 0) / √(WL i i) = 0 -/ · simp [CL, h]
  --> ⊢ ∀ x ∈ range i, WL x i / √(WL x x) * UL x m = 0
  intro k hk; by_cases e : oclL k = oclL i
  --> k : ℕ;  hk : k ∈ range i;  e : oclL k = oclL i  ⊢ WL k i / √(WL k k) * UL k m = 0
  · simp [ih k (mem_range.1 hk) (e ▸ h)]
  --> k : ℕ;  hk : k ∈ range i;  e : ¬oclL k = oclL i  ⊢ WL k i / √(WL k k) * UL k m = 0
  · simp [W0 k i e]
variable (P : Prim.Facts) (F : OrbL.Facts)
include F
lemma pos {k} (h : k < npL) : 0 < ea (ofL + k) := F.1.2.2 k h
lemma ac_eq {m} (h : m < naL) (L : Orb →ₗ[ℝ] ℝ) {f} (e : ∀ k < npL, f k = L (b k)) : ac m f = L (fa m) := by
  rw [fa, lc_f]; /-> ⊢ ac m f = ∑ i ∈ range (alnL m), adL m i * L (b (aloL m + i)) -/ exact sc fun k hk => by rw [e]; have := (F.2.2.2.1 m h).1; /-> k : ℕ;  hk : k < alnL m;  this : aloL m + alnL m ≤ npL  ⊢ aloL m + k < npL -/ omega
lemma oc_eq {p} (h : p < ML) (L : Orb →ₗ[ℝ] ℝ) {f} (e : ∀ k < naL, f k = L (fa k)) : oc p f = L (φ p) := by
  obtain ⟨a, c⟩ := F.2.2.2.2.1 p h
  --> a : cloL (oclL p) + clnL (oclL p) ≤ naL
  --> c : ∀ m < naL, aclL m ≠ oclL p ∨ cloL (oclL p) ≤ m ∧ m < cloL (oclL p) + clnL (oclL p)
  rw [φ, lc_f, band _ (.inr a) fun k hk z => by rw [U0, zero_mul]; have := c k hk; /-> k : ℕ;  hk : k < naL;  z : k < cloL (oclL p) ∨ cloL (oclL p) + clnL (oclL p) ≤ k;  this : aclL k ≠ oclL p ∨ cloL (oclL p) ≤ k ∧ k < cloL (oclL p) + clnL (oclL p)  ⊢ aclL k ≠ oclL p -/ omega]
  --> ⊢ oc p f = ∑ k ∈ range (clnL (oclL p)), UL p (cloL (oclL p) + k) * L (fa (cloL (oclL p) + k))
  exact sc fun k hk => by rw [e]; /-> k : ℕ;  hk : k < clnL (oclL p)  ⊢ cloL (oclL p) + k < naL -/ omega
lemma tf {p q} (hp : p < ML) (hq : q < ML) (B : Orb →ₗ[ℝ] Orb →ₗ[ℝ] ℝ) (f : ℕ → ℕ → ℝ)
    (e : ∀ k < npL, ∀ l < npL, f k l = B (b k) (b l)) :
    oc q (fun m => ac m fun l => oc p fun m => ac m fun k => f k l) = B (φ p) (φ q) :=
  oc_eq F hq _ fun _ h => ac_eq F h _ fun l hl => oc_eq F hp (B.flip _) fun _ h => ac_eq F h _ fun k hk => e k hk l hl
lemma φ_eq {p} (h : p < ML) : φ p = lc npL (coL p) b := by
  ext x
  --> x : Space  ⊢ (φ p).f x = (lc npL (coL p) b).f x
  refine (oc_eq F h (ev x) (f := fun m => ∑ j ∈ range npL, adxL m (ofL + j) * (b j).f x) fun m hm => ?_).symm.trans ?_
  --> m : ℕ;  hm : m < naL  ⊢ ∑ j ∈ range npL, adxL m (ofL + j) * (b j).f x = (ev x) (fa m)
  · rw [fa, lc_f, band _ (.inr (F.2.2.2.1 m hm).1) fun k _ z => by rw [adxL, if_neg (by omega), zero_mul]]
    --> ⊢ ∑ k ∈ range (alnL m), adxL m (ofL + (aloL m + k)) * (b (aloL m + k)).f x = ∑ i ∈ range (alnL m), adL m i * (ev x) (b (aloL m + i))
    exact sc fun k hk => by simp [adxL, hk, ← add_assoc, show ∀ u, ev x u = u.f x from fun _ => rfl]
  --> ⊢ (oc p fun m => ∑ j ∈ range npL, adxL m (ofL + j) * (b j).f x) = (lc npL (coL p) b).f x
  · simp only [lc_ev, coL, oc, mul_sum, sum_mul]; rw [sum_comm]; /-> ⊢ ∑ y ∈ range npL, ∑ x_1 ∈ range (clnL (oclL p)), UL p (cloL (oclL p) + x_1) * (adxL (cloL (oclL p) + x_1) (ofL + y) * (b y).f x) = ∑ i ∈ range npL, ∑ i_1 ∈ range (clnL (oclL p)), UL p (cloL (oclL p) + i_1) * adxL (cloL (oclL p) + i_1) (ofL + i) * (b i).f x -/ sring
include P
lemma fa_sym {m} (h : m < naL) (x) : (fa m).f (rot 4 x) + (fa m).f (rot 5 x) = lamb (aclL m) * (fa m).f x ∧
    (fa m).f (rot 3 x) = par (aclL m) * (fa m).f x := by
  obtain ⟨a, c⟩ := F.2.2.2.1 m h
  --> a : aloL m + alnL m ≤ npL
  --> c : ∀ j < nG, adxL m (pm 4 j) + adxL m (pm 5 j) = lamb (aclL m) * adxL m j ∧ adxL m (pm 3 j) = par (aclL m) * adxL m j
  have n := F.1.1
  --> n : ofL + npL ≤ nG
  have e (x) : (fa m).f x = ∑ j ∈ range nG, adxL m j * gf j x := by
    rw [fa, lc_ev, band (n := nG) (lo := ofL + aloL m) (len := alnL m) _ (by omega) fun k _ z => by rw [adxL, if_neg (by omega), zero_mul]]
    --> ⊢ ∑ i ∈ range (alnL m), adL m i * (b (aloL m + i)).f x = ∑ k ∈ range (alnL m), adxL m (ofL + aloL m + k) * gf (ofL + aloL m + k) x
    exact sc fun k hk => by rw [b, gb_f (pos F (by omega))]; /-> k : ℕ;  hk : k < alnL m  ⊢ adL m k * gf (ofL + (aloL m + k)) x = adxL m (ofL + aloL m + k) * gf (ofL + aloL m + k) x -/ simp [adxL, hk, ← add_assoc]
  simp (disch := omega) only [e, sum_rot P, ← sum_add_distrib, mul_sum, ← add_mul, ← mul_assoc]
  --> ⊢ ∑ x_1 ∈ range nG, (adxL m (pm 4 x_1) + adxL m (pm 5 x_1)) * gf x_1 x = ∑ x_1 ∈ range nG, lamb (aclL m) * adxL m x_1 * gf x_1 x ∧ ∑ i ∈ range nG, adxL m (pm 3 i) * gf i x = ∑ x_1 ∈ range nG, par (aclL m) * adxL m x_1 * gf x_1 x
  exact ⟨sc fun j hj => by rw [(c j hj).1], sc fun j hj => by rw [(c j hj).2]⟩
lemma φ_par (p x) : (φ p).f (rot 3 x) = par (oclL p) * (φ p).f x := by
  simp only [φ, lc_ev, mul_sum]; refine sc fun m h => ?_
  --> m : ℕ;  h : m < naL  ⊢ UL p m * (fa m).f (rot 3 x) = par (oclL p) * (UL p m * (fa m).f x)
  by_cases e : aclL m = oclL p
  --> e : aclL m = oclL p
  · rw [(fa_sym P F h x).2, e]; /-> ⊢ UL p m * (par (oclL p) * (fa m).f x) = par (oclL p) * (UL p m * (fa m).f x) -/ ring
  --> e : ¬aclL m = oclL p
  · simp [U0 p m e]
lemma orth : ∀ p < ML, ∀ q < ML, SS (φ p) (φ q) = δ p q := by
  have := orbitals_of_gramSchmidt (M := naL) (n := ML) (b := fun m => (fa m).f) (U := UL) (fun _ _ => Orb.tr _) StL CL WL
    (fun m hm n hn => by
      --> m : ℕ;  hm : m < naL;  n : ℕ;  hn : n < naL  ⊢ ∫ (y : Space), (fa m).f y * (fa n).f y = StL m n
      rw [← SS_eq, StL]; split_ifs with e
      --> e : aclL m = aclL n
      --> ⊢ (SS (fa m)) (fa n) = ∑ l ∈ range (alnL n), adL n l * ∑ k ∈ range (alnL m), adL m k * ov (ofL + (aloL m + k)) (ofL + (aloL n + l))
      · exact (ac_eq F hn (SS (fa m)) (f := fun l => ac m fun k => ov (ofL + k) (ofL + l)) fun l hl => ac_eq F hm (SS.flip _) (f := fun k => ov (ofL + k) (ofL + l)) fun k hk => (SS_gb (pos F hk) (pos F hl)).symm).symm
      --> e : ¬aclL m = aclL n  ⊢ (SS (fa m)) (fa n) = 0
      · exact orth_of _ _ (by simpa [lamb] using e) (fun x => (fa_sym P F hm x).1) fun x => (fa_sym P F hn x).1)
    (fun j _ i _ => by rw [WL]; rfl) (fun i p => by rw [UL]) F.2.2.2.2.2.1
  --> this : Orbitals ML (combine naL (fun m => (fa m).f) UL)
  intro p hp q hq
  --> p : ℕ;  hp : p < ML;  q : ℕ;  hq : q < ML
  simpa only [SS_eq, φ, lc_ev, combine, δ] using this.overlap p hp q hq
lemma ints {p q r s} (hp : p < ML) (hq : q < ML) (hr : r < ML) (hs : s < ML) :
    B4L (pk r s) (pk p q) = OO (mu (φ p) (φ q)) (mu (φ r) (φ s)) := by
  have n := F.1.1; have m := F.1.2.1
  --> n : ofL + npL ≤ nG;  m : ML ≤ npL
  have t2 {p q} (hp : p < ML) (hq : q < ML) (L : Orb →ₗ[ℝ] ℝ) (f : ℕ → ℕ → ℝ) (e : ∀ k < npL, ∀ l < npL, f k l = L (mu (b k) (b l))) :
      oc (pJ (pk p q)) (fun m => ac m fun l => oc (pI (pk p q)) fun m => ac m fun k => f k l) = L (mu (φ p) (φ q)) := by
    have k := F.2.1 p (by omega) q (by omega)
    --> k : pI (pk p q) = max p q ∧ pJ (pk p q) = min p q
    rw [k.1, k.2, tf F (max_lt hp hq) (min_lt_of_left_lt hp) (mu.compr₂ L) f e, LinearMap.compr₂_apply]
    --> ⊢ L ((mu (φ (max p q))) (φ (min p q))) = L ((mu (φ p)) (φ q))
    rcases le_total p q with h | h
    --> h : p ≤ q
    · rw [max_eq_right h, min_eq_left h, mu_comm]
    --> h : q ≤ p
    · rw [max_eq_left h, min_eq_right h]
  have eB (t u) : B4L t u = oc (pJ u) (fun m => ac m fun l => oc (pI u) fun m => ac m fun k => A4L (pk k l) t) := by
    simp only [B4L, B3L, B2L, B1L, oc, ac]
  have eA (t u) : A4L t u = oc (pJ u) (fun m => ac m fun l => oc (pI u) fun m => ac m fun k => TL (roL t) (ppL (rgL t) k l)) := by
    simp only [A4L, A3L, A2L, A1L, oc, ac]
  have eT (o t) : TL o t = int4 om (riL o) (rjL o) (ofL + pI t) (ofL + pJ t) := rfl
  rw [eB, ← LinearMap.flip_apply OO (mu (φ p) (φ q)) (mu (φ r) (φ s))]
  --> ⊢ (oc (pJ (pk p q)) fun m => ac m fun l => oc (pI (pk p q)) fun m => ac m fun k => A4L (pk k l) (pk r s)) = (OO.flip ((mu (φ r)) (φ s))) ((mu (φ p)) (φ q))
  refine t2 hp hq (LinearMap.flip OO (mu (φ r) (φ s))) (fun i j => A4L (pk i j) (pk r s)) fun i hi j hj => ?_
  --> i : ℕ;  hi : i < npL;  j : ℕ;  hj : j < npL
  --> ⊢ A4L (pk i j) (pk r s) = (OO.flip ((mu (φ r)) (φ s))) ((mu (b i)) (b j))
  rw [eA, LinearMap.flip_apply]
  --> ⊢ (oc (pJ (pk r s)) fun m => ac m fun l => oc (pI (pk r s)) fun m => ac m fun k => TL (roL (pk i j)) (ppL (rgL (pk i j)) k l)) = (OO ((mu (b i)) (b j))) ((mu (φ r)) (φ s))
  refine t2 hr hs (OO (mu (b i) (b j))) (fun k l => TL (roL (pk i j)) (ppL (rgL (pk i j)) k l)) fun k hk l hl => ?_
  --> k : ℕ;  hk : k < npL;  l : ℕ;  hl : l < npL
  --> ⊢ TL (roL (pk i j)) (ppL (rgL (pk i j)) k l) = (OO ((mu (b i)) (b j))) ((mu (b k)) (b l))
  simp only [b, mu_gb (pos F hi) (pos F hj), mu_gb (pos F hk) (pos F hl)]
  --> ⊢ TL (roL (pk i j)) (ppL (rgL (pk i j)) k l) = (OO (gp (ofL + i) (ofL + j))) (gp (ofL + k) (ofL + l))
  rw [OO, avg_om.gp _ (add_pos (pos F hi) (pos F hj)) (add_pos (pos F hk) (pos F hl)), eT, ppL]
  --> ⊢ int4 om (riL (roL (pk i j))) (rjL (roL (pk i j))) (ofL + pI (pk (pm (rgL (pk i j)) (ofL + k) - ofL) (pm (rgL (pk i j)) (ofL + l) - ofL))) (ofL + pJ (pk (pm (rgL (pk i j)) (ofL + k) - ofL) (pm (rgL (pk i j)) (ofL + l) - ofL))) = int4 om (ofL + i) (ofL + j) (ofL + k) (ofL + l)
  obtain ⟨hg, c, e⟩ := F.2.2.1 i hi j hj
  --> hg : rgL (pk i j) < 6
  --> c : ∀ k < npL, ofL ≤ pm (rgL (pk i j)) (ofL + k) ∧ pm (rgL (pk i j)) (ofL + k) < ofL + npL
  --> e : riL (roL (pk i j)) = pm (rgL (pk i j)) (ofL + i) ∧ rjL (roL (pk i j)) = pm (rgL (pk i j)) (ofL + j) ∨ riL (roL (pk i j)) = pm (rgL (pk i j)) (ofL + j) ∧ rjL (roL (pk i j)) = pm (rgL (pk i j)) (ofL + i)
  have ck := c k hk; have cl := c l hl
  --> ck : ofL ≤ pm (rgL (pk i j)) (ofL + k) ∧ pm (rgL (pk i j)) (ofL + k) < ofL + npL
  --> cl : ofL ≤ pm (rgL (pk i j)) (ofL + l) ∧ pm (rgL (pk i j)) (ofL + l) < ofL + npL
  rw [of_pk (fun k l => int4 om (riL (roL (pk i j))) (rjL (roL (pk i j))) (ofL + k) (ofL + l)) (int4_r om (riL (roL (pk i j))) (rjL (roL (pk i j))) (ofL + (pm (rgL (pk i j)) (ofL + k) - ofL)) (ofL + (pm (rgL (pk i j)) (ofL + l) - ofL)))
    (F.2.1 (pm (rgL (pk i j)) (ofL + k) - ofL) (by omega) (pm (rgL (pk i j)) (ofL + l) - ofL) (by omega))]
  --> ⊢ int4 om (riL (roL (pk i j))) (rjL (roL (pk i j))) (ofL + (pm (rgL (pk i j)) (ofL + k) - ofL)) (ofL + (pm (rgL (pk i j)) (ofL + l) - ofL)) = …
  rw [Nat.add_sub_cancel' ck.1, Nat.add_sub_cancel' cl.1]
  --> ⊢ int4 om (riL (roL (pk i j))) (rjL (roL (pk i j))) (pm (rgL (pk i j)) (ofL + k)) (pm (rgL (pk i j)) (ofL + l)) = …
  rcases e with e | e <;> rw [e.1, e.2, int4_pm P _ hg (by omega) (by omega) (by omega) (by omega)]
  --> e : riL (roL (pk i j)) = pm (rgL (pk i j)) (ofL + j) ∧ rjL (roL (pk i j)) = pm (rgL (pk i j)) (ofL + i)
  --> ⊢ int4 om (ofL + j) (ofL + i) (ofL + k) (ofL + l) = int4 om (ofL + i) (ofL + j) (ofL + k) (ofL + l)
  exact int4_l om (ofL + j) (ofL + i) (ofL + k) (ofL + l)
end W.L
end
end

-- Module Sos
def Sos.Facts : Prop :=
  (((5 : ℕ) ≤ Numerics.«ML») ∧ ((Numerics.«nI» ≤ Numerics.«ML») ∧ (∀ «w» : ℕ, «w» < (3 : ℕ) → (∀ «p» : ℕ, «p» < Numerics.«ML» → (∀ «q» : ℕ, «q» < Numerics.«ML» → ((Numerics.«Rb» «w» «p» «q» (1 : ℕ)) ≤ Numerics.«nK»)))))) ∧
  True
section
noncomputable section
namespace W
open Finset QM Numerics
set_option maxHeartbeats 100000

lemma cut {n k : ℕ} (h : k ≤ n) (f : ℕ → ℝ) (z : ∀ i, ¬i < k → f i = 0) : ∑ i ∈ range n, f i = ∑ i ∈ range k, f i := by
  simpa using band (n := n) (lo := 0) (len := k) f (by omega) fun i _ h => z i (by omega)
lemma cut_ite {n k : ℕ} (h : k ≤ n) (f : ℕ → ℝ) : ∑ i ∈ range n, (if i < k then f i else 0) = ∑ i ∈ range k, f i := by
  rw [cut h _ fun i h => if_neg h]; exact sc fun i h => if_pos h
lemma Ln_sum {m M} {a : ℕ → ℝ} {b : ℕ → ℕ → ℕ → ℝ} {c : ℕ → ℕ → ℕ → ℕ → ℕ → ℝ} (h : ∀ k, 0 ≤ Ln m M (a k) (b k) (c k)) (n) :
    0 ≤ Ln m M (∑ k ∈ range n, a k) (fun p q => ∑ k ∈ range n, b k p q) fun p q r s => ∑ k ∈ range n, c k p q r s := by
  induction n with
  --> ⊢ 0 ≤ Ln m M (∑ k ∈ range 0, a k) (fun p q => ∑ k ∈ range 0, b k p q) fun p q r s => ∑ k ∈ range 0, c k p q r s
  | zero => simp [Ln, tr, S4]
  --> ih : 0 ≤ Ln m M (∑ k ∈ range n, a k) (fun p q => ∑ k ∈ range n, b k p q) fun p q r s => ∑ k ∈ range n, c k p q r s
  --> ⊢ 0 ≤ Ln m M (∑ k ∈ range (n + 1), a k) (fun p q => ∑ k ∈ range (n + 1), b k p q) fun p q r s => ∑ k ∈ range (n + 1), c k p q r s
  | succ n ih => simp only [sum_range_succ]; /-> ⊢ 0 ≤ Ln m M (∑ k ∈ range n, a k + a n) (fun p q => ∑ k ∈ range n, b k p q + b n p q) fun p q r s => ∑ k ∈ range n, c k p q r s + c n p q r s -/ exact Ln_add ih (h n)
lemma dl_eq : dl = δ := rfl
variable (F : Sos.Facts)
include F
lemma Zt_eq {w} (hw : w < 3) (A : ℕ → ℕ → ℕ → ℕ → ℝ) (h : ∀ p q r s, A p q r s = A r s p q) :
    S4 ML (fun p q r s => Zt w p q r s * A p q r s) = ∑ i ∈ range ML ×ˢ range ML, ∑ j ∈ range ML ×ˢ range ML,
      (∑ k ∈ range nK, Rv w k i.1 i.2 * Rv w k j.1 j.2) * A i.1 i.2 j.1 j.2 := by
  rw [← tri_sum _ Prod.fst _ fun i _ j _ => by rw [h]; /-> i : ℕ × ℕ;  x✝¹ : i ∈ range ML ×ˢ range ML;  j : ℕ × ℕ;  x✝ : j ∈ range ML ×ˢ range ML  ⊢ … * A j.1 j.2 i.1 i.2 = (∑ k ∈ range nK, Rv w k j.1 j.2 * Rv w k i.1 i.2) * A j.1 j.2 i.1 i.2 -/ simp only [mul_comm]]
  --> ⊢ … = ∑ i ∈ range ML ×ˢ range ML, ∑ j ∈ range ML ×ˢ range ML, if i.1 < j.1 then 0 else (if i.1 = j.1 then 1 else 2) * (… * A i.1 i.2 j.1 j.2)
  simp only [sum_product]
  --> ⊢ … = ∑ x ∈ range ML, ∑ x_1 ∈ range ML, ∑ x_2 ∈ range ML, ∑ x_3 ∈ range ML, if x < x_2 then 0 else (if x = x_2 then 1 else 2) * ((∑ x_4 ∈ range nK, Rv w x_4 x x_1 * Rv w x_4 x_2 x_3) * A x x_1 x_2 x_3)
  refine sc fun p hp => sc fun q hq => sc fun r _ => sc fun s _ => ?_
  --> p : ℕ;  hp : p < ML;  q : ℕ;  hq : q < ML;  r : ℕ;  x✝¹ : r < ML;  s : ℕ;  x✝ : s < ML
  --> ⊢ (fun p q r s => Zt w p q r s * A p q r s) p q r s = if p < r then 0 else (if p = r then 1 else 2) * ((∑ x ∈ range nK, Rv w x p q * Rv w x r s) * A p q r s)
  have b := F.1.2.2 w hw p hp q hq
  --> b : Rb w p q 1 ≤ nK
  have : ∑ k ∈ range nK, Rv w k p q * Rv w k r s = Zg w p q r s := by
    rw [band (lo := max (Rb w p q 0) (Rb w r s 0)) (len := min (Rb w p q 1) (Rb w r s 1) - max (Rb w p q 0) (Rb w r s 0)) _ (by omega)]
    --> ⊢ ∑ k ∈ range (min (Rb w p q 1) (Rb w r s 1) - max (Rb w p q 0) (Rb w r s 0)), Rv w (max (Rb w p q 0) (Rb w r s 0) + k) p q * Rv w (max (Rb w p q 0) (Rb w r s 0) + k) r s = Zg w p q r s
    · refine sc fun k hk => ?_
      --> k : ℕ;  hk : k < min (Rb w p q 1) (Rb w r s 1) - max (Rb w p q 0) (Rb w r s 0)
      --> ⊢ … = Rd (Rb w p q 2 + (max (Rb w p q 0) (Rb w r s 0) - Rb w p q 0) + k) * Rd (Rb w r s 2 + (max (Rb w p q 0) (Rb w r s 0) - Rb w r s 0) + k)
      rw [Rv, Rv, if_pos (by omega), if_pos (by omega)]; /-> ⊢ Rd (Rb w p q 2 + (max (Rb w p q 0) (Rb w r s 0) + k - Rb w p q 0)) * Rd (Rb w r s 2 + (max (Rb w p q 0) (Rb w r s 0) + k - Rb w r s 0)) = … -/ congr 2 <;> omega
    --> ⊢ ∀ k < nK, k < max (Rb w p q 0) (Rb w r s 0) ∨ max (Rb w p q 0) (Rb w r s 0) + (min (Rb w p q 1) (Rb w r s 1) - max (Rb w p q 0) (Rb w r s 0)) ≤ k → Rv w k p q * Rv w k r s = 0
    · intro k _ h; unfold Rv; /-> k : ℕ;  a✝ : k < nK;  h : k < max (Rb w p q 0) (Rb w r s 0) ∨ max (Rb w p q 0) (Rb w r s 0) + (min (Rb w p q 1) (Rb w r s 1) - max (Rb w p q 0) (Rb w r s 0)) ≤ k  ⊢ ((if Rb w p q 0 ≤ k ∧ k < Rb w p q 1 then Rd (Rb w p q 2 + (k - Rb w p q 0)) else 0) * if Rb w r s 0 ≤ k ∧ k < Rb w r s 1 then Rd (Rb w r s 2 + (k - Rb w r s 0)) else 0) = 0 -/ split_ifs <;> first | omega | simp
  simp only [this, Zt]; /-> ⊢ (if p < r then 0 else (if p = r then 1 else 2) * Zg w p q r s) * A p q r s = if p < r then 0 else (if p = r then 1 else 2) * (Zg w p q r s * A p q r s) -/ split_ifs <;> ring
lemma sosG (m : Car) : 0 ≤ Ln m ML (∑ k ∈ range nK, Rc k ^ 2)
    (fun p r => ∑ q ∈ range ML, (Zt 0 p q r q + 3 * Zt 1 p q r q) + ∑ k ∈ range nK, 2 * Rc k * Rv 0 k p r)
    fun p q r s => Zt 0 p r s q - 2 * Zt 1 p s r q - Zt 1 p r s q := by
  rw [← adjG]; apply add_nonneg
  --> ⊢ 0 ≤ ∑ k ∈ range nK, Rc k ^ 2 + tr ML (fun p r => …) (γ m) + S4 ML fun p q r s => Zt 0 p q r s * (δ q s * γ m p r + Γ m p s q r)
  · simp only [← momG0]; rw [Zt_eq F (by omega) _ fun _ _ _ _ => real_inner_comm _ _]
    --> ⊢ 0 ≤ … + ∑ i ∈ range ML ×ˢ range ML, ∑ j ∈ range ML ×ˢ range ML, (∑ k ∈ range nK, Rv 0 k i.1 i.2 * Rv 0 k j.1 j.2) * inner ℝ (Ev m 0 0 i.1 i.2 + Ev m 1 1 i.1 i.2) (Ev m 0 0 j.1 j.2 + Ev m 1 1 j.1 j.2)
    have e (p q) : γ m p q = inner ℝ m.Ψ (Ev m 0 0 p q + Ev m 1 1 p q) := by
      rw [real_inner_comm]; /-> ⊢ γ m p q = inner ℝ (Ev m 0 0 p q + Ev m 1 1 p q) m.Ψ -/ simp only [Ev, inner_add_left, m.adjoint, γ, s2, Car.γ]
    rw [tr, ← sum_product']; generalize range ML ×ˢ range ML = s
    --> s : Finset (ℕ × ℕ)
    --> ⊢ 0 ≤ ∑ k ∈ range nK, Rc k ^ 2 + ∑ x ∈ s, (∑ k ∈ range nK, 2 * Rc k * Rv 0 k x.1 x.2) * γ m x.1 x.2 + ∑ i ∈ s, ∑ j ∈ s, …
    simp only [sum_mul, sum_comm (t := range nK), ← sum_add_distrib, e]
    --> ⊢ 0 ≤ ∑ x ∈ range nK, (Rc x ^ 2 + ∑ x_1 ∈ s, 2 * Rc x * Rv 0 x x_1.1 x_1.2 * inner ℝ m.Ψ (Ev m 0 0 x_1.1 x_1.2 + Ev m 1 1 x_1.1 x_1.2) + ∑ x_1 ∈ s, ∑ x_2 ∈ s, Rv 0 x x_1.1 x_1.2 * Rv 0 x x_2.1 x_2.2 * inner ℝ (Ev m 0 0 x_1.1 x_1.2 + Ev m 1 1 x_1.1 x_1.2) (Ev m 0 0 x_2.1 x_2.2 + Ev m 1 1 x_2.1 x_2.2))
    refine sum_nonneg fun k _ => (real_inner_self_nonneg (x := Rc k • m.Ψ + ∑ i ∈ s, Rv 0 k i.1 i.2 • (Ev m 0 0 i.1 i.2 + Ev m 1 1 i.1 i.2))).trans_eq ?_
    --> k : ℕ;  x✝ : k ∈ range nK
    --> ⊢ inner ℝ (Rc k • m.Ψ + ∑ i ∈ s, Rv 0 k i.1 i.2 • (Ev m 0 0 i.1 i.2 + Ev m 1 1 i.1 i.2)) (Rc k • m.Ψ + ∑ i ∈ s, Rv 0 k i.1 i.2 • (Ev m 0 0 i.1 i.2 + Ev m 1 1 i.1 i.2)) = Rc k ^ 2 + ∑ x ∈ s, 2 * Rc k * Rv 0 k x.1 x.2 * inner ℝ m.Ψ (Ev m 0 0 x.1 x.2 + Ev m 1 1 x.1 x.2) + ∑ x ∈ s, ∑ x_1 ∈ s, Rv 0 k x.1 x.2 * Rv 0 k x_1.1 x_1.2 * inner ℝ (Ev m 0 0 x.1 x.2 + Ev m 1 1 x.1 x.2) …
    rw [real_inner_add_add_self]; simp only [sum_inner]
    --> ⊢ inner ℝ (Rc k • m.Ψ) (Rc k • m.Ψ) + 2 * inner ℝ (Rc k • m.Ψ) (∑ i ∈ s, …) + ∑ i ∈ s, inner ℝ (Rv 0 k i.1 i.2 • …) (∑ i ∈ s, Rv 0 k i.1 i.2 • (Ev m 0 0 i.1 i.2 + Ev m 1 1 i.1 i.2)) = …
    simp only [inner_sum, inner_smul_left, inner_smul_right, conj_trivial, m.normal, mul_sum]
    --> ⊢ Rc k * (Rc k * 1) + ∑ i ∈ s, 2 * (Rv 0 k i.1 i.2 * (Rc k * inner ℝ m.Ψ …)) + ∑ x ∈ s, ∑ x_1 ∈ s, Rv 0 k x_1.1 x_1.2 * (Rv 0 k x.1 x.2 * …) = Rc k ^ 2 + ∑ x ∈ s, 2 * Rc k * Rv 0 k x.1 x.2 * inner ℝ m.Ψ (Ev m 0 0 x.1 x.2 + Ev m 1 1 x.1 x.2) + ∑ x ∈ s, ∑ x_1 ∈ s, Rv 0 k x.1 x.2 * Rv 0 k x_1.1 x_1.2 * inner ℝ (Ev m 0 0 x.1 x.2 + Ev m 1 1 x.1 x.2) (Ev m 0 0 x_1.1 x_1.2 + Ev m 1 1 x_1.1 x_1.2)
    congr 1; congr 1; /-> ⊢ Rc k * (Rc k * 1) = Rc k ^ 2 -/ all_goals sring
  --> ⊢ 0 ≤ S4 ML fun p q r s => Zt 1 p q r s * (3 * δ q s * γ m p r - 2 * Γ m p s r q - Γ m p s q r)
  · simp only [← momG1]; rw [Zt_eq F (by omega) _ fun _ _ _ _ => by simp only [real_inner_comm]]
    --> ⊢ 0 ≤ ∑ i ∈ range ML ×ˢ range ML, ∑ j ∈ range ML ×ˢ range ML, (∑ k ∈ range nK, Rv 1 k i.1 i.2 * Rv 1 k j.1 j.2) * (inner ℝ (Ev m 0 0 i.1 i.2 - Ev m 1 1 i.1 i.2) (Ev m 0 0 j.1 j.2 - Ev m 1 1 j.1 j.2) + (inner ℝ (Ev m 0 1 i.1 i.2) (Ev m 0 1 j.1 j.2) + inner ℝ (Ev m 1 0 i.1 i.2) (Ev m 1 0 j.1 j.2)) + (inner ℝ (Ev m 0 1 i.1 i.2) (Ev m 0 1 j.1 j.2) + inner ℝ (Ev m 1 0 i.1 i.2) (Ev m 1 0 j.1 j.2)))
    exact PM.sum (((PM.gr _).add ((PM.gr _).add (.gr _))).add ((PM.gr _).add (.gr _))) _ _
lemma sosQ (m : Car) : 0 ≤ S4 ML fun p q r s => Zt 2 p q r s * mQ m p q r s := by
  simp only [← momQ]; rw [Zt_eq F (by omega) _ fun _ _ _ _ => by simp only [real_inner_comm]]
  --> ⊢ 0 ≤ ∑ i ∈ range ML ×ˢ range ML, ∑ j ∈ range ML ×ˢ range ML, (∑ k ∈ range nK, Rv 2 k i.1 i.2 * Rv 2 k j.1 j.2) * ∑ a ∈ range 2, ∑ b ∈ range 2, inner ℝ ((m.c (md a i.1)) ((m.c (md b i.2)) m.Ψ)) ((m.c (md a j.1)) ((m.c (md b j.2)) m.Ψ))
  simp only [s2]; exact PM.sum (((PM.gr _).add (.gr _)).add ((PM.gr _).add (.gr _))) _ _
lemma sosT (m : Car) : 0 ≤ Ln m ML (∑ k ∈ range nT, ∑ p ∈ range ML, 2 * ty k p ^ 2) (fun p r => ∑ k ∈ range nT, t21 k p r)
    fun p q r s => t2K p q r s + t2L p q r s := by
  refine (Ln_sum (fun k => posT m ML (tt k) (tx k) (ty k)) nT).trans_eq ?_
  congr 1
  --> ⊢ (fun p q => ∑ k ∈ range nT, (∑ p_1 ∈ range ML, ∑ q_1 ∈ range ML, tt k p_1 q_1 p * (2 * tt k p_1 q_1 q - tt k q_1 p_1 q) + ∑ p_1 ∈ range ML, (4 * tt k p_1 p q - 2 * tt k p p_1 q) * ty k p_1 + tx k p * tx k q - ty k p * ty k q)) = fun p r => ∑ k ∈ range nT, t21 k p r
  · ext a b; refine sc fun k _ => ?_; unfold t21; congr 3
    --> a b k : ℕ;  x✝ : k < nT
    --> ⊢ ∑ p ∈ range ML, ∑ q ∈ range ML, tt k p q a * (2 * tt k p q b - tt k q p b) = ∑ p ∈ range nI, ∑ q ∈ range nI, tt k p q a * (2 * tt k p q b - tt k q p b)
    rw [cut F.1.2.1 _ fun i h => by simp [tt, h]]; /-> ⊢ ∑ i ∈ range nI, ∑ q ∈ range ML, tt k i q a * (2 * tt k i q b - tt k q i b) = … -/ exact sc fun p _ => cut F.1.2.1 _ fun i h => by simp [tt, h]
  --> ⊢ (fun p q r s => ∑ k ∈ range nT, (∑ x ∈ range ML, tt k p q x * tt k r s x + ∑ x ∈ range ML, (tt k x q s * (2 * tt k x r p - tt k r x p) - tt k q x r * tt k s x p - tt k q x s * tt k x r p) + 2 * tt k p q s * (tx k r - ty k r))) = …
  · ext a b c d; rw [sum_add_distrib]; congr 1
    --> a b c d : ℕ
    --> ⊢ ∑ x ∈ range nT, (∑ x_1 ∈ range ML, tt x a b x_1 * tt x c d x_1 + ∑ x_1 ∈ range ML, (tt x x_1 b d * (2 * tt x x_1 c a - tt x c x_1 a) - tt x b x_1 c * tt x d x_1 a - tt x b x_1 d * tt x x_1 c a)) = t2K a b c d
    · unfold t2K; by_cases h : b < nI ∧ (c < nI ∨ d < nI)
      --> h : b < nI ∧ (c < nI ∨ d < nI)
      --> ⊢ … = if b < nI ∧ (c < nI ∨ d < nI) then ∑ k ∈ range nT, ((if a < nI ∧ c < nI ∧ d < nI then ∑ x ∈ range ML, tt k a b x * tt k c d x else 0) + ∑ x ∈ range nI, ((if c < nI then td x b d k * tu x c a k - td b x d k * td x c a k else 0) - if d < nI then td b x c k * td d x a k else 0)) else 0
      · rw [if_pos h]; refine sc fun k _ => ?_; congr 1
        --> k : ℕ;  x✝ : k < nT
        --> ⊢ … = if a < nI ∧ c < nI ∧ d < nI then ∑ x ∈ range ML, tt k a b x * tt k c d x else 0
        · split_ifs with z; /-> z : a < nI ∧ c < nI ∧ d < nI  ⊢ ∑ x ∈ range ML, tt k a b x * tt k c d x = ∑ x ∈ range ML, tt k a b x * tt k c d x -/ rfl
          --> z : ¬(a < nI ∧ c < nI ∧ d < nI)  ⊢ ∑ x ∈ range ML, tt k a b x * tt k c d x = 0
          simp only [not_and_or] at z; /-> z : ¬a < nI ∨ ¬c < nI ∨ ¬d < nI -/ rcases z with z | z | z <;> simp [tt, z]
        --> k : ℕ;  x✝ : k < nT
        --> ⊢ ∑ x ∈ range ML, (tt k x b d * (2 * tt k x c a - tt k c x a) - tt k b x c * tt k d x a - tt k b x d * tt k x c a) = …
        · rw [cut F.1.2.1 _ fun i h => by simp [tt, h]]
          --> ⊢ ∑ i ∈ range nI, (tt k i b d * (2 * tt k i c a - tt k c i a) - tt k b i c * tt k d i a - tt k b i d * tt k i c a) = …
          exact sc fun x hx => by by_cases u : c < nI <;> by_cases v : d < nI <;> simp [tt, tu, hx, h.1, u, v]; /-> x : ℕ;  hx : x < nI;  u : c < nI;  v : d < nI  ⊢ td x b d k * (2 * td x c a k - td c x a k) - td b x c k * td d x a k - td b x d k * td x c a k = td x b d k * (2 * td x c a k - td c x a k) - td b x d k * td x c a k - td b x c k * td d x a k -/ ring
      --> h : ¬(b < nI ∧ (c < nI ∨ d < nI))
      --> ⊢ … = if b < nI ∧ (c < nI ∨ d < nI) then ∑ k ∈ range nT, ((if a < nI ∧ c < nI ∧ d < nI then ∑ x ∈ range ML, tt k a b x * tt k c d x else 0) + ∑ x ∈ range nI, ((if c < nI then td x b d k * tu x c a k - td b x d k * td x c a k else 0) - if d < nI then td b x c k * td d x a k else 0)) else 0
      · rw [if_neg h]; simp only [not_and_or, not_or] at h; /-> h : ¬b < nI ∨ ¬c < nI ∧ ¬d < nI  ⊢ ∑ x ∈ range nT, (∑ x_1 ∈ range ML, tt x a b x_1 * tt x c d x_1 + ∑ x_1 ∈ range ML, (tt x x_1 b d * (2 * tt x x_1 c a - tt x c x_1 a) - tt x b x_1 c * tt x d x_1 a - tt x b x_1 d * tt x x_1 c a)) = 0 -/ rcases h with z | z <;> simp [tt, z]
    --> a b c d : ℕ  ⊢ ∑ x ∈ range nT, 2 * tt x a b d * (tx x c - ty x c) = t2L a b c d
    · unfold t2L; split_ifs with z; rfl; /-> z : ¬(a < nI ∧ b < nI)  ⊢ ∑ x ∈ range nT, 2 * tt x a b d * (tx x c - ty x c) = 0 -/ simp [tt, z]
omit F in
lemma sosS {φ} (S : Sys ML φ) : 0 ≤ Ln S.toCar ML (10 * yN + 2 * ∑ p ∈ range ML, Ys 4 p p + 90 * ys 1 ^ 2)
    (fun p r => 6 * Ys 0 p r + 12 * Ys 1 p r - 3 * Ys 2 p r - 15 * Ys 3 p r - Ys 4 p r - δ p r * (yN + 18 * ys 1 ^ 2))
    fun p q r s => (if q = s then 2 * Ys 3 p r - Ys 0 p r - Ys 1 p r + δ p r * ys 1 ^ 2 else 0) +
      if q = r then Ys 1 p s - Ys 0 p s - Ys 2 p s + Ys 3 p s else 0 := by
  have h : 0 ≤ ∑ w ∈ range 5, tr ML (Ys w) (mS S.toCar ML w) := sum_nonneg fun w _ => (posS S w).sum ML (yf w)
  have n := mul_nonneg (sq_nonneg (ys 0)) (posN S)
  --> n : 0 ≤ ys 0 ^ 2 * (10 - ∑ q ∈ range ML, γ S.toCar q q)
  have q := mul_nonneg (sq_nonneg (ys 1)) (posQQ S.toCar ML)
  --> q : 0 ≤ ys 1 ^ 2 * (∑ p ∈ range ML, ∑ q ∈ range ML, Γ S.toCar p q p q - 18 * ∑ p ∈ range ML, γ S.toCar p p + 90)
  generalize S.toCar = m at *
  --> m : Car;  h : 0 ≤ ∑ w ∈ range 5, tr ML (Ys w) (mS m ML w)
  --> n : 0 ≤ ys 0 ^ 2 * (10 - ∑ q ∈ range ML, γ m q q)
  --> q : 0 ≤ ys 1 ^ 2 * (∑ p ∈ range ML, ∑ q ∈ range ML, Γ m p q p q - 18 * ∑ p ∈ range ML, γ m p p + 90)
  --> ⊢ 0 ≤ Ln m ML … … …
  have e (a b) (A B : ℕ → ℕ → ℝ) : Ln m ML a b (fun p q r s => (if q = s then A p r else 0) + if q = r then B p s else 0) =
      a + ∑ p ∈ range ML, ∑ r ∈ range ML, (b p r * γ m p r + (A p r * ∑ q ∈ range ML, Γ m p q r q + B p r * ∑ q ∈ range ML, Γ m p q q r)) := by
    simp only [Ln, tr, S4, add_mul, sum_add_distrib, mul_sum, add_assoc]; deltas
    congr 3 <;> exact sw3 _ _
  rw [e, sc fun p _ => sc (g := fun r => ∑ w ∈ range 5, Ys w p r * mS m ML w p r + δ p r *
    (ys 1 ^ 2 * ∑ q ∈ range ML, Γ m p q r q - (yN + 18 * ys 1 ^ 2) * γ m p r - (10 - ∑ q ∈ range ML, γ m q q) * (Ys 2 p r + 3 * Ys 3 p r) - 2 * Ys 4 p r))
    fun r _ => by simp only [sum_range_succ, sum_range_zero, mS]; /-> p : ℕ;  x✝¹ : p < ML;  r : ℕ;  x✝ : r < ML  ⊢ (long) -/ ring]
  --> ⊢ 0 ≤ … + 90 * ys 1 ^ 2 + ∑ i ∈ range ML, ∑ i_1 ∈ range ML, (∑ w ∈ range 5, Ys w i i_1 * mS m ML w i i_1 + δ i i_1 * (ys 1 ^ 2 * ∑ q ∈ range ML, Γ m i q i_1 q - (yN + 18 * ys 1 ^ 2) * γ m i i_1 - (10 - ∑ q ∈ range ML, γ m q q) * (Ys 2 i i_1 + 3 * Ys 3 i i_1) - 2 * Ys 4 i i_1))
  simp only [sum_add_distrib, sum_comm (t := range 5)]
  --> ⊢ 0 ≤ … + (∑ y ∈ range 5, ∑ x ∈ range ML, ∑ x_1 ∈ range ML, Ys y x x_1 * mS m ML y x x_1 + ∑ x ∈ range ML, ∑ x_1 ∈ range ML, δ x x_1 * (ys 1 ^ 2 * ∑ q ∈ range ML, Γ m x q x_1 q - (yN + 18 * ys 1 ^ 2) * γ m x x_1 - (10 - ∑ q ∈ range ML, γ m q q) * (Ys 2 x x_1 + 3 * Ys 3 x x_1) - 2 * Ys 4 x x_1))
  rw [sc fun p hp => sum_δ hp _]
  --> ⊢ 0 ≤ … + (… + ∑ i ∈ range ML, (ys 1 ^ 2 * ∑ q ∈ range ML, Γ m i q i q - (yN + 18 * ys 1 ^ 2) * γ m i i - (10 - ∑ q ∈ range ML, γ m q q) * (Ys 2 i i + 3 * Ys 3 i i) - 2 * Ys 4 i i))
  simp only [sum_sub_distrib, ← mul_sum, tr, yN] at h ⊢; linarith
lemma sos (O : Occ.Facts) {φ} (S : Sys ML φ) : 0 ≤ Ln S.toCar ML (K0 + oc0 1 * P0 S.toCar) K1 K2 := by
  have o : 0 ≤ Ln S.toCar ML (oc0 0 + oc0 1 * P0 S.toCar) (fun p r => if p < 5 ∧ r < 5 then oc1 p r + ∑ q ∈ range 5, oc2 p q q r else 0)
      fun p q r s => if p < 5 ∧ q < 5 ∧ r < 5 ∧ s < 5 then oc2 p q r s else 0 := by
    refine (occ_pos S.toCar O).trans_eq ?_
    --> ⊢ oc0 0 + oc0 1 * P0 S.toCar + ∑ p ∈ range 5, ∑ r ∈ range 5, (oc1 p r * γ S.toCar p r + ∑ q ∈ range 5, ∑ s ∈ range 5, oc2 p q r s * (Γ S.toCar p q r s + δ r q * γ S.toCar p s)) = …
    simp only [Ln, tr, S4, ite_and, ite_mul, zero_mul, sum_ite_irrel, sum_const_zero, cut_ite F.1.1]
    --> ⊢ … = oc0 0 + oc0 1 * P0 S.toCar + ∑ i ∈ range 5, ∑ i_1 ∈ range 5, (oc1 i i_1 + ∑ q ∈ range 5, oc2 i q q i_1) * γ S.toCar i i_1 + ∑ i ∈ range 5, ∑ i_1 ∈ range 5, ∑ i_2 ∈ range 5, ∑ i_3 ∈ range 5, oc2 i i_1 i_2 i_3 * Γ S.toCar i i_1 i_2 i_3
    rw [add_assoc (_ + _), ← sum_add_distrib]; congr 1; refine sc fun p _ => ?_
    --> p : ℕ;  x✝ : p < 5
    --> ⊢ … = ∑ i ∈ range 5, (oc1 p i + ∑ q ∈ range 5, oc2 p q q i) * γ S.toCar p i + ∑ i ∈ range 5, ∑ i_1 ∈ range 5, ∑ i_2 ∈ range 5, oc2 p i i_1 i_2 * Γ S.toCar p i i_1 i_2
    simp only [mul_add, add_mul, sum_add_distrib, sum_mul, add_assoc]; deltas
    --> ⊢ ∑ x ∈ range 5, oc1 p x * γ S.toCar p x + (∑ x ∈ range 5, ∑ x_1 ∈ range 5, ∑ x_2 ∈ range 5, oc2 p x_1 x x_2 * Γ S.toCar p x_1 x x_2 + ∑ x ∈ range 5, ∑ x_1 ∈ range 5, oc2 p x x x_1 * γ S.toCar p x_1) = ∑ x ∈ range 5, oc1 p x * γ S.toCar p x + (∑ x ∈ range 5, ∑ i ∈ range 5, oc2 p i i x * γ S.toCar p x + …)
    congr 1; rw [add_comm]; /-> ⊢ … + ∑ x ∈ range 5, ∑ x_1 ∈ range 5, ∑ x_2 ∈ range 5, oc2 p x_1 x x_2 * Γ S.toCar p x_1 x x_2 = … + … -/ congr 1 <;> exact sum_comm
  have := Ln_add (Ln_add (Ln_add (Ln_add (sosG F _) (adjQ .. ▸ sosQ F _)) (sosT F _)) (sosS S)) o
  rw [← add_assoc _ (oc0 0)] at this; exact this
end W
end
end

-- Module Cov
def Cov.Facts : Prop :=
  ((Numerics.«v0» ≤ Numerics.«nY») ∧ (((Numerics.«ea» Numerics.«nY») = (0 : ℝ)) ∧ (∀ «j» : ℕ, «j» < Numerics.«nY» → (((0 : ℝ) ≤ (Numerics.«cv» «j»)) ∧ (∀ «k» : ℕ, «k» < (3 : ℕ) → (∀ «w» : ℕ, «w» < (2 : ℕ) → (((0 : ℕ) < (Numerics.«bx» «w» «j» «k» (0 : ℕ))) ∧ (((Numerics.«bx» … (the rest restates the numerics in Lean)
section
noncomputable section
namespace W
open Finset QM Numerics Real
set_option maxHeartbeats 100000

lemma cut' {n k : ℕ} (h : k ≤ n) (f : ℕ → ℝ) (z : ∀ i, ¬i < k → f i = 0) : ∑ i ∈ range n, f i = ∑ i ∈ range k, f i := by
  simpa using band (n := n) (lo := 0) (len := k) f (by omega) fun i _ h => z i (by omega)
lemma amul {d h : ℝ} (u : ℝ) (k : |d| ≤ h) : |d * u| ≤ h * |u| := by rw [abs_mul]; /-> ⊢ |d| * |u| ≤ h * |u| -/ gcongr
lemma cterm_le (c : ℝ) {a h d e f : ℝ} (x y z : ℝ) (ha : 0 < a) (hd : |d| ≤ h) (he : |e| ≤ h) (hf : |f| ≤ h) :
    c * exp (-a * ((x + d) ^ 2 + (y + e) ^ 2 + (z + f) ^ 2)) ≤ cterm c a h (exp (-a * (x ^ 2 + y ^ 2 + z ^ 2))) (|x| + |y| + |z|) 0 +
      cterm c a h (exp (-a * (x ^ 2 + y ^ 2 + z ^ 2))) 0 1 * (d * x + e * y + f * z) := by
  have E : exp (-a * ((x + d) ^ 2 + (y + e) ^ 2 + (z + f) ^ 2)) = exp (-a * (x ^ 2 + y ^ 2 + z ^ 2)) *
    exp (-2 * a * (d * x + e * y + f * z) - a * (d ^ 2 + e ^ 2 + f ^ 2)) := by rw [← exp_add]; congr 1; /-> ⊢ -a * … = -a * (x ^ 2 + y ^ 2 + z ^ 2) + … -/ ring
  have g0 := exp_pos (-a * (x ^ 2 + y ^ 2 + z ^ 2))
  --> g0 : 0 < rexp (-a * (x ^ 2 + y ^ 2 + z ^ 2))
  have t : -(h * (|x| + |y| + |z|)) ≤ d * x + e * y + f * z := by
    linarith [(abs_le.1 (amul x hd)).1, (abs_le.1 (amul y he)).1, (abs_le.1 (amul z hf)).1]
  have t' : d * x + e * y + f * z ≤ h * (|x| + |y| + |z|) := by
    linarith [(abs_le.1 (amul x hd)).2, (abs_le.1 (amul y he)).2, (abs_le.1 (amul z hf)).2]
  generalize exp (-a * (x ^ 2 + y ^ 2 + z ^ 2)) = g at *
  --> g : ℝ
  --> E : rexp (-a * ((x + d) ^ 2 + (y + e) ^ 2 + (z + f) ^ 2)) = g * rexp (-2 * a * (d * x + e * y + f * z) - a * (d ^ 2 + e ^ 2 + f ^ 2))
  --> g0 : 0 < g  ⊢ … ≤ cterm c a h g (|x| + |y| + |z|) 0 + cterm c a h g 0 1 * (d * x + e * y + f * z)
  generalize d * x + e * y + f * z = s at *; generalize |x| + |y| + |z| = l at *
  --> s : ℝ
  --> E : rexp (-a * ((x + d) ^ 2 + (y + e) ^ 2 + (z + f) ^ 2)) = g * rexp (-2 * a * s - a * (d ^ 2 + e ^ 2 + f ^ 2))
  --> l : ℝ;  t : -(h * l) ≤ s;  t' : s ≤ h * l
  --> ⊢ c * rexp (-a * ((x + d) ^ 2 + (y + e) ^ 2 + (z + f) ^ 2)) ≤ cterm c a h g l 0 + cterm c a h g 0 1 * s
  simp only [cterm, if_true, one_ne_zero, if_false]; split_ifs with k1 k2
  --> k1 : 1 < 3 * a * h * h  ⊢ c * rexp (-a * ((x + d) ^ 2 + (y + e) ^ 2 + (z + f) ^ 2)) ≤ max c 0 + 0 * s
  · have : exp (-a * ((x + d) ^ 2 + (y + e) ^ 2 + (z + f) ^ 2)) ≤ 1 := by rw [exp_le_one_iff, neg_mul, neg_nonpos]; /-> ⊢ 0 ≤ a * ((x + d) ^ 2 + (y + e) ^ 2 + (z + f) ^ 2) -/ positivity
    simpa using mul_le_mul (le_max_left c 0) this (exp_pos _).le (le_max_right _ _)
  --> k1 : ¬1 < 3 * a * h * h;  k2 : c ≤ 0
  --> ⊢ c * rexp (-a * ((x + d) ^ 2 + (y + e) ^ 2 + (z + f) ^ 2)) ≤ c * g * (1 - 3 * a * h * h) + -2 * a * c * g * s
  · have q {d : ℝ} (k : |d| ≤ h) : d ^ 2 ≤ h ^ 2 := sq_le_sq' (abs_le.1 k).1 (abs_le.1 k).2
    have : 1 - 3 * a * h * h - 2 * a * s ≤ exp (-2 * a * s - a * (d ^ 2 + e ^ 2 + f ^ 2)) :=
      le_trans (by nlinarith [q hd, q he, q hf]) (add_one_le_exp _)
    rw [E]; /-> ⊢ c * (g * rexp (-2 * a * s - a * (d ^ 2 + e ^ 2 + f ^ 2))) ≤ c * g * (1 - 3 * a * h * h) + -2 * a * c * g * s -/ linarith [mul_le_mul_of_nonpos_left this (mul_nonpos_of_nonpos_of_nonneg k2 g0.le)]
  --> k1 : ¬1 < 3 * a * h * h;  k2 : ¬c ≤ 0
  --> ⊢ … ≤ c * g * (rexp (2 * a * h * l) - 2 * a * h * l) + -2 * a * c * g * s
  · have h0 := (abs_nonneg _).trans hd
    --> h0 : 0 ≤ h
    have : exp (-2 * a * s - a * (d ^ 2 + e ^ 2 + f ^ 2)) ≤ exp (2 * a * h * l) - 2 * a * h * l + -2 * a * s := by
      refine (exp_le_exp.2 (sub_le_self _ (by positivity))).trans ?_
      --> ⊢ rexp (-2 * a * s) ≤ rexp (2 * a * h * l) - 2 * a * h * l + -2 * a * s
      have b : |-2 * a * s| ≤ 2 * a * h * l := by rw [abs_le]; /-> ⊢ -(2 * a * h * l) ≤ -2 * a * s ∧ -2 * a * s ≤ 2 * a * h * l -/ constructor <;> nlinarith
      generalize -2 * a * s = u at *; generalize 2 * a * h * l = m at *
      --> u : ℝ
      --> E : rexp (-a * ((x + d) ^ 2 + (y + e) ^ 2 + (z + f) ^ 2)) = g * rexp (u - a * (d ^ 2 + e ^ 2 + f ^ 2))
      --> m : ℝ;  b : |u| ≤ m  ⊢ rexp u ≤ rexp m - m + u
      have i1 : exp u - u ≤ exp |u| - |u| := by
        rcases le_total 0 u with k | k
        --> k : 0 ≤ u
        · rw [abs_of_nonneg k]
        --> k : u ≤ 0
        · have := sinh_le_self_iff.2 k; rw [sinh_eq] at this; rw [abs_of_nonpos k]; /-> this : (rexp u - rexp (-u)) / 2 ≤ u  ⊢ rexp u - u ≤ rexp (-u) - -u -/ linarith
      have i2 : exp m = exp |u| * exp (m - |u|) := by rw [← exp_add]; /-> ⊢ rexp m = rexp (|u| + (m - |u|)) -/ simp
      nlinarith [add_one_le_exp (m - |u|), one_le_exp (abs_nonneg u)]
    rw [E]; /-> ⊢ c * (g * rexp (-2 * a * s - a * (d ^ 2 + e ^ 2 + f ^ 2))) ≤ … -/ linarith [mul_le_mul_of_nonneg_left this (mul_nonneg (not_le.1 k2).le g0.le)]
lemma xr_mono {a b} (h : a ≤ b) : xr a ≤ xr b := by unfold xr; /-> ⊢ ↑a / 16384 - 256 ≤ ↑b / 16384 - 256 -/ gcongr
def CF (w : ℕ) (x : Space) := ∑ j ∈ range nY, (cw w j * gf j x - max (cw w j) 0 * exp (-12))
variable (P : Prim.Facts) (F : Cov.Facts)
include P F
lemma far_le {j} (hj : j < nY) {w} (hw : w < 2) (x : Space) (k : Fin 3) (h : x k ≤ xr (bx w j k 0) ∨ xr (bx w j k 1) ≤ x k) :
    cw w j * gf j x - max (cw w j) 0 * exp (-12) ≤ 0 := by
  have a := ea_pos P hj
  --> a : 0 < ea j
  obtain ⟨-, -, z | ⟨l, u⟩⟩ := (F.1.2.2 j hj).2 k k.2 w hw
  --> z : cw w j ≤ 0
  · rw [max_eq_right z, zero_mul, sub_zero]; /-> ⊢ cw w j * gf j x ≤ 0 -/ exact mul_nonpos_of_nonpos_of_nonneg z (ga_pos _ _ _).le
  --> l : xr (bx w j (↑k) 0) + √(12 / ea j) ≤ ex j ↑k;  u : ex j ↑k + √(12 / ea j) ≤ xr (bx w j (↑k) 1)
  have c : ce j k = ex j k := by fin_cases k <;> rfl
  have n := PiLp.norm_apply_le (x - ce j) k
  --> n : ‖(x - ce j).ofLp k‖ ≤ ‖x - ce j‖
  rw [PiLp.sub_apply, c, norm_eq_abs, abs_le] at n
  --> n : -‖x - ce j‖ ≤ x.ofLp k - ex j ↑k ∧ x.ofLp k - ex j ↑k ≤ ‖x - ce j‖
  have : √(12 / ea j) ≤ ‖x - ce j‖ := by rcases h with h | h <;> linarith
  rw [sqrt_le_iff, div_le_iff₀ a] at this
  --> this : 0 ≤ ‖x - ce j‖ ∧ 12 ≤ ‖x - ce j‖ ^ 2 * ea j
  exact sub_nonpos.2 (mul_le_mul (le_max_left _ _) (exp_le_exp.2 (by linarith)) (exp_pos _).le (le_max_right _ _))
lemma cell_le {w} (hw : w < 2) (n) (i : Fin 3 → ℕ) (x : Space) (h : ∀ k, xr (i k) ≤ x k ∧ x k ≤ xr (i k + n)) :
    CF w x ≤ cell w n (i 0) (i 1) (i 2) := by
  let d (k) := x k - (xr (i k) + n / 32768)
  have hd (k) : |d k| ≤ n / 32768 := by
    have := h k; simp only [d, xr, abs_le, Nat.cast_add] at this ⊢; /-> this : ↑(i k) / 16384 - 256 ≤ x.ofLp k ∧ x.ofLp k ≤ (↑(i k) + ↑n) / 16384 - 256  ⊢ -(↑n / 32768) ≤ x.ofLp k - (↑(i k) / 16384 - 256 + ↑n / 32768) ∧ x.ofLp k - (↑(i k) / 16384 - 256 + ↑n / 32768) ≤ ↑n / 32768 -/ constructor <;> linarith
  have key (A B C D : ℕ → ℝ) (e : ∀ j < nY, cw w j * gf j x - max (cw w j) 0 * exp (-12) ≤ A j + d 0 * B j + d 1 * C j + d 2 * D j) :
      CF w x ≤ ∑ j ∈ range nY, A j + n / 32768 * (|∑ j ∈ range nY, B j| + |∑ j ∈ range nY, C j| + |∑ j ∈ range nY, D j|) := by
    refine (sle e).trans ?_
    --> ⊢ ∑ i ∈ range nY, (A i + d 0 * B i + d 1 * C i + d 2 * D i) ≤ …
    simp only [sum_add_distrib, ← mul_sum]
    --> ⊢ ∑ x ∈ range nY, A x + d 0 * ∑ i ∈ range nY, B i + d 1 * ∑ i ∈ range nY, C i + d 2 * ∑ i ∈ range nY, D i ≤ ∑ x ∈ range nY, A x + ↑n / 32768 * (|∑ i ∈ range nY, B i| + |∑ i ∈ range nY, C i| + |∑ i ∈ range nY, D i|)
    linarith [(abs_le.1 (amul (∑ j ∈ range nY, B j) (hd 0))).2, (abs_le.1 (amul (∑ j ∈ range nY, C j) (hd 1))).2, (abs_le.1 (amul (∑ j ∈ range nY, D j) (hd 2))).2]
  simp only [cell]; refine key _ _ _ _ fun j hj => ?_
  --> j : ℕ;  hj : j < nY  ⊢ (long)
  have f (k : Fin 3) (e : i k + n ≤ bx w j k 0 ∨ bx w j k 1 ≤ i k) := far_le P F hj hw x k
    (e.imp (fun e => (h k).2.trans (xr_mono e)) fun e => (xr_mono e).trans (h k).1)
  --> f : ∀ (k : Fin 3), i k + n ≤ bx w j (↑k) 0 ∨ bx w j (↑k) 1 ≤ i k → cw w j * gf j x - max (cw w j) 0 * rexp (-12) ≤ 0
  --> ⊢ (long)
  by_cases c : (i 0 + n ≤ bx w j 0 0 ∨ bx w j 0 1 ≤ i 0) ∨ (i 1 + n ≤ bx w j 1 0 ∨ bx w j 1 1 ≤ i 1) ∨ (i 2 + n ≤ bx w j 2 0 ∨ bx w j 2 1 ≤ i 2)
  --> c : (i 0 + n ≤ bx w j 0 0 ∨ bx w j 0 1 ≤ i 0) ∨ (i 1 + n ≤ bx w j 1 0 ∨ bx w j 1 1 ≤ i 1) ∨ i 2 + n ≤ bx w j 2 0 ∨ bx w j 2 1 ≤ i 2
  --> ⊢ (long)
  · simp only [c, if_true, mul_zero, add_zero]; rcases c with c | c | c; /-> c : i 0 + n ≤ bx w j 0 0 ∨ bx w j 0 1 ≤ i 0  ⊢ cw w j * gf j x - max (cw w j) 0 * rexp (-12) ≤ 0 -/ exacts [f 0 c, f 1 c, f 2 c]
  --> c : ¬((i 0 + n ≤ bx w j 0 0 ∨ bx w j 0 1 ≤ i 0) ∨ (i 1 + n ≤ bx w j 1 0 ∨ bx w j 1 1 ≤ i 1) ∨ i 2 + n ≤ bx w j 2 0 ∨ bx w j 2 1 ≤ i 2)
  --> ⊢ (long)
  simp only [c, if_false, one_ne_zero]
  have := cterm_le (cw w j) (xr (i 0) + n / 32768 - ex j 0) (xr (i 1) + n / 32768 - ex j 1) (xr (i 2) + n / 32768 - ex j 2) (ea_pos P hj) (hd 0) (hd 1) (hd 2)
  refine (sub_le_self _ (by positivity)).trans (le_of_eq_of_le ?_ (this.trans_eq (by ring)))
  --> ⊢ cw w j * gf j x = cw w j * rexp (-ea j * ((xr (i 0) + ↑n / 32768 - ex j 0 + d 0) ^ 2 + (xr (i 1) + ↑n / 32768 - ex j 1 + d 1) ^ 2 + (xr (i 2) + ↑n / 32768 - ex j 2 + d 2) ^ 2))
  simp [gf, ga, nsq, ce, d]
lemma tree_le {w} (hw : w < 2) (x : Space) (N : Fin 3 → ℕ) (h : ∀ k, xr (N k) ≤ x k ∧ x k ≤ xr (N k + 1)) (a : N 0 ≤ N 1) (b : N 1 ≤ N 2) (d)
    (t : tree d w (N 0 / 2 ^ d) (N 1 / 2 ^ d) (N 2 / 2 ^ d) = 0) : CF w x ≤ cmax w := by
  induction d using Nat.strong_induction_on with | _ d ih => ?_
  --> ih : ∀ m < d, tree m w (N 0 / 2 ^ m) (N 1 / 2 ^ m) (N 2 / 2 ^ m) = 0 → CF w x ≤ cmax w
  rw [tree, if_neg (by simp [Nat.div_le_div_right a, Nat.div_le_div_right b])] at t
  --> t : (if cell w (2 ^ d) (N 0 / 2 ^ d * 2 ^ d) (N 1 / 2 ^ d * 2 ^ d) (N 2 / 2 ^ d * 2 ^ d) ≤ cmax w then 0 else if d = 0 then 1 else if d ≠ 16 then ∑ a ∈ range 2, ∑ b ∈ range 2, ∑ c ∈ range 2, tree (d - 1) w (2 * (N 0 / 2 ^ d) + a) (2 * (N 1 / 2 ^ d) + b) (2 * (N 2 / 2 ^ d) + c) else ∑ t ∈ range 512, tree (d - 3) w (8 * (N 0 / 2 ^ d) + t / 64) (8 * (N 1 / 2 ^ d) + t / 8 % 8) (8 * (N 2 / 2 ^ d) + t % 8)) = 0
  have dv (e) (he : e ≤ d) (n) : n / 2 ^ d = n / 2 ^ (d - e) / 2 ^ e := by rw [Nat.div_div_eq_div_mul, ← pow_add, Nat.sub_add_cancel he]
  split_ifs at t with c z s
  --> c : cell w (2 ^ d) (N 0 / 2 ^ d * 2 ^ d) (N 1 / 2 ^ d * 2 ^ d) (N 2 / 2 ^ d * 2 ^ d) ≤ cmax w
  --> t : 0 = 0
  · refine (cell_le P F hw _ (fun k => N k / 2 ^ d * 2 ^ d) x fun k => ⟨(xr_mono (Nat.div_mul_le_self _ _)).trans (h k).1, (h k).2.trans (xr_mono ?_)⟩).trans c
    --> k : Fin 3  ⊢ N k + 1 ≤ N k / 2 ^ d * 2 ^ d + 2 ^ d
    exact Nat.lt_div_mul_add (by positivity)
  --> c : ¬cell w (2 ^ d) (N 0 / 2 ^ d * 2 ^ d) (N 1 / 2 ^ d * 2 ^ d) (N 2 / 2 ^ d * 2 ^ d) ≤ cmax w
  --> z : ¬d = 0;  s : d ≠ 16
  --> t : ∑ a ∈ range 2, ∑ b ∈ range 2, ∑ c ∈ range 2, tree (d - 1) w (2 * (N 0 / 2 ^ d) + a) (2 * (N 1 / 2 ^ d) + b) (2 * (N 2 / 2 ^ d) + c) = 0
  · apply ih (d - 1) (by omega)
    --> ⊢ tree (d - 1) w (N 0 / 2 ^ (d - 1)) (N 1 / 2 ^ (d - 1)) (N 2 / 2 ^ (d - 1)) = 0
    simp only [sum_eq_zero_iff, mem_range, dv 1 (by omega)] at t
    --> t : ∀ i < 2, ∀ i_1 < 2, ∀ i_2 < 2, tree (d - 1) w (2 * (N 0 / 2 ^ (d - 1) / 2 ^ 1) + i) (2 * (N 1 / 2 ^ (d - 1) / 2 ^ 1) + i_1) (2 * (N 2 / 2 ^ (d - 1) / 2 ^ 1) + i_2) = 0
    generalize N 0 / 2 ^ (d - 1) = p at *; generalize N 1 / 2 ^ (d - 1) = q at *; generalize N 2 / 2 ^ (d - 1) = r at *
    --> p q r : ℕ
    --> t : ∀ i < 2, ∀ i_1 < 2, ∀ i_2 < 2, tree (d - 1) w (2 * (p / 2 ^ 1) + i) (2 * (q / 2 ^ 1) + i_1) (2 * (r / 2 ^ 1) + i_2) = 0
    --> ⊢ tree (d - 1) w p q r = 0
    rw [← t (p % 2) (by omega) (q % 2) (by omega) (r % 2) (by omega)]; /-> ⊢ tree (d - 1) w p q r = tree (d - 1) w (2 * (p / 2 ^ 1) + p % 2) (2 * (q / 2 ^ 1) + q % 2) (2 * (r / 2 ^ 1) + r % 2) -/ congr 1 <;> omega
  --> c : ¬cell w (2 ^ d) (N 0 / 2 ^ d * 2 ^ d) (N 1 / 2 ^ d * 2 ^ d) (N 2 / 2 ^ d * 2 ^ d) ≤ cmax w
  --> z : ¬d = 0;  s : ¬d ≠ 16
  --> t : ∑ t ∈ range 512, tree (d - 3) w (8 * (N 0 / 2 ^ d) + t / 64) (8 * (N 1 / 2 ^ d) + t / 8 % 8) (8 * (N 2 / 2 ^ d) + t % 8) = 0
  · apply ih (d - 3) (by omega)
    --> ⊢ tree (d - 3) w (N 0 / 2 ^ (d - 3)) (N 1 / 2 ^ (d - 3)) (N 2 / 2 ^ (d - 3)) = 0
    simp only [sum_eq_zero_iff, mem_range, dv 3 (by omega)] at t
    --> t : ∀ i < 512, tree (d - 3) w (8 * (N 0 / 2 ^ (d - 3) / 2 ^ 3) + i / 64) (8 * (N 1 / 2 ^ (d - 3) / 2 ^ 3) + i / 8 % 8) (8 * (N 2 / 2 ^ (d - 3) / 2 ^ 3) + i % 8) = 0
    generalize N 0 / 2 ^ (d - 3) = p at *; generalize N 1 / 2 ^ (d - 3) = q at *; generalize N 2 / 2 ^ (d - 3) = r at *
    --> p q r : ℕ
    --> t : ∀ i < 512, tree (d - 3) w (8 * (p / 2 ^ 3) + i / 64) (8 * (q / 2 ^ 3) + i / 8 % 8) (8 * (r / 2 ^ 3) + i % 8) = 0
    --> ⊢ tree (d - 3) w p q r = 0
    rw [← t (p % 8 * 64 + q % 8 * 8 + r % 8) (by omega)]; /-> ⊢ tree (d - 3) w p q r = tree (d - 3) w (8 * (p / 2 ^ 3) + (p % 8 * 64 + q % 8 * 8 + r % 8) / 64) (8 * (q / 2 ^ 3) + (p % 8 * 64 + q % 8 * 8 + r % 8) / 8 % 8) (8 * (r / 2 ^ 3) + (p % 8 * 64 + q % 8 * 8 + r % 8) % 8) -/ congr 1 <;> omega
lemma cover {w} (hw : w < 2) (x : Space) : CF w x ≤ cmax w := by
  have inv (g) (hg : g < 6) : CF w (rot g x) = CF w x := by
    simp only [CF, sum_sub_distrib]; congr 1
    --> ⊢ ∑ x_1 ∈ range nY, cw w x_1 * gf x_1 (rot g x) = ∑ x_1 ∈ range nY, cw w x_1 * gf x_1 x
    rw [← cut' P.1.1.le _ (by intro i h; simp [cw, h]), ← cut' P.1.1.le _ (by intro i h; simp [cw, h]), sum_rot P hg]
    --> ⊢ ∑ i ∈ range nG, cw w (pm g i) * gf i x = ∑ i ∈ range nG, cw w i * gf i x
    refine sc fun j hj => ?_
    --> j : ℕ;  hj : j < nG  ⊢ cw w (pm g j) * gf j x = cw w j * gf j x
    obtain ⟨a, b, c⟩ := F.2.1 g hg j hj
    --> a : vw (pm g j) = vw j;  b : cv (pm g j) = cv j;  c : j < nY ∧ pm g j < nY ∨ nY ≤ j ∧ nY ≤ pm g j
    simp only [cw, a, b, (P.2.1 g hg j hj).2.2.1, show pm g j < nY ↔ j < nY by omega]
  obtain ⟨g, hg, a, b⟩ : ∃ g < 6, rot g x 0 ≤ rot g x 1 ∧ rot g x 1 ≤ rot g x 2 := by
    simp [Nat.exists_lt_succ_right (n := 5), Nat.exists_lt_succ_right (n := 4), Nat.exists_lt_succ_right (n := 3), Nat.exists_lt_succ_right (n := 2), Nat.le_one_iff_eq_zero_or_eq_one, Nat.exists_lt_succ_right (n := 1), rot, cpf, cp]; /-> ⊢ ((((x.ofLp 0 ≤ x.ofLp 1 ∧ x.ofLp 1 ≤ x.ofLp 2 ∨ x.ofLp 1 ≤ x.ofLp 2 ∧ x.ofLp 2 ≤ x.ofLp 0) ∨ x.ofLp 2 ≤ x.ofLp 0 ∧ x.ofLp 0 ≤ x.ofLp 1) ∨ x.ofLp 0 ≤ x.ofLp 2 ∧ x.ofLp 2 ≤ x.ofLp 1) ∨ x.ofLp 2 ≤ x.ofLp 1 ∧ x.ofLp 1 ≤ x.ofLp 0) ∨ x.ofLp 1 ≤ x.ofLp 0 ∧ x.ofLp 0 ≤ x.ofLp 2 -/ grind
  rw [← inv g hg]; generalize rot g x = y at a b
  --> y : Space;  a : y.ofLp 0 ≤ y.ofLp 1;  b : y.ofLp 1 ≤ y.ofLp 2  ⊢ CF w y ≤ cmax w
  by_cases i : ∀ k, -256 ≤ y k ∧ y k < 256
  --> i : ∀ (k : Fin 3), -256 ≤ y.ofLp k ∧ y.ofLp k < 256
  · have z (k) : ⌊(y k + 256) * 16384⌋₊ / 2 ^ 23 = 0 := Nat.div_eq_of_lt ((Nat.floor_lt (by linarith [i k])).2 (by push_cast; /-> k : Fin 3  ⊢ (y.ofLp k + 256) * 16384 < 8388608 -/ linarith [i k]))
    refine tree_le P F hw y (fun k => ⌊(y k + 256) * 16384⌋₊) (fun k => ?_) (by gcongr) (by gcongr) 23 (by simp only [z]; /-> ⊢ tree 23 w 0 0 0 = 0 -/ exact (F.2.2.1 w hw).2)
    --> k : Fin 3
    --> ⊢ xr ⌊(y.ofLp k + 256) * 16384⌋₊ ≤ y.ofLp k ∧ y.ofLp k ≤ xr (⌊(y.ofLp k + 256) * 16384⌋₊ + 1)
    have := Nat.floor_le (a := (y k + 256) * 16384) (by linarith [i k])
    --> this : ↑⌊(y.ofLp k + 256) * 16384⌋₊ ≤ (y.ofLp k + 256) * 16384
    have := Nat.lt_floor_add_one ((y k + 256) * 16384)
    --> this : (y.ofLp k + 256) * 16384 < ↑⌊(y.ofLp k + 256) * 16384⌋₊ + 1
    simp only [xr]; push_cast; /-> ⊢ ↑⌊(y.ofLp k + 256) * 16384⌋₊ / 16384 - 256 ≤ y.ofLp k ∧ y.ofLp k ≤ (↑⌊(y.ofLp k + 256) * 16384⌋₊ + 1) / 16384 - 256 -/ constructor <;> linarith
  --> i : ¬∀ (k : Fin 3), -256 ≤ y.ofLp k ∧ y.ofLp k < 256
  · obtain ⟨k, i⟩ := not_forall.1 i
    --> k : Fin 3;  i : ¬(-256 ≤ y.ofLp k ∧ y.ofLp k < 256)
    refine (sum_nonpos fun j hj => far_le P F (mem_range.1 hj) hw y k ?_).trans (F.2.2.1 w hw).1
    --> j : ℕ;  hj : j ∈ range nY  ⊢ y.ofLp k ≤ xr (bx w j (↑k) 0) ∨ xr (bx w j (↑k) 1) ≤ y.ofLp k
    obtain ⟨l, u, -⟩ := (F.1.2.2 j (mem_range.1 hj)).2 k k.2 w hw
    --> l : 0 < bx w j (↑k) 0;  u : bx w j (↑k) 1 < 8388608
    have l := xr_mono l.le; have u := xr_mono u.le
    --> l : xr 0 ≤ xr (bx w j (↑k) 0);  u : xr (bx w j (↑k) 1) ≤ xr 8388608
    rw [show xr 0 = -256 by norm_num [xr]] at l; rw [show xr 8388608 = 256 by norm_num [xr]] at u
    --> l : -256 ≤ xr (bx w j (↑k) 0);  u : xr (bx w j (↑k) 1) ≤ 256
    grind
omit F in
lemma gf_slow {j} (h : j < nG) : Slow (gf j) := (ga_te (P.1.2 j h).1 _).slow
def VG (x : Space) := ∑ j ∈ range nG, vw j * gf j x
omit F in
lemma VG_slow : Slow VG := by
  unfold VG; simp only [sum_range]; have := fun j : Fin nG => gf_slow P j.2; /-> this : ∀ (j : Fin nG), Slow (gf ↑j)  ⊢ Slow fun x => ∑ i, vw ↑i * gf (↑i) x -/ fun_prop
lemma crude (u : Orb) : 0 ≤ theta * TT u u + (∫ x, VG x * u.f x ^ 2) + ∑ j ∈ range nY, cv j / √(π / ea j) ^ 3 * SS (gb j) u ^ 2 := by
  have p (j) (hj : j < nY) : ∫ x, cv j * gf j x * u.f x ^ 2 ≤ (∫ x, cv j / ea j * gf j x * gradSq u.f x) / 2 + cv j / √(π / ea j) ^ 3 * SS (gb j) u ^ 2 := by
    have a := ea_pos P hj
    --> a : 0 < ea j
    have := gaussian_poincare a (ce j) 1 u.tr
    --> this : (2 * ea j * ↑1 * ∫ (x : Space), rexp (-ea j * ‖x - ce j‖ ^ 2) * u.f x ^ 2) - ∑ m ∈ shellsBelow 1, 2 * ea j * (↑1 - ↑(m 0) - ↑(m 1) - ↑(m 2)) * (∫ (x : Space), oscillatorState (fun x => ea j) (ce j) m x * rexp (-(ea j / 2) * ‖x - ce j‖ ^ 2) * u.f x) ^ 2 ≤ ∫ (x : Space), rexp (-ea j * ‖x - ce j‖ ^ 2) * gradSq u.f x
    have o (x) : oscillatorState (fun _ => ea j) (ce j) ![0, 0, 0] x * exp (-(ea j / 2) * ‖x - ce j‖ ^ 2) = √√(ea j / π) ^ 3 * gf j x := by
      simp only [oscillatorState, oscillatorMode, show (![0, 0, 0] : Fin 3 → ℕ) = 0 by decide, Pi.zero_apply, Polynomial.hermite_zero, map_one,
        Nat.factorial_zero, Nat.cast_one, div_one, mul_one, prod_mul_distrib, prod_const, ← exp_sum, mul_assoc, ← exp_add, gf, ga]
      --> ⊢ √√(ea j / π) ^ #univ * rexp (∑ x_1, -(ea j / 2) * (x.ofLp x_1 - (ce j).ofLp x_1) ^ 2 + -(ea j / 2) * ‖x - ce j‖ ^ 2) = √√(ea j / π) ^ 3 * rexp (-ea j * ‖x - ce j‖ ^ 2)
      congr 2; simp [nsq, Fin.sum_univ_three]; /-> ⊢ -(ea j / 2 * (x.ofLp 2 - (ce j).ofLp 2) ^ 2) + (-(ea j / 2 * (x.ofLp 1 - (ce j).ofLp 1) ^ 2) + -(ea j / 2 * (x.ofLp 0 - (ce j).ofLp 0) ^ 2)) + -(ea j / 2 * ((x.ofLp 0 - (ce j).ofLp 0) ^ 2 + (x.ofLp 1 - (ce j).ofLp 1) ^ 2 + (x.ofLp 2 - (ce j).ofLp 2) ^ 2)) = -(ea j * ((x.ofLp 0 - (ce j).ofLp 0) ^ 2 + (x.ofLp 1 - (ce j).ofLp 1) ^ 2 + (x.ofLp 2 - (ce j).ofLp 2) ^ 2)) -/ ring
    --> o : ∀ (x : Space), oscillatorState (fun x => ea j) (ce j) ![0, 0, 0] x * rexp (-(ea j / 2) * ‖x - ce j‖ ^ 2) = √√(ea j / π) ^ 3 * gf j x
    simp only [sum_shellsBelow, sum_range_one, Nat.sub_zero, o] at this
    --> this : … - 2 * ea j * (↑1 - ↑(![0, 0, 0] 0) - ↑(![0, 0, 0] 1) - ↑(![0, 0, 0] 2)) * (∫ (x : Space), √√(ea j / π) ^ 3 * gf j x * u.f x) ^ 2 ≤ …
    have n : (√√(ea j / π) ^ 3) ^ 2 = 1 / √(π / ea j) ^ 3 := by
      rw [pow_right_comm, sq_sqrt (sqrt_nonneg _), one_div, ← inv_pow, ← sqrt_inv, inv_div]
    simp only [mul_assoc, integral_const_mul, mul_pow, n, SS_eq, gb_f a, show ∀ x, exp (-ea j * ‖x - ce j‖ ^ 2) = gf j x from fun _ => rfl] at this ⊢
    --> this : 2 * (ea j * (↑1 * ∫ (x : Space), gf j x * u.f x ^ 2)) - 2 * (ea j * (… * (1 / √(π / ea j) ^ 3 * (∫ (a : Space), gf j a * u.f a) ^ 2))) ≤ ∫ (x : Space), gf j x * gradSq u.f x
    --> ⊢ cv j * ∫ (a : Space), gf j a * u.f a ^ 2 ≤ (cv j / ea j * ∫ (a : Space), gf j a * gradSq u.f a) / 2 + cv j / √(π / ea j) ^ 3 * (∫ (x : Space), gf j x * u.f x) ^ 2
    have := mul_le_mul_of_nonneg_left this (div_nonneg (F.1.2.2 j hj).1 (by positivity : 0 ≤ 2 * ea j))
    --> this : cv j / (2 * ea j) * (… - …) ≤ cv j / (2 * ea j) * …
    generalize √(π / ea j) ^ 3 = k at this ⊢
    --> k : ℝ
    --> this : cv j / (2 * ea j) * (… - 2 * (ea j * (… * (1 / k * (∫ (a : Space), gf j a * u.f a) ^ 2)))) ≤ …
    --> ⊢ … ≤ … + cv j / k * (∫ (x : Space), gf j x * u.f x) ^ 2
    rw [← sub_le_iff_le_add]; refine le_of_eq_of_le ?_ (this.trans_eq (by ring))
    --> ⊢ (cv j * ∫ (a : Space), gf j a * u.f a ^ 2) - … = cv j / (2 * ea j) * (2 * (ea j * (↑1 * ∫ (x : Space), gf j x * u.f x ^ 2)) - 2 * (ea j * ((↑1 - ↑(![0, 0, 0] 0) - ↑(![0, 0, 0] 1) - ↑(![0, 0, 0] 2)) * (1 / k * (∫ (a : Space), gf j a * u.f a) ^ 2))))
    simp; /-> ⊢ … = cv j / (2 * ea j) * (2 * (ea j * ∫ (x : Space), gf j x * u.f x ^ 2) - 2 * (ea j * (k⁻¹ * (∫ (a : Space), gf j a * u.f a) ^ 2))) -/ field_simp
  have s := sle p
  --> s : ∑ i ∈ range nY, ∫ (x : Space), cv i * gf i x * u.f x ^ 2 ≤ ∑ i ∈ range nY, ((∫ (x : Space), cv i / ea i * gf i x * gradSq u.f x) / 2 + cv i / √(π / ea i) ^ 3 * (SS (gb i)) u ^ 2)
  have v := VG_slow P
  --> v : Slow VG
  have g := fun j : Fin nY => gf_slow P (j.2.trans P.1.1)
  --> g : ∀ (j : Fin nY), Slow (gf ↑j)
  have i1 : ∫ x, ∑ j : Fin nY, cv j / ea j * gf j x * gradSq u.f x ≤ ∫ x, theta * gradSq u.f x := by
    refine integral_mono (by fun_prop) (by fun_prop) fun x => ?_
    --> x : Space  ⊢ ∑ j, cv ↑j / ea ↑j * gf (↑j) x * gradSq u.f x ≤ theta * gradSq u.f x
    have := cover P F (w := 1) (by omega) x
    --> this : CF 1 x ≤ cmax 1
    simp only [CF, cmax, sum_sub_distrib, sub_le_sub_iff_right] at this
    --> this : ∑ x_1 ∈ range nY, cw 1 x_1 * gf x_1 x ≤ if 1 = 0 then vw nY else theta
    simp only [← sum_mul]; refine mul_le_mul_of_nonneg_right ?_ (by unfold gradSq; /-> ⊢ 0 ≤ ∑ k, pd (unit k) u.f x ^ 2 -/ positivity)
    --> ⊢ ∑ i, cv ↑i / ea ↑i * gf (↑i) x ≤ theta
    simpa [sum_range, cw] using this
  have i2 : 0 ≤ ∫ x, VG x * u.f x ^ 2 + ∑ j : Fin nY, cv j * gf j x * u.f x ^ 2 := by
    refine integral_nonneg fun x => ?_
    --> x : Space  ⊢ 0 x ≤ VG x * u.f x ^ 2 + ∑ j, cv ↑j * gf (↑j) x * u.f x ^ 2
    have := cover P F (w := 0) (by omega) x
    --> this : CF 0 x ≤ cmax 0
    simp only [CF, cmax, sum_sub_distrib, sub_le_sub_iff_right] at this
    --> this : ∑ x_1 ∈ range nY, cw 0 x_1 * gf x_1 x ≤ if True then vw nY else theta
    simp only [← sum_mul, ← add_mul]; refine mul_nonneg ?_ (sq_nonneg _)
    --> ⊢ 0 ≤ VG x + ∑ i, cv ↑i * gf (↑i) x
    rw [VG, cut' (k := nY + 1) P.1.1 _ fun i h => by rw [vw, if_neg (by omega), zero_mul], sum_range_succ, show gf nY x = 1 by simp [gf, ga, F.1.2.1]]
    --> ⊢ 0 ≤ ∑ x_1 ∈ range nY, vw x_1 * gf x_1 x + vw nY * 1 + ∑ i, cv ↑i * gf (↑i) x
    simp [sum_range, cw, sub_mul] at this ⊢; /-> this : -∑ x_1, vw ↑x_1 * gf (↑x_1) x ≤ vw nY + ∑ x_1, cv ↑x_1 * gf (↑x_1) x  ⊢ 0 ≤ ∑ i, vw ↑i * gf (↑i) x + vw nY + ∑ i, cv ↑i * gf (↑i) x -/ linarith
  rw [integral_add (by fun_prop) (by fun_prop)] at i2
  --> i2 : 0 ≤ (∫ (a : Space), VG a * u.f a ^ 2) + ∫ (a : Space), ∑ j, cv ↑j * gf (↑j) a * u.f a ^ 2
  rw [integral_finsetSum _ fun j _ => by fun_prop] at i1 i2
  --> i1 : ∑ i, ∫ (a : Space), cv ↑i / ea ↑i * gf (↑i) a * gradSq u.f a ≤ ∫ (x : Space), theta * gradSq u.f x
  --> i2 : 0 ≤ (∫ (a : Space), VG a * u.f a ^ 2) + ∑ i, ∫ (a : Space), cv ↑i * gf (↑i) a * u.f a ^ 2
  rw [integral_const_mul] at i1
  --> i1 : ∑ i, ∫ (a : Space), cv ↑i / ea ↑i * gf (↑i) a * gradSq u.f a ≤ theta * ∫ (a : Space), gradSq u.f a
  simp only [sum_add_distrib, ← sum_div, sum_range, TT_self] at s ⊢; /-> s : ∑ i, ∫ (x : Space), cv ↑i * gf (↑i) x * u.f x ^ 2 ≤ (∑ i, ∫ (x : Space), cv ↑i / ea ↑i * gf (↑i) x * gradSq u.f x) / 2 + ∑ i, cv ↑i / √(π / ea ↑i) ^ 3 * (SS (gb ↑i)) u ^ 2  ⊢ 0 ≤ (theta * ((∫ (x : Space), gradSq u.f x) / 2) + ∫ (x : Space), VG x * u.f x ^ 2) + ∑ i, cv ↑i / √(π / ea ↑i) ^ 3 * (SS (gb ↑i)) u ^ 2 -/ linarith
end W
end
end

-- Module Leh
def Leh.Facts : Prop :=
  ((Numerics.«nB» ≤ Numerics.«nY») ∧ ((0 : ℝ) < Numerics.«tau»)) ∧
  (∀ «w» : ℕ, «w» < (3 : ℕ) → (∀ «i» : ℕ, «i» < Numerics.«nY» → (∀ «k» : ℕ, «k» < (Numerics.«rb» «w» «i» (2 : ℕ)) → ((if («w» = (2 : ℕ)) then (Numerics.«ry» «i» «k») else ((Numerics.«rb» «w» «i» (1 : ℕ)) + «k»)) < Numerics.«nY»)))) ∧
  True
section
noncomputable section
namespace W
open Finset QM Numerics Real
set_option maxHeartbeats 100000

def Vb (m : ℕ) : Orb := lc (nY + 1 - v0) vd fun j => gp m (v0 + j)
def rop {V : Type} [AddCommGroup V] [Module ℝ V] (w : ℕ) (f : ℕ → V) (i : ℕ) : V :=
  lc (rb w i 2) (fun k => rd (rb w i 0 + k)) fun k => f (if w = 2 then ry i k else rb w i 1 + k)
def Rop {V : Type} [AddCommGroup V] [Module ℝ V] (f : ℕ → V) := rop 2 (rop 1 (rop 0 f))
lemma Rop_map (F : Leh.Facts) {V : Type} [AddCommGroup V] [Module ℝ V] (L : V →ₗ[ℝ] ℝ) (f : ℕ → ℝ) (v : ℕ → V)
    (h : ∀ i < nY, f i = L (v i)) : ∀ i < nY, Rop f i = L (Rop v i) := by
  have s (w) (hw : w < 3) {f : ℕ → ℝ} {v : ℕ → V} (h : ∀ i < nY, f i = L (v i)) : ∀ i < nY, rop w f i = L (rop w v i) := fun i hi => by
    --> h✝ : ∀ i < nY, f✝ i = L (v✝ i);  w : ℕ;  hw : w < 3;  i : ℕ;  hi : i < nY
    --> ⊢ rop w f i = L (rop w v i)
    rw [rop, rop, lc_f]; /-> ⊢ (lc (rb w i 2) (fun k => rd (rb w i 0 + k)) fun k => f (if w = 2 then ry i k else rb w i 1 + k)) = ∑ i_1 ∈ range (rb w i 2), rd (rb w i 0 + i_1) * L (v (if w = 2 then ry i i_1 else rb w i 1 + i_1)) -/ exact sc fun k hk => by simp only [h _ (F.2.1 w hw i hi k hk), smul_eq_mul]
  exact s 2 (by omega) (s 1 (by omega) (s 0 (by omega) h))
variable (P : Prim.Facts) (C : Cov.Facts)
include P C
lemma vsum (f : ℕ → ℝ) : ∑ j ∈ range (nY + 1 - v0), vd j * f (v0 + j) = ∑ j ∈ range nG, vw j * f j := by
  have := P.1.1; have := C.1.1
  --> this✝ : nY < nG;  this : v0 ≤ nY
  rw [band (n := nG) (lo := v0) (len := nY + 1 - v0) _ (by omega) fun k _ z => by rw [vw, if_neg (by omega), zero_mul]]
  --> ⊢ ∑ j ∈ range (nY + 1 - v0), vd j * f (v0 + j) = ∑ k ∈ range (nY + 1 - v0), vw (v0 + k) * f (v0 + k)
  exact sc fun k hk => by rw [vw, if_pos (by omega), Nat.add_sub_cancel_left]
lemma vpos {m j} (hm : m < nY) (hj : j < nY + 1 - v0) : 0 < ea m + ea (v0 + j) :=
  add_pos_of_pos_of_nonneg (ea_pos P hm) (P.1.2 _ (by have := P.1.1; omega)).1
lemma Vb_f {m} (hm : m < nY) (x) : (Vb m).f x = VG x * (gb m).f x := by
  rw [VG, ← vsum P C, Vb, lc_ev, sum_mul]; /-> ⊢ ∑ i ∈ range (nY + 1 - v0), vd i * (gp m (v0 + i)).f x = ∑ i ∈ range (nY + 1 - v0), vd i * gf (v0 + i) x * (gb m).f x -/ exact sc fun j hj => by rw [gp_f (vpos P C hm hj), gb_f (ea_pos P hm)]; /-> j : ℕ;  hj : j < nY + 1 - v0  ⊢ vd j * (gf m x * gf (v0 + j) x) = vd j * gf (v0 + j) x * gf m x -/ ring
lemma gb_gp {m} (hm : m < nY) : 0 < ea m + ea nY ∧ gb m = gp m nY := by
  have : 0 < ea m + ea nY := by simpa [C.1.2.1] using ea_pos P hm
  refine ⟨this, ?_⟩; ext x; rw [gp_f this, gb_f (ea_pos P hm)]; /-> x : Space  ⊢ gf m x = gf m x * gf nY x -/ simp [gf, ga, C.1.2.1]
lemma fM_eq {i k m} (h : 0 < ea i + ea k) (hm : m < nY) : fM i k m = CC (gp i k) (Vb m) := by
  rw [Vb, lc_f]; /-> ⊢ fM i k m = ∑ i_1 ∈ range (nY + 1 - v0), vd i_1 * (CC (gp i k)) (gp m (v0 + i_1)) -/ exact sc fun j hj => by rw [CC, avg_coul.gp _ h (vpos P C hm hj)]; /-> j : ℕ;  hj : j < nY + 1 - v0  ⊢ vd j * intU i k m (v0 + j) = vd j * int4 cf i k m (v0 + j) -/ rfl
lemma fN_eq {i m} (hi : i < nY) (hm : m < nY) : fN i m = CC (Vb i) (Vb m) := by
  rw [Vb, lc_l]; /-> ⊢ fN i m = ∑ i_1 ∈ range (nY + 1 - v0), vd i_1 * (CC (gp i (v0 + i_1))) (Vb m) -/ exact sc fun j hj => by rw [fM_eq P C (vpos P C hi hj) hm]
lemma fM_pm {g i k m} (hg : g < 6) (hi : i < nY) (hk : k < nG) (hm : m < nY) : fM (pm g i) (pm g k) (pm g m) = fM i k m := by
  rw [fM, fM, vsum P C, vsum P C, ← sum_pm P hg]
  --> ⊢ ∑ i_1 ∈ range nG, vw (pm g i_1) * intU (pm g i) (pm g k) (pm g m) (pm g i_1) = ∑ j ∈ range nG, vw j * intU i k m j
  exact sc fun j hj => by rw [(C.2.1 g hg j hj).1]; congr 1; /-> j : ℕ;  hj : j < nG  ⊢ intU (pm g i) (pm g k) (pm g m) (pm g j) = intU i k m j -/ exact int4_pm P cf hg (hi.trans P.1.1) hk (hm.trans P.1.1) hj
lemma gNM_eq {i m} (hi : i < nY) (hm : m < nY) : gN i m = CC (Vb i) (Vb m) ∧ gM i m = CC (gb i) (Vb m) := by
  have hg : cmg i m < 6 := Nat.mod_lt _ (by norm_num)
  have n := P.1.1
  --> n : nY < nG
  simp only [gN, gM]; generalize cmg i m = g at *
  --> g : ℕ;  hg : g < 6
  --> ⊢ (if pm g m ≤ pm g i ∧ cmg (pm g i) (pm g m) = 0 then tN (pm g i) (pm g m) else if pm g i ≤ pm g m ∧ cmg (pm g m) (pm g i) = 0 then tN (pm g m) (pm g i) else fN (pm g i) (pm g m)) = (CC (Vb i)) (Vb m) ∧ (if cmg (pm g i) (pm g m) = 0 then tM (pm g i) (pm g m) else fM (pm g i) nY (pm g m)) = (CC (gb i)) (Vb m)
  have a := (C.2.1 g hg i (by omega)).2.2; have b := (C.2.1 g hg m (by omega)).2.2
  --> a : i < nY ∧ pm g i < nY ∨ nY ≤ i ∧ nY ≤ pm g i;  b : m < nY ∧ pm g m < nY ∨ nY ≤ m ∧ nY ≤ pm g m
  constructor
  --> ⊢ (if pm g m ≤ pm g i ∧ cmg (pm g i) (pm g m) = 0 then tN (pm g i) (pm g m) else if pm g i ≤ pm g m ∧ cmg (pm g m) (pm g i) = 0 then tN (pm g m) (pm g i) else fN (pm g i) (pm g m)) = (CC (Vb i)) (Vb m)
  · have s : fN (pm g m) (pm g i) = fN (pm g i) (pm g m) := by rw [fN_eq P C (by omega) (by omega), fN_eq P C (by omega) (by omega), CC_comm]
    simp +contextual only [tN, s, and_self, if_true, ite_self]
    --> ⊢ fN (pm g i) (pm g m) = (CC (Vb i)) (Vb m)
    rw [← fN_eq P C hi hm, fN, fN, vsum P C (fM _ · _), vsum P C (fM _ · _), ← sum_pm P hg]
    --> ⊢ ∑ i_1 ∈ range nG, vw (pm g i_1) * fM (pm g i) (pm g i_1) (pm g m) = ∑ j ∈ range nG, vw j * fM i j m
    exact sc fun j hj => by rw [(C.2.1 g hg j hj).1, fM_pm P C hg hi hj hm]
  --> ⊢ (if cmg (pm g i) (pm g m) = 0 then tM (pm g i) (pm g m) else fM (pm g i) nY (pm g m)) = (CC (gb i)) (Vb m)
  · have p := P.2.1 g hg nY n
    --> p : pm g nY < nG ∧ pm (gi g) (pm g nY) = nY ∧ ea (pm g nY) = ea nY ∧ ∀ k < 3, exd (pm g nY) k = exd nY (cp g k)
    have z : pm g nY = nY := (P.1.2 _ p.1).2.resolve_right (by simp [p.2.2.1, C.1.2.1])
    simp +contextual only [tM, if_true, ite_self]
    --> ⊢ fM (pm g i) nY (pm g m) = (CC (gb i)) (Vb m)
    rw [← z, fM_pm P C hg hi n hm, (gb_gp P C hi).2, fM_eq P C (gb_gp P C hi).1 hm]
attribute [local irreducible] Ra3 Rs3 Rop in
set_option maxHeartbeats 400000 in
lemma lehmann (F : Leh.Facts) {f : Orb} (hf : f ∈ Dom) :
    quad nY LL (fun j => SS (gb j) f) ≤ kap * TT f f + ∫ x, VG x * f.f x ^ 2 := by
  obtain ⟨V, hV⟩ : ∃ V : Orb →ₗ[ℝ] Orb →ₗ[ℝ] ℝ, ∀ u v, V u v = ∫ x, VG x * (u.f x * v.f x) := ⟨PV VG (VG_slow P).weight, fun _ _ => rfl⟩
  have Vc (u v) : V u v = V v u := by simp only [hV, mul_comm]
  have nb := F.1.1; have t0 := F.1.2
  --> nb : nB ≤ nY;  t0 : 0 < tau
  set y := fun j => SS (gb j) f with hy
  --> ⊢ quad nY LL y ≤ kap * (TT f) f + ∫ (x : Space), VG x * f.f x ^ 2
  obtain ⟨Fr, hF⟩ : ∃ B : Orb →ₗ[ℝ] Orb →ₗ[ℝ] ℝ, ∀ u v, B u v = ∑ j ∈ range nY, cn j * (SS (gb j) u * SS (gb j) v) :=
    ⟨∑ j ∈ range nY, cn j • (LinearMap.mul ℝ ℝ).compl₁₂ (SS (gb j)) (SS (gb j)), by simp⟩
  obtain ⟨A, hA⟩ : ∃ B : Orb × Orb →ₗ[ℝ] Orb × Orb →ₗ[ℝ] ℝ, ∀ u v, B u v =
      (kap - kap * kap / tau) * TT u.1 v.1 + (1 - 2 * kap / tau) * V u.1 v.1 - 1 / tau * DD u.2 v.2 - Fr u.1 v.1 :=
    ⟨((kap - kap * kap / tau) • TT + (1 - 2 * kap / tau) • V).compl₁₂ (.fst ..) (.fst ..) - (1 / tau) • DD.compl₁₂ (.snd ..) (.snd ..) - Fr.compl₁₂ (.fst ..) (.fst ..), by simp⟩
  obtain ⟨B, hB⟩ : ∃ B : Orb →ₗ[ℝ] Orb × Orb →ₗ[ℝ] ℝ, ∀ u v, B u v = (kap / tau - 1) * SS u v.1 + 1 / tau * DD u v.2 :=
    ⟨(kap / tau - 1) • SS.compl₂ (.fst ..) + (1 / tau) • DD.compl₂ (.snd ..), by simp⟩
  let b (m) : Orb × Orb := (gb m, Vb m)
  let ui (i) := lc nB (Um i) b
  have S (i j) (hi : i < nY) (hj : j < nY) := SS_gb (ea_pos P hi) (ea_pos P hj)
  --> S : ∀ (i j : ℕ), i < nY → j < nY → (SS (gb i)) (gb j) = ov i j
  have eA (m n) (hm : m < nY) (hn : n < nY) : Auu m n = A (b m) (b n) := by
    have p := ea_pos P hm; have q := ea_pos P hn
    --> p : 0 < ea m;  q : 0 < ea n
    simp only [hA, b, Auu, DD_eq, (gNM_eq P C hm hn).1, TT_gb p q, hF, hV]
    rw [sc (n := nY) (f := fun j => cn j * (SS (gb j) (gb m) * SS (gb j) (gb n))) fun j hj => by rw [S j m hj hm, S j n hj hn]]
    congr 4
    --> ⊢ ∑ j ∈ range (nY + 1 - v0), vd j * (rexp (-(ea m * ea n / (ea m + ea n)) * d2 m n) * (rexp (-((ea m + ea n) * ea (v0 + j) / (ea m + ea n + ea (v0 + j))) * ((pc m n 0 - ex (v0 + j) 0) ^ 2 + (pc m n 1 - ex (v0 + j) 1) ^ 2 + (pc m n 2 - ex (v0 + j) 2) ^ 2)) * √(π / (ea m + ea n + ea (v0 + j))) ^ 3)) = ∫ (x : Space), VG x * ((gb m).f x * (gb n).f x)
    simp only [VG, sum_mul]
    --> ⊢ … = ∫ (x : Space), ∑ i ∈ range nG, vw i * gf i x * ((gb m).f x * (gb n).f x)
    rw [integral_finsetSum _ fun j hj => by have := gf_slow P (mem_range.1 hj); /-> j : ℕ;  hj : j ∈ range nG;  this : Slow (gf j)  ⊢ Integrable (fun x => vw j * gf j x * ((gb m).f x * (gb n).f x)) volume -/ fun_prop]
    --> ⊢ … = ∑ i ∈ range nG, ∫ (a : Space), vw i * gf i a * ((gb m).f a * (gb n).f a)
    simp only [mul_assoc (vw _), integral_const_mul]; rw [← vsum P C]
    --> ⊢ … = ∑ j ∈ range (nY + 1 - v0), vd j * ∫ (a : Space), gf (v0 + j) a * ((gb m).f a * (gb n).f a)
    refine sc fun j hj => ?_
    --> j : ℕ;  hj : j < nY + 1 - v0
    --> ⊢ vd j * (rexp (-(ea m * ea n / (ea m + ea n)) * d2 m n) * (rexp (-((ea m + ea n) * ea (v0 + j) / (ea m + ea n + ea (v0 + j))) * ((pc m n 0 - ex (v0 + j) 0) ^ 2 + (pc m n 1 - ex (v0 + j) 1) ^ 2 + (pc m n 2 - ex (v0 + j) 2) ^ 2)) * √(π / (ea m + ea n + ea (v0 + j))) ^ 3)) = vd j * ∫ (a : Space), gf (v0 + j) a * ((gb m).f a * (gb n).f a)
    have r : 0 < ea m + ea n + ea (v0 + j) := by linarith [vpos P C hm hj]
    simp only [gb_f p, gb_f q]
    --> ⊢ … = vd j * ∫ (a : Space), gf (v0 + j) a * (gf m a * gf n a)
    have e (x) : gf (v0 + j) x * (gf m x * gf n x) =
        exp (-(ea m * ea n / (ea m + ea n)) * d2 m n) * (ga (ea m + ea n) (pce m n) x * ga (ea (v0 + j)) (ce (v0 + j)) x) := by
      simp only [gf, ga_mul (add_pos p q), d2_eq, pce]; /-> ⊢ ga (ea (v0 + j)) (ce (v0 + j)) x * (… * ga (ea m + ea n) (productCentre (ea m) (ce m) (ea n) (ce n)) x) = rexp (-(ea m * ea n / (ea m + ea n)) * d2 m n) * (ga (ea m + ea n) (productCentre (ea m) (ce m) (ea n) (ce n)) x * ga (ea (v0 + j)) (ce (v0 + j)) x) -/ ring
    simp only [e, ga_mul r, integral_const_mul, ga_int r, nsq]; /-> ⊢ … = vd j * (rexp (-(ea m * ea n / (ea m + ea n)) * d2 m n) * (rexp (-((ea m + ea n) * ea (v0 + j) / (ea m + ea n + ea (v0 + j))) * ((pce m n - ce (v0 + j)).ofLp 0 ^ 2 + (pce m n - ce (v0 + j)).ofLp 1 ^ 2 + (pce m n - ce (v0 + j)).ofLp 2 ^ 2)) * √(π / (ea m + ea n + ea (v0 + j))) ^ 3)) -/ rfl
  have R3 (c i) : Ra3 c i = Rop (Ra0 c) i := by simp only [Ra3, Ra2, Ra1, Rop, rop, lc, smul_eq_mul, Nat.reduceEqDiff, if_true, if_false]
  have S3 (c i) : Rs3 c i = Rop (fun k => (if k = c then 2 else 0) - Ra3 k c / tau) i := by simp only [Rs3, Rs2, Rs1, Rop, rop, lc, smul_eq_mul, Nat.reduceEqDiff, if_true, if_false]
  have eD (c) (hc : c < nY) : ∀ i < nY, Ra3 c i = DD (gb c) (Rop gb i) := by
    simp only [R3]; refine Rop_map F _ _ _ fun i hi => ?_
    --> i : ℕ;  hi : i < nY  ⊢ Ra0 c i = (DD (gb c)) (gb i)
    rw [DD_eq, (gb_gp P C hc).2, (gb_gp P C hi).2, CC, avg_coul.gp _ (gb_gp P C hc).1 (gb_gp P C hi).1, Ra0, if_pos hc]
    --> ⊢ (if i ≤ c then tD c i else tD i c) = int4 cf c nY i nY / (2 * π)
    split_ifs with h
    --> h : i ≤ c  ⊢ tD c i = int4 cf c nY i nY / (2 * π)
    · rw [tD, if_pos h]; /-> ⊢ intU c nY i nY / (2 * π) = int4 cf c nY i nY / (2 * π) -/ rfl
    --> h : ¬i ≤ c  ⊢ tD i c = int4 cf c nY i nY / (2 * π)
    · rw [tD, if_pos (by omega), int4_comm]; /-> ⊢ intU i nY c nY / (2 * π) = int4 cf i nY c nY / (2 * π) -/ rfl
  have eB (m) (hm : m < nY) : ∀ i < nY, Ra3 (nY + m) i = B.flip (b m) (Rop gb i) := by
    simp only [R3]; refine Rop_map F _ _ _ fun i hi => ?_
    --> i : ℕ;  hi : i < nY  ⊢ Ra0 (nY + m) i = (B.flip (b m)) (gb i)
    simp [Ra0, hB, b, DD_eq, S i m hi hm, (gNM_eq P C hi hm).2]
  set u := lc nY y ui with hu; set ρ := lc nY y (Rop gb) with hρ
  have q1 : quad nY (fun i j => Rs3 j i) y = (SS.flip ((2 : ℝ) • f) - (1 / tau) • DD.flip ρ) ρ := by
    conv_rhs => arg 2; rw [hρ]
    --> ⊢ quad nY (fun i j => Rs3 j i) y = (SS.flip (2 • f) - (1 / tau) • DD.flip ρ) (lc nY y (Rop gb))
    rw [lc_f]; refine sc fun i hi => ?_
    --> i : ℕ;  hi : i < nY  ⊢ ∑ j ∈ range nY, y i * (fun i j => Rs3 j i) i j * y j = y i * … (Rop gb i)
    let L : (ℕ → ℝ) →ₗ[ℝ] ℝ := ∑ j ∈ range nY, y j • .proj j
    let v (k c : ℕ) : ℝ := (if k = c then 2 else 0) - Ra3 k c / tau
    have e (c) : Rs3 c i = Rop v i c := by
      have := Rop_map F (LinearMap.proj c : (ℕ → ℝ) →ₗ[ℝ] ℝ) (fun k => v k c) v (fun _ _ => by rw [LinearMap.proj_apply]) i hi
      --> this : Rop (fun k => v k c) i = (LinearMap.proj c) (Rop v i)
      rw [LinearMap.proj_apply] at this; rw [S3]; /-> this : Rop (fun k => v k c) i = Rop v i c  ⊢ Rop (fun k => (if k = c then 2 else 0) - Ra3 k c / tau) i = Rop v i c -/ exact this
    rw [← Rop_map F _ (fun k => L (v k)) gb (fun k hk => ?_) i hi, Rop_map F L _ v (fun _ _ => rfl) i hi]
    --> ⊢ ∑ j ∈ range nY, y i * (fun i j => Rs3 j i) i j * y j = y i * L (Rop v i)
    · simp [L, e, mul_sum]; /-> ⊢ ∑ x ∈ range nY, y i * Rop v i x * y x = ∑ i_1 ∈ range nY, y i * (y i_1 * Rop v i i_1) -/ sring
    --> k : ℕ;  hk : k < nY  ⊢ L (v k) = (SS.flip (2 • f) - (1 / tau) • DD.flip ρ) (gb k)
    · simp [L, v, mul_sub, hk, hρ, lc_f, mul_sum]; congr 1; /-> ⊢ y k * 2 = 2 * (SS (gb k)) f -/ exact mul_comm _ _
      --> ⊢ ∑ x ∈ range nY, y x * (Ra3 k x / tau) = ∑ i ∈ range nY, tau⁻¹ * (y i * (DD (gb k)) (Rop gb i))
      exact sc fun c hc => by rw [eD k hk c hc]; /-> c : ℕ;  hc : c < nY  ⊢ y c * ((DD (gb k)) (Rop gb c) / tau) = tau⁻¹ * (y c * (DD (gb k)) (Rop gb c)) -/ ring
  have q2 : quad nY (fun i j => ∑ m ∈ range nB, Um j m * Lu i m) y = 2 * B ρ u + 2 * Fr f u.1 + A u u := by
    let L (i) := (2 : ℝ) • B (Rop gb i) + (2 * cn i) • SS (gb i) ∘ₗ .fst ℝ Orb Orb + A (ui i)
    rw [quad_cg y (B := fun i j => L i (ui j)) fun i hi j hj => (sc fun m hm => ?_).trans (lc_f _ _ _ _).symm]
    --> ⊢ quad nY (fun i j => (L i) (ui j)) y = 2 * (B ρ) u + 2 * (Fr f) u.1 + (A u) u
    · have : quad nY (fun i j => L i (ui j)) y = ∑ i ∈ range nY, y i * L i u := by simp only [hu, lc_f, quad, mul_sum]; /-> ⊢ ∑ x ∈ range nY, ∑ x_1 ∈ range nY, y x * (L x) (ui x_1) * y x_1 = ∑ x ∈ range nY, ∑ i ∈ range nY, y x * (y i * (L x) (ui i)) -/ sring
      rw [this, hF, hρ, lc_l, show A u u = _ from lc_l A nY y ui u]; simp only [mul_sum, ← sum_add_distrib]
      --> ⊢ ∑ i ∈ range nY, y i * (L i) u = ∑ x ∈ range nY, (2 * (y x * (B (Rop gb x)) u) + 2 * (cn x * ((SS (gb x)) f * (SS (gb x)) u.1)) + y x * (A (ui x)) u)
      refine sc fun i _ => ?_; simp [L, hy]; /-> i : ℕ;  x✝ : i < nY  ⊢ (SS (gb i)) f * (2 * (B (Rop gb i)) u + 2 * cn i * (SS (gb i)) u.1 + (A (ui i)) u) = 2 * ((SS (gb i)) f * (B (Rop gb i)) u) + 2 * (cn i * ((SS (gb i)) f * (SS (gb i)) u.1)) + (SS (gb i)) f * (A (ui i)) u -/ ring
    --> i : ℕ;  hi : i < nY;  j : ℕ;  hj : j < nY;  m : ℕ;  hm : m < nB
    --> ⊢ Um j m * Lu i m = Um j m * (L i) (b m)
    · congr 1; rw [Lu, eB m (by omega) i hi, ← S i m hi (by omega), sc fun n hn => by rw [eA n m (by omega) (by omega)], ← lc_l]; /-> ⊢ 2 * (B.flip (b m)) (Rop gb i) + 2 * cn i * (SS (gb i)) (gb m) + (A (lc nB (Um i) b)) (b m) = (L i) (b m) -/ rfl
  have ud : u.1 ∈ Dom := by
    simp only [hu, ui, lc, Prod.fst_sum, Prod.smul_fst, b]
    --> ⊢ ∑ x ∈ range nY, y x • ∑ x_1 ∈ range nB, Um x x_1 • gb x_1 ∈ Dom
    exact sum_mem fun _ _ => Dom.smul_mem _ (sum_mem fun _ _ => Dom.smul_mem _ (dom_G _ _))
  have uv (w) : SS u.2 w = V u.1 w := by
    have : ∀ m < nB, SS (Vb m) w = V (gb m) w := fun m hm => by simp only [SS_eq, hV, Vb_f P C (hm.trans_le nb), mul_assoc]
    simp [hu, ui, lc, Prod.fst_sum, Prod.snd_sum, b]
    --> ⊢ ∑ x ∈ range nY, y x * ∑ x_1 ∈ range nB, Um x x_1 * (SS (Vb x_1)) w = ∑ x ∈ range nY, y x * ∑ x_1 ∈ range nB, Um x x_1 * (V (gb x_1)) w
    exact sc fun _ _ => congrArg _ (sc fun m hm => by rw [this m hm])
  have d := dual (add_mem (Dom.smul_mem tau (sub_mem hf ud)) (Dom.smul_mem kap ud)) (u.2 - ρ)
  --> d : 0 ≤ (TT (tau • (f - u.1) + kap • u.1)) (tau • (f - u.1) + kap • u.1) + 2 * (SS (u.2 - ρ)) (tau • (f - u.1) + kap • u.1) + (DD (u.2 - ρ)) (u.2 - ρ)
  have c := crude P C (f - u.1)
  --> c : 0 ≤ (theta * (TT (f - u.1)) (f - u.1) + ∫ (x : Space), VG x * (f - u.1).f x ^ 2) + ∑ j ∈ range nY, cv j / √(π / ea j) ^ 3 * (SS (gb j)) (f - u.1) ^ 2
  simp only [sq, ← hV] at c ⊢
  --> c : 0 ≤ theta * (TT (f - u.1)) (f - u.1) + (V (f - u.1)) (f - u.1) + ∑ x ∈ range nY, cv x / √(π / ea x) ^ 3 * ((SS (gb x)) (f - u.1) * (SS (gb x)) (f - u.1))
  --> ⊢ quad nY LL y ≤ kap * (TT f) f + (V f) f
  rw [show ∑ j ∈ range nY, cv j / √(π / ea j) ^ 3 * (SS (gb j) (f - u.1) * SS (gb j) (f - u.1)) = _ from (hF _ _).symm] at c
  --> c : 0 ≤ theta * (TT (f - u.1)) (f - u.1) + (V (f - u.1)) (f - u.1) + (Fr (f - u.1)) (f - u.1)
  have Fc : Fr u.1 f = Fr f u.1 := by simp only [hF, mul_comm]
  unfold LL; rw [quad_add, quad_sub, quad_diagonal, q1, q2]
  --> ⊢ (SS.flip (2 • f) - (1 / tau) • DD.flip ρ) ρ - ∑ i ∈ range nY, cn i * y i ^ 2 + (2 * (B ρ) u + 2 * (Fr f) u.1 + (A u) u) ≤ kap * (TT f) f + (V f) f
  simp only [hy, sq, ← hF]
  --> ⊢ … - (Fr f) f + … ≤ kap * (TT f) f + (V f) f
  clear_value u ρ
  simp only [hA, hB, map_sub, map_add, map_smul, LinearMap.sub_apply, LinearMap.add_apply, LinearMap.smul_apply, LinearMap.flip_apply, smul_eq_mul,
    uv, Fc, Vc u.1 f, TT_comm u.1 f, DD_comm u.2 ρ, show theta = kap - tau by rw [tau]; ring] at c d ⊢
  --> c : 0 ≤ (kap - tau) * ((TT f) f - (TT f) u.1 - ((TT f) u.1 - (TT u.1) u.1)) + ((V f) f - (V f) u.1 - ((V f) u.1 - (V u.1) u.1)) + ((Fr f) f - (Fr f) u.1 - ((Fr f) u.1 - (Fr u.1) u.1))
  --> d : 0 ≤ tau * (tau * ((TT f) f - (TT f) u.1) + kap * (TT f) u.1 - (tau * ((TT f) u.1 - (TT u.1) u.1) + kap * (TT u.1) u.1)) + kap * (tau * ((TT f) u.1 - (TT u.1) u.1) + kap * (TT u.1) u.1) + 2 * (tau * ((V f) u.1 - (SS ρ) f - ((V u.1) u.1 - (SS ρ) u.1)) + kap * ((V u.1) u.1 - (SS ρ) u.1)) + ((DD u.2) u.2 - (DD ρ) u.2 - ((DD ρ) u.2 - (DD ρ) ρ))
  --> ⊢ 2 * (SS ρ) f - 1 / tau * (DD ρ) ρ - (Fr f) f + (2 * ((kap / tau - 1) * (SS ρ) u.1 + 1 / tau * (DD ρ) u.2) + 2 * (Fr f) u.1 + ((kap - kap * kap / tau) * (TT u.1) u.1 + (1 - 2 * kap / tau) * (V u.1) u.1 - 1 / tau * (DD u.2) u.2 - (Fr u.1) u.1)) ≤ kap * (TT f) f + (V f) f
  field_simp; /-> ⊢ 2 * (SS ρ) f * tau - (DD ρ) ρ - tau * (Fr f) f + (2 * ((kap - tau) * (SS ρ) u.1 + (DD ρ) u.2 + tau * (Fr f) u.1) + (kap * (tau - kap) * (TT u.1) u.1 + (tau - 2 * kap) * (V u.1) u.1 - (DD u.2) u.2 - tau * (Fr u.1) u.1)) ≤ tau * (kap * (TT f) f + (V f) f) -/ nlinarith [mul_nonneg t0.le c]
end W
end
end

-- Module Rad
def Rad.Facts : Prop :=
  ((∀ «l» : ℕ, «l» < (2 : ℕ) → (((0 : ℝ) ≤ (Numerics.«kc» «l»)) ∧ ((0 : ℝ) ≤ (Numerics.«ka» «l»)))) ∧ ((∀ «k» : ℕ, «k» < (8 : ℕ) → ((0 : ℝ) ≤ (Numerics.«wc» «k»))) ∧ ((0 : ℝ) < (Numerics.«wc» (0 : ℕ))))) ∧
  (∀ «j» : ℕ, «j» < ((Numerics.«nY» + (1 : ℕ)) - Numerics.«v0») → … (the rest restates the numerics in Lean)
section
noncomputable section
namespace W
open Finset QM Numerics Real
set_option maxHeartbeats 100000

def Ve (y : Space) := Vn y + (∑ a ∈ range 5, qr a * Kf (‖y - nuc a‖ ^ 2) - Kf 0 / 2)
def Ws (y : Space) := 1 / ‖y‖ - Kf (‖y‖ ^ 2) - c00
variable (F : Rad.Facts)
include F
lemma Kf_slow : Slow fun y : Space => Kf (‖y‖ ^ 2) := by
  have a := (ga_te (F.1.1 0 (by omega)).2 0).slow; have b := (ga_te (F.1.1 1 (by omega)).2 0).slow
  --> a : Slow (ga (ka 0) 0);  b : Slow (ga (ka 1) 0)
  have : Slow fun y => kc 0 * ga (ka 0) 0 y + kc 1 * ga (ka 1) 0 y := by fun_prop
  simpa [Kf, sum_range_succ, ga] using this
lemma Kf_comp {E : Type} [NormedAddCommGroup E] [NormedSpace ℝ E] [MeasurableSpace E] [BorelSpace E] {f : E → Space} (h : Tempered f) :
    Slow fun y => Kf (‖f y‖ ^ 2) := (Kf_slow F).comp h
lemma Ve_w : Weight Ve := by
  have := fun a => Kf_comp F (f := fun y : Space => y - nuc a) (by fun_prop)
  --> this : ∀ (a : ℕ), Slow fun y => Kf (‖y - nuc a‖ ^ 2)
  exact Vn_w.add (Slow.weight (.sub (.sum _ fun a _ => (this a).const_mul _) (by fun_prop)))
lemma Ws_w {n} (i j : Fin n) : Weight fun x : Config n => Ws (x i - x j) :=
  ((by fun_prop : Weight fun x : Config n => 1 / ‖x i - x j‖).sub (Kf_comp F (by fun_prop)).weight).sub (by fun_prop)
lemma Ws_ge {y : Space} (h : y ≠ 0) : 0 < ω y ∧ 1 / ω y ≤ Ws y := by
  have p (r : ℝ) (hr : 0 ≤ r) : 0 < ∑ k ∈ range 8, wc k * r ^ k :=
    sum_pos' (fun k hk => mul_nonneg (F.1.2.1 k (mem_range.1 hk)) (by positivity)) ⟨0, by simpa using F.1.2.2⟩
  have y0 := norm_pos_iff.2 h
  --> y0 : 0 < ‖y‖
  have m (i) (hi : wm i ≤ ‖y‖) : wlo ‖y‖ ≤ wlo (wm i) := by
    have r : 0 ≤ wm i := div_nonneg (sub_nonneg.2 (one_le_exp (by positivity))) (by norm_num)
    refine add_le_add (add_le_add (one_div_le_one_div_of_le (p _ r) (sle fun k hk => ?_)) (sle fun l hl => ?_)) le_rfl
    --> k : ℕ;  hk : k < 8  ⊢ wc k * wm i ^ k ≤ wc k * ‖y‖ ^ k
    · have := F.1.2.1 k hk; /-> this : 0 ≤ wc k -/ gcongr
    --> l : ℕ;  hl : l < 2  ⊢ kc l * rexp (-ka l * ‖y‖ ^ 2) ≤ kc l * rexp (-ka l * wm i ^ 2)
    · obtain ⟨a, b⟩ := F.1.1 l hl; simp only [neg_mul]; /-> a : 0 ≤ kc l;  b : 0 ≤ ka l  ⊢ kc l * rexp (-(ka l * ‖y‖ ^ 2)) ≤ kc l * rexp (-(ka l * wm i ^ 2)) -/ gcongr
  obtain ⟨a, b⟩ := F.2.2.2.1
  --> a : wlo (wm (size 8)) ≤ 0;  b : ∀ i < size 8, wlo (wm i) ≤ 1 / wm (i + 1)
  refine ⟨p _ y0.le, ?_⟩
  --> ⊢ 1 / ω y ≤ Ws y
  suffices wlo ‖y‖ ≤ 1 / ‖y‖ by unfold wlo at this; unfold ω Ws; /-> this : 1 / ∑ k ∈ range 8, wc k * ‖y‖ ^ k + Kf (‖y‖ ^ 2) + c00 ≤ 1 / ‖y‖  ⊢ 1 / ∑ k ∈ range 8, wc k * ‖y‖ ^ k ≤ 1 / ‖y‖ - Kf (‖y‖ ^ 2) - c00 -/ linarith
  by_contra c
  --> c : ¬wlo ‖y‖ ≤ 1 / ‖y‖  ⊢ False
  have : ∀ i ≤ size 8, wm i ≤ ‖y‖ := by
    intro i; induction i with
    --> ⊢ 0 ≤ size 8 → wm 0 ≤ ‖y‖
    | zero => simp [wm]
    --> i : ℕ;  ih : i ≤ size 8 → wm i ≤ ‖y‖  ⊢ i + 1 ≤ size 8 → wm (i + 1) ≤ ‖y‖
    | succ i ih => intro hi; by_contra k; /-> hi : i + 1 ≤ size 8;  k : ¬wm (i + 1) ≤ ‖y‖  ⊢ False -/ exact c (((m i (ih (by omega))).trans (b i hi)).trans (one_div_le_one_div_of_le y0 (not_le.1 k).le))
  exact c (((m _ (this _ le_rfl)).trans a).trans (by positivity))
lemma pot_ge (x : Config 10) : enuc - eref + 45 * c00 + ∑ i, Ve (x i) + ∑ i, ∑ j ∈ Iio i, Ws (x i - x j) ≤ states.potential x := by
  have k : PosKernel fun x y : Space => Kf (‖x - y‖ ^ 2) := PosKernel.sum fun l hl =>
    (posKernel_gaussian (F.1.1 l (mem_range.1 hl)).2).const_mul (F.1.1 l (mem_range.1 hl)).1
  have o := k.onsager x (range 5) qr nuc
  --> o : ∑ i, (∑ a ∈ range 5, qr a * Kf (‖x i - nuc a‖ ^ 2) - Kf (‖x i - x i‖ ^ 2) / 2) - (∑ a ∈ range 5, ∑ b ∈ range 5, qr a * Kf (‖nuc a - nuc b‖ ^ 2) * qr b) / 2 ≤ ∑ i, ∑ j < i, Kf (‖x i - x j‖ ^ 2)
  have e (a b) : ‖nuc a - nuc b‖ ^ 2 = ∑ k ∈ range 3, (nX a k - nX b k) ^ 2 := by simp [nsq, nuc, sum_range_succ]
  have c : ∑ i : Fin 10, ∑ j ∈ Iio i, c00 = 45 * c00 := by simp [Fin.sum_univ_succ]; /-> ⊢ c00 + ((1 + 1) * c00 + ((1 + 1 + 1) * c00 + ((1 + 1 + 1 + 1) * c00 + ((1 + 1 + 1 + 1 + 1) * c00 + ((1 + 1 + 1 + 1 + 1 + 1) * c00 + ((1 + 1 + 1 + 1 + 1 + 1 + 1) * c00 + ((1 + 1 + 1 + 1 + 1 + 1 + 1 + 1) * c00 + (1 + 1 + 1 + 1 + 1 + 1 + 1 + 1 + 1) * c00))))))) = 45 * c00 -/ ring
  simp only [e, sub_self, norm_zero, zero_pow two_ne_zero] at o
  --> o : ∑ x_1, (∑ a ∈ range 5, qr a * Kf (‖x x_1 - nuc a‖ ^ 2) - Kf 0 / 2) - (∑ x ∈ range 5, ∑ x_1 ∈ range 5, qr x * Kf (∑ k ∈ range 3, (nX x k - nX x_1 k) ^ 2) * qr x_1) / 2 ≤ ∑ i, ∑ j < i, Kf (‖x i - x j‖ ^ 2)
  change _ ≤ coulomb nuclei x + nuclearRepulsion nuclei
  --> ⊢ … ≤ coulomb nuclei x + nuclearRepulsion nuclei
  simp only [coulomb, enuc_eq, Ve, Ws, ← Vn_eq, eref, sum_add_distrib, sum_sub_distrib, sum_neg_distrib, c] at o ⊢; /-> o : ∑ x_1, … - ∑ x, Kf 0 / 2 - … ≤ ∑ i, ∑ j < i, Kf (‖x i - x j‖ ^ 2)  ⊢ (long) -/ linarith
lemma one_ge (P : Prim.Facts) (C : Cov.Facts) (L : Leh.Facts) {u : Space → ℝ} (hu : Test u) :
    e00 * (∫ x, u x ^ 2) + quad nY LL (fun j => ∫ x, (gb j).f x * u x) ≤ form₁ Ve u u := by
  have l := lehmann P C L (f := .mk u hu.trial) (dom_test hu)
  --> l : (quad nY LL fun j => (SS (gb j)) (Orb.mk u ⋯)) ≤ kap * (TT (Orb.mk u ⋯)) (Orb.mk u ⋯) + ∫ (x : Space), VG x * (Orb.mk u ⋯).f x ^ 2
  simp only [TT_self, SS_eq, Orb.mk_f] at l
  --> l : (quad nY LL fun j => ∫ (x : Space), (gb j).f x * u x) ≤ kap * ((∫ (x : Space), gradSq u x) / 2) + ∫ (x : Space), VG x * u x ^ 2
  obtain ⟨m, z, z', ch⟩ := F.2.2.1
  --> m : 0 < nM;  z : mesh 0 = 0;  z' : mesh nM = 0
  --> ch : ∀ a < 5, 0 < hard a ∧ ∀ i < nM, lowB a ≤ radP a (mesh i) (mesh (i + 1)) 0 + ∑ k ∈ range 4, min 0 (radP a (mesh i) (mesh (i + 1)) (k + 1))
  have w := Ve_w F; have v := VG_slow P
  --> w : Weight Ve;  v : Slow VG
  have i : ∫ x, e00 * u x ^ 2 + VG x * u x ^ 2 ≤ ∫ x, Ve x * u x ^ 2 + ∑ a ∈ range 5, hard a * (1 / ‖x - nuc a‖ ^ 2 * u x ^ 2) := by
    refine integral_mono_ae (by fun_prop) (by fun_prop) ?_
    --> ⊢ (fun x => e00 * u x ^ 2 + VG x * u x ^ 2) ≤ᵐ[volume] fun x => …
    filter_upwards [ae_all_iff.2 fun a => volume.ae_ne (nuc a)] with x hx
    --> x : Space;  hx : ∀ (i : ℕ), x ≠ nuc i
    --> ⊢ e00 * u x ^ 2 + VG x * u x ^ 2 ≤ Ve x * u x ^ 2 + ∑ a ∈ range 5, hard a * (1 / ‖x - nuc a‖ ^ 2 * u x ^ 2)
    simp only [← mul_assoc, ← sum_mul, ← add_mul]; gcongr ?_ * _
    --> ⊢ e00 + VG x ≤ Ve x + ∑ i ∈ range 5, hard i * (1 / ‖x - nuc i‖ ^ 2)
    have := sle fun a ha => Minorant.le (g := mesh) (n := 4) (((minorant_poles (hard a) (-nZ a) (.inl (ch a ha).1)).add
      (.sum fun l hl => minorant_gaussian (qr a * kc l) (F.1.1 l hl).2)).add (.sum (J := nY + 1 - v0) fun j hj =>
      minorant_gaussian (if vnu j = a then -vd j else 0) (P.1.2 (v0 + j) (by have := P.1.1; omega)).1)) (ch a ha).2 m z.ge
      (norm_sub_pos_iff.2 (hx a)) (by simp [z]) (.inl z')
    --> this : ∑ i ∈ range 5, lowB i ≤ ∑ i ∈ range 5, (hard i / ‖x - nuc i‖ ^ 2 + -nZ i / ‖x - nuc i‖ + ∑ j ∈ range 2, qr i * kc j * rexp (-ka j * ‖x - nuc i‖ ^ 2) + ∑ j ∈ range (nY + 1 - v0), (if vnu j = i then -vd j else 0) * rexp (-ea (v0 + j) * ‖x - nuc i‖ ^ 2))
    have e : ∑ a ∈ range 5, ∑ j ∈ range (nY + 1 - v0), (if vnu j = a then -vd j else 0) * exp (-ea (v0 + j) * ‖x - nuc a‖ ^ 2) = -VG x := by
      rw [VG, ← vsum P C, sum_comm, ← sum_neg_distrib]; refine sc fun j hj => ?_
      --> j : ℕ;  hj : j < nY + 1 - v0
      --> ⊢ ∑ x_1 ∈ range 5, (if vnu j = x_1 then -vd j else 0) * rexp (-ea (v0 + j) * ‖x - nuc x_1‖ ^ 2) = -(vd j * gf (v0 + j) x)
      obtain ⟨a, b⟩ := F.2.1 j hj
      --> a : vnu j < 5;  b : ∀ k < 3, exd (v0 + j) k = nXd (vnu j) k
      have n (a k) : nXd a k / 1000 = nX a k := by unfold nXd nX; /-> ⊢ (if a = 0 then -48 else if a = 3 then 1680 else if a = 1 ∧ k = 1 ∨ a = 2 ∧ k = 0 ∨ a = 4 ∧ k = 2 then 1104 else -1200) / 1000 = if a = 0 then -48e-3 else if a = 3 then 1.68 else if a = 1 ∧ k = 1 ∨ a = 2 ∧ k = 0 ∨ a = 4 ∧ k = 2 then 1.104 else -1.2 -/ split_ifs <;> norm_num
      have : ce (v0 + j) = nuc (vnu j) := by simp (disch := omega) only [ce, ex, b, n, nuc]
      simp [a, gf, ga, this]
    rw [sum_add_distrib, e] at this
    --> this : ∑ i ∈ range 5, lowB i ≤ ∑ x_1 ∈ range 5, (hard x_1 / ‖x - nuc x_1‖ ^ 2 + -nZ x_1 / ‖x - nuc x_1‖ + ∑ j ∈ range 2, qr x_1 * kc j * rexp (-ka j * ‖x - nuc x_1‖ ^ 2)) + -VG x
    simp only [Ve, Vn, e00, sum_add_distrib, mul_assoc (qr _), ← mul_sum, Kf, mul_one_div] at this ⊢; linarith
  rw [integral_add (by fun_prop) (by fun_prop), integral_add (by fun_prop) (by fun_prop), integral_finsetSum _ fun _ _ => by fun_prop] at i
  --> i : (∫ (a : Space), e00 * u a ^ 2) + ∫ (a : Space), VG a * u a ^ 2 ≤ (∫ (a : Space), Ve a * u a ^ 2) + ∑ i ∈ range 5, ∫ (a : Space), hard i * (1 / ‖a - nuc i‖ ^ 2 * u a ^ 2)
  simp only [integral_const_mul] at i
  --> i : (e00 * ∫ (a : Space), u a ^ 2) + ∫ (a : Space), VG a * u a ^ 2 ≤ (∫ (a : Space), Ve a * u a ^ 2) + ∑ x ∈ range 5, hard x * ∫ (a : Space), 1 / ‖a - nuc x‖ ^ 2 * u a ^ 2
  have h := sle fun a ha => mul_le_mul_of_nonneg_left (hardy hu (nuc a)) (ch a ha).1.le
  --> h : ∑ i ∈ range 5, hard i * ∫ (x : Space), 1 / ‖x - nuc i‖ ^ 2 * u x ^ 2 ≤ ∑ i ∈ range 5, hard i * (4 * ∫ (x : Space), gradSq u x)
  rw [← sum_mul] at h; rw [form₁_self w hu.trial]; rw [kap] at l; /-> l : … ≤ (1 - 8 * ∑ a ∈ range 5, hard a) * ((∫ (x : Space), gradSq u x) / 2) + ∫ (x : Space), VG x * u x ^ 2;  h : … ≤ (∑ i ∈ range 5, hard i) * (4 * ∫ (x : Space), gradSq u x)  ⊢ … ≤ (∫ (x : Space), gradSq u x) / 2 + ∫ (x : Space), Ve x * u x ^ 2 -/ linarith
end W
end
end

-- Module Two
section
noncomputable section
namespace W
open Finset QM Numerics Real
set_option maxHeartbeats 100000

def Orb2 : Type := TS (Config 2)
instance : AddCommGroup Orb2 := inferInstanceAs (AddCommGroup (TS (Config 2)))
instance : Module ℝ Orb2 := inferInstanceAs (Module ℝ (TS (Config 2)))
def Orb2.f (u : Orb2) : Config 2 → ℝ := u.1
def Orb2.mk (f : Config 2 → ℝ) (h : Trial f) : Orb2 := ⟨f, h⟩
@[fun_prop] lemma Orb2.tr (u : Orb2) : Trial u.f := u.2
@[fun_prop] lemma Orb2.ra (u : Orb2) : Rapid u.f := u.tr.rapid
@[fun_prop] lemma Orb2.sl (u : Orb2) : Slow u.f := u.tr.slow
@[ext] lemma Orb2.ext {u v : Orb2} (h : ∀ x, u.f x = v.f x) : u = v := Subtype.ext (funext h)
@[simp] lemma Orb2.mk_f (f h) : (Orb2.mk f h).f = f := rfl
@[simp] lemma Orb2.add_f (u v : Orb2) : (u + v).f = fun x => u.f x + v.f x := rfl
@[simp] lemma Orb2.smul_f (c : ℝ) (u : Orb2) : (c • u).f = fun x => c * u.f x := rfl
def tn : Orb →ₗ[ℝ] Orb →ₗ[ℝ] Orb2 := LinearMap.mk₂ ℝ (fun u v => .mk _ (u.tr.pair v.tr))
  (by intros; ext; simp; ring) (by intros; ext; simp; ring) (by intros; ext; simp; ring) (by intros; ext; simp; /-> c✝ : ℝ;  m✝ n✝ : Orb;  x✝ : Config 2  ⊢ m✝.f (x✝ 0) * (c✝ * n✝.f (x✝ 1)) = c✝ * (m✝.f (x✝ 0) * n✝.f (x✝ 1)) -/ ring)
@[simp] lemma tn_f (u v) : (tn u v).f = fun x => u.f (x 0) * v.f (x 1) := rfl
def s01 (x : Config 2) : Config 2 := x ∘ Equiv.swap 0 1
@[simp] lemma s01a (x) : s01 x 0 = x 1 := rfl
@[simp] lemma s01b (x) : s01 x 1 = x 0 := rfl
@[simp] lemma s01s (x) : s01 (s01 x) = x := by funext i; simp [s01]
lemma s01_int (f : Config 2 → ℝ) : ∫ x, f (s01 x) = ∫ x, f x :=
  have m := FockSpace.preserving_perm (X := Space) (Equiv.swap (0 : Fin 2) 1)
  m.integral_comp (MeasurableEquiv.ofInvolutive s01 s01s m.1).measurableEmbedding f
def sw : Orb2 →ₗ[ℝ] Orb2 where
  toFun u := .mk (fun x => u.f (s01 x)) (u.tr.comp (Proper.perm _))
  map_add' _ _ := rfl
  map_smul' _ _ := rfl
@[simp] lemma sw_f (u) : (sw u).f = fun x => u.f (s01 x) := rfl
lemma sw_sw (u) : sw (sw u) = u := by ext; /-> x✝ : Config 2  ⊢ (sw (sw u)).f x✝ = u.f x✝ -/ simp
lemma sw_tn (u v) : sw (tn u v) = tn v u := by ext; /-> x✝ : Config 2  ⊢ (sw ((tn u) v)).f x✝ = ((tn v) u).f x✝ -/ simp [mul_comm]
def P2 (K : Space → ℝ) (h : Weight fun x : Config 2 => K (x 0 - x 1)) : Orb2 →ₗ[ℝ] Orb2 →ₗ[ℝ] ℝ :=
  mkS (fun u v => ∫ x, K (x 0 - x 1) * (u.f x * v.f x)) (fun u v => (isForm_potential h).symm _ _ u.tr v.tr)
    fun c u v w => (isForm_potential h).linear _ u.tr c _ _ v.tr w.tr
lemma P2_eq (K h u v) : P2 K h u v = ∫ x, K (x 0 - x 1) * (u.f x * v.f x) := rfl
lemma P2_comm (K h u v) : P2 K h u v = P2 K h v u := by simp only [P2_eq, mul_comm]
lemma P2_sw {K} (e : ∀ x y, K (x - y) = K (y - x)) (h u v) : P2 K h (sw u) v = P2 K h u (sw v) := by
  rw [P2_eq, ← s01_int]; simp only [sw_f, s01s, s01a, s01b, P2_eq]; congr 1; ext x; /-> x : Config 2  ⊢ K (x 1 - x 0) * (u.f x * v.f (s01 x)) = K (x 0 - x 1) * (u.f x * v.f (s01 x)) -/ rw [e]
lemma P2_tn (K h k a b c d) : P2 K h (tn a b) (tn c d) = II K k (mu a c) (mu b d) := by
  have m := (volume_preserving_finTwoArrow Space).symm
  --> m : MeasurePreserving (⇑MeasurableEquiv.finTwoArrow.symm) volume volume
  have i := (h.mul_rapid ((tn a b).ra.mul_slow (tn c d).sl)).integrable
  --> i : Integrable (fun x => K (x 0 - x 1) * (((tn a) b).f x * ((tn c) d).f x)) volume
  rw [P2_eq, ← m.integral_comp']
  --> ⊢ ∫ (x : Space × Space), K (MeasurableEquiv.finTwoArrow.symm x 0 - MeasurableEquiv.finTwoArrow.symm x 1) * (((tn a) b).f (MeasurableEquiv.finTwoArrow.symm x) * ((tn c) d).f (MeasurableEquiv.finTwoArrow.symm x)) = ((II K k) ((mu a) c)) ((mu b) d)
  refine (integral_prod _ (m.integrable_comp_of_integrable i)).trans ?_
  --> ⊢ ∫ (x : Space) (y : Space), ((fun x => K (x 0 - x 1) * (((tn a) b).f x * ((tn c) d).f x)) ∘ ⇑MeasurableEquiv.finTwoArrow.symm) (x, y) = ((II K k) ((mu a) c)) ((mu b) d)
  rw [II_eq]; congr 1; ext x; congr 1; ext y; simp; /-> x y : Space  ⊢ K (x - y) * (a.f x * b.f y * (c.f x * d.f y)) = a.f x * c.f x * (b.f y * d.f y) * K (x - y) -/ ring
section
variable {ψ : Config 10 → ℝ} (h : Rapid ψ)
def R2 (i j : Fin 10) : Orb2 →ₗ[ℝ] Orb2 →ₗ[ℝ] ℝ := if e : i = j then 0 else
  let s := Slice.several ![i, j] (Slice.injective_pair e)
  mkS (fun u v => s.rdm ψ u.f v.f) (fun u v => Slice.rdm_comm h u.tr.weight v.tr.weight) fun c u v w => by
    --> ⊢ s.rdm ψ u.f (c • v + w).f = c * s.rdm ψ u.f v.f + s.rdm ψ u.f w.f
    simp only [Slice.rdm_comm (s := s) h u.tr.weight (Orb2.tr _).weight]
    --> ⊢ s.rdm ψ (c • v + w).f u.f = c * s.rdm ψ v.f u.f + s.rdm ψ w.f u.f
    simpa using Slice.rdm_sum (s := s) (t := univ) (f := fun a => (![v, w] a).f) h (fun _ _ => (Orb2.tr _).weight) u.tr.weight ![c, 1]
lemma R2_eq {i j} (e : i ≠ j) (u v) : R2 h i j u v = rdm₂ ψ i j u.f v.f := by
  rw [R2, dif_neg e]; /-> ⊢ ((let s := Slice.several ![i, j] ⋯; mkS (fun u v => s.rdm ψ u.f v.f) ⋯ ⋯) u) v = rdm₂ ψ i j u.f v.f -/ exact Slice.pair_rdm ..
lemma R2_sw {i j} (e : i ≠ j) (u v) : R2 h j i u v = R2 h i j (sw u) (sw v) := by
  simp only [R2_eq h e, R2_eq h e.symm, rdm₂, sw_f]; congr 1; ext x
  --> x : Config 10
  --> ⊢ u.f ![x j, x i] * ψ x * ∫ (y : Config 2), v.f y * ψ (Function.update (Function.update x j (y 0)) i (y 1)) = u.f (s01 ![x i, x j]) * ψ x * ∫ (y : Config 2), v.f (s01 y) * ψ (Function.update (Function.update x i (y 0)) j (y 1))
  rw [← s01_int]; simp only [s01a, s01b, Function.update_comm e]; congr 3; funext k; /-> k : Fin (Nat.succ 1)  ⊢ ![x j, x i] k = s01 ![x i, x j] k -/ fin_cases k <;> rfl
def G2 := ∑ i, ∑ j ∈ Iio i, (R2 h i j + R2 h j i)
lemma G2_eq (u v) : G2 h u v = ∑ i, ∑ j ∈ Iio i, (R2 h i j u v + R2 h j i u v) := by
  simp only [G2, LinearMap.sum_apply, LinearMap.add_apply]
lemma G2_tn (P : Pauli 5 ψ) (a b c d) : G2 h (tn a b) (tn c d) = ∑ s ∈ range 2, ∑ t ∈ range 2,
    inner ℝ (ds t b (ds s a (Fock.embed 5 ψ))) (ds t d (ds s c (Fock.embed 5 ψ))) := by
  rw [G2_eq, sum_pairs_by_spin 5 fun i j => R2 h i j (tn a b) (tn c d)]
  --> ⊢ ∑ s ∈ range 2, ∑ t ∈ range 2, ∑ i with spin 5 i = s, ∑ j with spin 5 j = t ∧ j ≠ i, ((R2 h i j) ((tn a) b)) ((tn c) d) = …
  refine sc fun s _ => sc fun t _ => .trans ?_ (Fock.inner_destroy₂ s t P h a.ra b.ra c.ra d.ra).symm
  --> s : ℕ;  x✝¹ : s < 2;  t : ℕ;  x✝ : t < 2  ⊢ … = spinRdm₂ 5 ψ s t a.f b.f c.f d.f
  exact sum_congr rfl fun i _ => sum_congr rfl fun j hj => R2_eq h (mem_filter.1 hj).2.2.symm _ _
end
def S2 := P2 (fun _ => 1) (by fun_prop)
def Os (K h) (s : ℝ) := (1 / 2 : ℝ) • (P2 K h + s • (P2 K h).compl₂ sw)
lemma Os_eq (K h s u v) : Os K h s u v = (P2 K h u v + s * P2 K h u (sw v)) / 2 := by simp [Os]; /-> ⊢ 2⁻¹ * ((P2 K h) u) v + 2⁻¹ * (s * ((P2 K h) u) (sw v)) = (((P2 K h) u) v + s * ((P2 K h) u) (sw v)) / 2 -/ ring
/-- Bazley's bound, from two particles to ten. -/
lemma lift_pairs {K O : Space → ℝ} (hK : ∀ n (i j : Fin n), Weight fun x : Config n => K (x i - x j)) (hO)
    (eK : ∀ x y, K (x - y) = K (y - x)) (eO : ∀ x y, O (x - y) = O (y - x)) (le : ∀ y, y ≠ 0 → 0 < O y ∧ 1 / O y ≤ K y)
    {ι : Type} (t : Finset ι) (f g : ι → Orb2)
    (H : ∀ s : ℝ, s = 1 ∨ s = -1 → ∀ (l : Orb2 →ₗ[ℝ] ℝ) (w : ℝ), (∀ u, l (sw u) = s * l u) → (∀ u, 2 * l u - Os O hO s u u ≤ w) →
      ∑ a ∈ t, l (f a) * l (g a) ≤ w) {ψ : Config 10 → ℝ} (h : Test ψ) :
    ∑ a ∈ t, G2 h.rapid (f a) (g a) ≤ 2 * ∑ i, ∑ j ∈ Iio i, ∫ x, K (x i - x j) * ψ x ^ 2 := by
  have k := hK 2 0 1
  --> k : Weight fun x => K (x 0 - x 1)
  have ss (u v) : S2 (sw u) v = S2 u (sw v) := P2_sw (fun _ _ => rfl) ..
  have baz (u v : Orb2) : 2 * S2 u v ≤ P2 O hO v v + P2 K k u u := by
    have a := (Weight.mul_rapid hO (v.ra.mul_slow v.sl)).integrable; have b := (k.mul_rapid (u.ra.mul_slow u.sl)).integrable
    --> a : Integrable (fun x => O (x 0 - x 1) * (v.f x * v.f x)) volume
    --> b : Integrable (fun x => K (x 0 - x 1) * (u.f x * u.f x)) volume
    rw [S2, P2_eq, P2_eq, P2_eq, ← integral_const_mul, ← integral_add a b]
    --> ⊢ ∫ (a : Config 2), 2 * (1 * (u.f a * v.f a)) ≤ ∫ (a : Config 2), O (a 0 - a 1) * (v.f a * v.f a) + K (a 0 - a 1) * (u.f a * u.f a)
    refine integral_mono_ae (by fun_prop) (a.add b) (ae_distinct.mono fun x hx => ?_)
    --> x : Config 2;  hx : ∀ (i j : Fin 2), i ≠ j → x i ≠ x j
    --> ⊢ (fun a => 2 * (1 * (u.f a * v.f a))) x ≤ (fun a => …) x
    obtain ⟨p, q⟩ := le _ (sub_ne_zero.2 (hx 0 1 (by decide)))
    --> p : 0 < O (x 0 - x 1);  q : 1 / O (x 0 - x 1) ≤ K (x 0 - x 1)
    refine le_trans ?_ (add_le_add le_rfl (mul_le_mul_of_nonneg_right q (mul_self_nonneg _)))
    --> ⊢ (fun a => 2 * (1 * (u.f a * v.f a))) x ≤ O (x 0 - x 1) * (v.f x * v.f x) + 1 / O (x 0 - x 1) * (u.f x * u.f x)
    field_simp; /-> ⊢ 2 * u.f x * v.f x * O (x 0 - x 1) ≤ v.f x ^ 2 * O (x 0 - x 1) ^ 2 + u.f x ^ 2 -/ nlinarith [sq_nonneg (u.f x - O (x 0 - x 1) * v.f x)]
  have two (u : Orb2) : ∑ a ∈ t, (S2 u (f a) * S2 u (g a) + S2 u (sw (f a)) * S2 u (sw (g a))) ≤ 2 * P2 K k u u := by
    have one (s : ℝ) (hs : s = 1 ∨ s = -1) := H s hs (S2 (u + s • sw u)) (P2 K k (u + s • sw u) (u + s • sw u))
      (fun v => by rcases hs with rfl | rfl <;> simp [ss, sw_sw] <;> ring) fun v => by
        --> s : ℝ;  hs : s = 1 ∨ s = -1;  v : Orb2
        --> ⊢ 2 * (S2 (u + s • sw u)) v - ((Os O hO s) v) v ≤ ((P2 K k) (u + s • sw u)) (u + s • sw u)
        have := baz (u + s • sw u) ((1 / 2 : ℝ) • (v + s • sw v))
        --> this : 2 * (S2 (u + s • sw u)) ((1 / 2) • (v + s • sw v)) ≤ ((P2 O hO) ((1 / 2) • (v + s • sw v))) ((1 / 2) • (v + s • sw v)) + ((P2 K k) (u + s • sw u)) (u + s • sw u)
        generalize P2 K k _ _ = w at this ⊢
        --> w : ℝ
        --> this : 2 * (S2 (u + s • sw u)) ((1 / 2) • (v + s • sw v)) ≤ ((P2 O hO) ((1 / 2) • (v + s • sw v))) ((1 / 2) • (v + s • sw v)) + w
        --> ⊢ 2 * (S2 (u + s • sw u)) v - ((Os O hO s) v) v ≤ w
        rcases hs with rfl | rfl <;> simp [Os_eq, ss, sw_sw, P2_sw eO] at this ⊢ <;> linarith
    --> one : ∀ (s : ℝ), s = 1 ∨ s = -1 → ∑ a ∈ t, (S2 (u + s • sw u)) (f a) * (S2 (u + s • sw u)) (g a) ≤ ((P2 K k) (u + s • sw u)) (u + s • sw u)
    have := add_le_add (one 1 (.inl rfl)) (one (-1) (.inr rfl))
    --> this : ∑ a ∈ t, (S2 (u + 1 • sw u)) (f a) * (S2 (u + 1 • sw u)) (g a) + ∑ a ∈ t, (S2 (u + -1 • sw u)) (f a) * (S2 (u + -1 • sw u)) (g a) ≤ ((P2 K k) (u + 1 • sw u)) (u + 1 • sw u) + ((P2 K k) (u + -1 • sw u)) (u + -1 • sw u)
    simp only [map_add, map_smul, LinearMap.add_apply, LinearMap.smul_apply, smul_eq_mul, ss, P2_sw eK, sw_sw, ← sum_add_distrib] at this
    --> this : ∑ x ∈ t, (((S2 u) (f x) + 1 * (S2 u) (sw (f x))) * ((S2 u) (g x) + 1 * (S2 u) (sw (g x))) + ((S2 u) (f x) + -1 * (S2 u) (sw (f x))) * ((S2 u) (g x) + -1 * (S2 u) (sw (g x)))) ≤ ((P2 K k) u) u + 1 * ((P2 K k) u) (sw u) + 1 * (((P2 K k) u) (sw u) + 1 * ((P2 K k) u) u) + (((P2 K k) u) u + -1 * ((P2 K k) u) (sw u) + -1 * (((P2 K k) u) (sw u) + -1 * ((P2 K k) u) u))
    refine le_of_mul_le_mul_left ?_ two_pos
    --> ⊢ 2 * ∑ a ∈ t, ((S2 u) (f a) * (S2 u) (g a) + (S2 u) (sw (f a)) * (S2 u) (sw (g a))) ≤ 2 * (2 * ((P2 K k) u) u)
    rw [mul_sum]; /-> ⊢ ∑ i ∈ t, 2 * ((S2 u) (f i) * (S2 u) (g i) + (S2 u) (sw (f i)) * (S2 u) (sw (g i))) ≤ 2 * (2 * ((P2 K k) u) u) -/ convert this using 1 <;> sring
  simp only [G2_eq, sum_comm (s := t), mul_sum]
  --> ⊢ ∑ x, ∑ y < x, ∑ x_1 ∈ t, (((R2 ⋯ x y) (f x_1)) (g x_1) + ((R2 ⋯ y x) (f x_1)) (g x_1)) ≤ ∑ x, ∑ i < x, 2 * ∫ (x_1 : Config 10), K (x_1 x - x_1 i) * ψ x_1 ^ 2
  refine sum_le_sum fun i _ => sum_le_sum fun j hj => ?_
  --> i : Fin 10;  x✝ : i ∈ univ;  j : Fin 10;  hj : j ∈ Iio i
  --> ⊢ ∑ x ∈ t, (((R2 ⋯ i j) (f x)) (g x) + ((R2 ⋯ j i) (f x)) (g x)) ≤ 2 * ∫ (x : Config 10), K (x i - x j) * ψ x ^ 2
  have e : i ≠ j := (mem_Iio.1 hj).ne'
  let s := Slice.several ![i, j] (Slice.injective_pair e)
  have L (u v : Orb2) := s.lifts_overlaps h.rapid u.tr.weight v.tr.weight
  --> L : ∀ (u v : Orb2), s.Lifts ψ (fun u_1 => (∫ (y : Config (Nat.succ 0).succ), u.f y * u_1 y) * ∫ (y : Config (Nat.succ 0).succ), v.f y * u_1 y) (s.rdm ψ u.f v.f)
  have := (Slice.Lifts.sum t fun a _ => (L (f a) (g a)).add (L (sw (f a)) (sw (g a)))).le ((s.lifts_mean h.rapid k).const_mul 2) fun x => by
    --> x : Config 10
    --> ⊢ ∑ a ∈ t, (((∫ (y : Config (Nat.succ 0).succ), (f a).f y * (fun y => ψ (s.put x y)) y) * ∫ (y : Config (Nat.succ 0).succ), (g a).f y * (fun y => ψ (s.put x y)) y) + (∫ (y : Config (Nat.succ 0).succ), (sw (f a)).f y * (fun y => ψ (s.put x y)) y) * ∫ (y : Config (Nat.succ 0).succ), (sw (g a)).f y * (fun y => ψ (s.put x y)) y) ≤ 2 * ∫ (y : Config (Nat.succ 0).succ), K (y 0 - y 1) * (fun y => ψ (s.put x y)) y ^ 2
    simpa only [S2, P2_eq, Orb2.mk_f, one_mul, sq, mul_comm (ψ _)] using two (.mk _ (s.test h x).trial)
  --> this : ∑ a ∈ t, (s.rdm ψ (f a).f (g a).f + s.rdm ψ (sw (f a)).f (sw (g a)).f) ≤ 2 * ∫ (x : Config 10), K (s.get x 0 - s.get x 1) * ψ x ^ 2
  simp only [s, Slice.pair_rdm] at this
  --> this : ∑ x ∈ t, (rdm₂ ψ i j (f x).f (g x).f + rdm₂ ψ i j (sw (f x)).f (sw (g x)).f) ≤ 2 * ∫ (x : Config 10), K ((Slice.several ![i, j] ⋯).get x 0 - (Slice.several ![i, j] ⋯).get x 1) * ψ x ^ 2
  simp only [R2_sw h.rapid e, R2_eq h.rapid e]; /-> ⊢ ∑ x ∈ t, (rdm₂ ψ i j (f x).f (g x).f + rdm₂ ψ i j (sw (f x)).f (sw (g x)).f) ≤ … -/ exact this

/-! The cost of creating an electron after removing a pair. -/
section
variable {M : ℕ} {φ : ℕ → Orb} (S : Sys M φ)
def dv (s : ℕ) (u : Fock) : Orb →ₗ[ℝ] Fock := (ds s).flip u
def g1 (u : Fock) : Orb →ₗ[ℝ] Orb →ₗ[ℝ] ℝ := ∑ s ∈ range 2, (innerₗ Fock).compl₁₂ (dv s u) (dv s u)
lemma g1_eq (u f g) : g1 u f g = ∑ s ∈ range 2, inner ℝ (ds s f u) (ds s g u) := by
  simp only [g1, LinearMap.sum_apply]; /-> ⊢ ∑ d ∈ range 2, (((innerₗ Fock).compl₁₂ (dv d u) (dv d u)) f) g = … -/ rfl
def Cnt (n : ℝ) (u : Fock) := ∀ w, inner ℝ w (NN 0 0 u) + inner ℝ w (NN 1 1 u) = n * inner ℝ w u
lemma Cnt.d {n u s} (h : Cnt n u) (hs : s < 2) (f) : Cnt (n - 1) (ds s f u) := fun w => by
  --> ⊢ inner ℝ w ((NN 0 0) (((ds s) f) u)) + inner ℝ w ((NN 1 1) (((ds s) f) u)) = (n - 1) * inner ℝ w (((ds s) f) u)
  have := h (cr s f w)
  --> this : inner ℝ (((cr s) f) w) ((NN 0 0) u) + inner ℝ (((cr s) f) w) ((NN 1 1) u) = n * inner ℝ (((cr s) f) w) u
  simp only [cr_adj, ds_eq, d_NN, inner_add_right, real_inner_smul_right] at this ⊢
  --> this : δ s 0 * inner ℝ w ((Fock.destroy 0 f.f) u) + inner ℝ w ((NN 0 0) ((Fock.destroy s f.f) u)) + (δ s 1 * inner ℝ w ((Fock.destroy 1 f.f) u) + inner ℝ w ((NN 1 1) ((Fock.destroy s f.f) u))) = n * inner ℝ w ((Fock.destroy s f.f) u)
  --> ⊢ inner ℝ w ((NN 0 0) ((Fock.destroy s f.f) u)) + inner ℝ w ((NN 1 1) ((Fock.destroy s f.f) u)) = (n - 1) * inner ℝ w ((Fock.destroy s f.f) u)
  interval_cases s <;> simp only [δ_self, δ01, δ10] at this <;> linarith
include S in
lemma Cnt.le {n u} (h : Cnt n u) : ∑ s ∈ range 2, ∑ q ∈ range M, ‖ds s (φ q) u‖ ^ 2 ≤ n * ‖u‖ ^ 2 := by
  have a := NN_bessel S.orth fun s => if s = 0 then u else 0
  --> a : ∑ s ∈ range 2, ∑ t ∈ range 2, ∑ q ∈ range M, inner ℝ ((Fock.destroy s (φ q).f) (if s = 0 then u else 0)) ((Fock.destroy t (φ q).f) (if t = 0 then u else 0)) ≤ ∑ s ∈ range 2, ∑ t ∈ range 2, inner ℝ (if s = 0 then u else 0) ((NN s t) (if t = 0 then u else 0))
  have b := NN_bessel S.orth fun s => if s = 0 then 0 else u
  --> b : ∑ s ∈ range 2, ∑ t ∈ range 2, ∑ q ∈ range M, inner ℝ ((Fock.destroy s (φ q).f) (if s = 0 then 0 else u)) ((Fock.destroy t (φ q).f) (if t = 0 then 0 else u)) ≤ ∑ s ∈ range 2, ∑ t ∈ range 2, inner ℝ (if s = 0 then 0 else u) ((NN s t) (if t = 0 then 0 else u))
  have := h u
  --> this : inner ℝ u ((NN 0 0) u) + inner ℝ u ((NN 1 1) u) = n * inner ℝ u u
  simp [sum_range_succ, ds_eq] at a b this ⊢; /-> a : ∑ x ∈ range M, ‖(Fock.destroy 0 (φ x).f) u‖ ^ 2 ≤ inner ℝ u ((NN 0 0) u);  b : ∑ x ∈ range M, ‖(Fock.destroy 1 (φ x).f) u‖ ^ 2 ≤ inner ℝ u ((NN 1 1) u);  this : inner ℝ u ((NN 0 0) u) + inner ℝ u ((NN 1 1) u) = n * ‖u‖ ^ 2  ⊢ ∑ q ∈ range M, ‖(Fock.destroy 0 (φ q).f) u‖ ^ 2 + ∑ q ∈ range M, ‖(Fock.destroy 1 (φ q).f) u‖ ^ 2 ≤ n * ‖u‖ ^ 2 -/ linarith
def Ap (M : ℕ) (φ : ℕ → Orb) (x : ℕ → ℕ → ℝ) (s t : ℕ) (u : Fock) := ∑ p ∈ range M, ∑ q ∈ range M, x p q • ds t (φ q) (ds s (φ p) u)
variable {n : ℕ} {χ : ℕ → ℕ → ℕ → ℝ} (hχ : psd n fun a b => δ a b - tr M (χ a) (χ b))
include hχ in
lemma Ap_le (s t u) : ∑ a ∈ range n, ‖Ap M φ (χ a) s t u‖ ^ 2 ≤ ∑ p ∈ range M, ∑ q ∈ range M, ‖ds t (φ q) (ds s (φ p) u)‖ ^ 2 := by
  have key {ι : Type} (I : Finset ι) (x : ℕ → ι → ℝ) (w : ι → Fock) (y : ℕ → Fock) (e : ∀ a, y a = ∑ i ∈ I, x a i • w i)
      (h : psd n fun a b => δ a b - ∑ i ∈ I, x a i * x b i) : ∑ a ∈ range n, ‖y a‖ ^ 2 ≤ ∑ i ∈ I, ‖w i‖ ^ 2 := by
    have p := psd_vec h y
    --> p : 0 ≤ tr n (fun a b => δ a b - ∑ i ∈ I, x a i * x b i) fun i j => inner ℝ (y i) (y j)
    simp only [tr, sub_mul, sum_sub_distrib] at p; rw [sc fun a ha => sum_δ ha _] at p
    --> p : 0 ≤ ∑ i ∈ range n, inner ℝ (y i) (y i) - ∑ x_1 ∈ range n, ∑ x_2 ∈ range n, (∑ i ∈ I, x x_1 i * x x_2 i) * inner ℝ (y x_1) (y x_2)
    have q : 0 ≤ ∑ i ∈ I, ‖∑ a ∈ range n, x a i • y a - w i‖ ^ 2 := by positivity
    simp only [norm_sub_sq_real, sum_add_distrib, sum_sub_distrib, ← mul_sum] at q
    --> q : 0 ≤ ∑ x_1 ∈ I, ‖∑ a ∈ range n, x a x_1 • y a‖ ^ 2 - 2 * ∑ i ∈ I, inner ℝ (∑ a ∈ range n, x a i • y a) (w i) + ∑ x ∈ I, ‖w x‖ ^ 2
    have a : ∑ i ∈ I, ‖∑ a ∈ range n, x a i • y a‖ ^ 2 = ∑ a ∈ range n, ∑ b ∈ range n, (∑ i ∈ I, x a i * x b i) * inner ℝ (y a) (y b) := by
      simp only [← real_inner_self_eq_norm_sq, sum_inner]
      --> ⊢ ∑ x_1 ∈ I, ∑ i ∈ range n, inner ℝ (x i x_1 • y i) (∑ a ∈ range n, x a x_1 • y a) = …
      simp only [inner_sum, real_inner_smul_left, real_inner_smul_right, sum_mul, sum_comm (s := I)]; /-> ⊢ ∑ x_1 ∈ range n, ∑ y_1 ∈ range n, ∑ x_2 ∈ I, x y_1 x_2 * (x x_1 x_2 * inner ℝ (y x_1) (y y_1)) = ∑ x_1 ∈ range n, ∑ x_2 ∈ range n, ∑ i ∈ I, x x_1 i * x x_2 i * inner ℝ (y x_1) (y x_2) -/ sring
    have b : ∑ i ∈ I, inner ℝ (∑ a ∈ range n, x a i • y a) (w i) = ∑ a ∈ range n, inner ℝ (y a) (y a) := by
      simp only [sum_inner, sum_comm (s := I)]; refine sc fun a _ => ?_
      --> a : ℕ;  x✝ : a < n  ⊢ ∑ x_1 ∈ I, inner ℝ (x a x_1 • y a) (w x_1) = inner ℝ (y a) (y a)
      nth_rw 3 [e]; /-> ⊢ ∑ x_1 ∈ I, inner ℝ (x a x_1 • y a) (w x_1) = inner ℝ (y a) (∑ i ∈ I, x a i • w i) -/ simp only [inner_sum, real_inner_smul_left, real_inner_smul_right]
    simp only [real_inner_self_eq_norm_sq] at b p; /-> b : ∑ i ∈ I, inner ℝ (∑ a ∈ range n, x a i • y a) (w i) = ∑ x ∈ range n, ‖y x‖ ^ 2;  p : 0 ≤ ∑ x ∈ range n, ‖y x‖ ^ 2 - … -/ linarith
  simpa only [sum_product] using key (range M ×ˢ range M) (fun a i => χ a i.1 i.2) (fun i => ds t (φ i.2) (ds s (φ i.1) u))
    (fun a => Ap M φ (χ a) s t u) (fun a => by simp only [sum_product, Ap]) (by simpa only [sum_product, tr] using hχ)
def Oc (n : ℕ) (Φ : ℕ → ℕ → Fock) : (ℕ → Orb) →ₗ[ℝ] Fock := ∑ a ∈ range n, ∑ t ∈ range 2, (cr t).flip (Φ a t) ∘ₗ .proj a
lemma Oc_eq (Φ r) : Oc n Φ r = ∑ a ∈ range n, ∑ t ∈ range 2, cr t (r a) (Φ a t) := by simp only [Oc, LinearMap.sum_apply]; /-> ⊢ ∑ x ∈ range n, ∑ d ∈ range 2, ((cr d).flip (Φ x d) ∘ₗ LinearMap.proj x) r = … -/ rfl
lemma Oc_le (Φ r) : inner ℝ (Oc n Φ r) (Oc n Φ r) ≤ ∑ a ∈ range n, ∑ b ∈ range n, (SS (r a) (r b) * ∑ t ∈ range 2, inner ℝ (Φ a t) (Φ b t) +
    ∑ t ∈ range 2, ∑ u ∈ range 2, ‖ds u (r a) (Φ b t)‖ ^ 2) := by
  have k (t u f g) (v w : Fock) : inner ℝ (cr t f v) (cr u g w) ≤ δ t u * SS f g * inner ℝ v w + (‖ds u g v‖ ^ 2 + ‖ds t f w‖ ^ 2) / 2 := by
    rw [cr_adj, ds_eq, cr_eq, Fock.destroy_create _ _ _ f.ra g.ra, inner_sub_right, real_inner_smul_right, real_inner_comm (Fock.create _ _ _), Fock.inner_create]
    --> ⊢ (if t = u then ∫ (y : Space), f.f y * g.f y else 0) * inner ℝ v w - inner ℝ ((Fock.destroy t f.f) w) ((Fock.destroy u g.f) v) ≤ δ t u * (SS f) g * inner ℝ v w + (‖((ds u) g) v‖ ^ 2 + ‖(Fock.destroy t f.f) w‖ ^ 2) / 2
    have := norm_add_sq_real (ds t f w) (ds u g v) ▸ sq_nonneg ‖ds t f w + ds u g v‖
    --> this : 0 ≤ ‖((ds t) f) w‖ ^ 2 + 2 * inner ℝ (((ds t) f) w) (((ds u) g) v) + ‖((ds u) g) v‖ ^ 2
    simp only [δ, ds_eq, SS_eq] at this ⊢; /-> this : 0 ≤ ‖(Fock.destroy t f.f) w‖ ^ 2 + 2 * inner ℝ ((Fock.destroy t f.f) w) ((Fock.destroy u g.f) v) + ‖(Fock.destroy u g.f) v‖ ^ 2  ⊢ … ≤ ((if t = u then 1 else 0) * ∫ (y : Space), f.f y * g.f y) * inner ℝ v w + (‖(Fock.destroy u g.f) v‖ ^ 2 + ‖(Fock.destroy t f.f) w‖ ^ 2) / 2 -/ split_ifs <;> linarith
  let T (a b) := ∑ t ∈ range 2, ∑ u ∈ range 2, ‖ds u (r a) (Φ b t)‖ ^ 2
  refine le_of_le_of_eq (b := ∑ a ∈ range n, ∑ b ∈ range n, (SS (r a) (r b) * ∑ t ∈ range 2, inner ℝ (Φ a t) (Φ b t) + (T a b + T b a) / 2)) ?_ ?_
  --> ⊢ inner ℝ ((Oc n Φ) r) ((Oc n Φ) r) ≤ ∑ a ∈ range n, ∑ b ∈ range n, (… + (T a b + T b a) / 2)
  · rw [Oc_eq, sum_inner]; refine sle fun a _ => ?_; rw [inner_sum]; refine sle fun b _ => ?_
    --> a : ℕ;  x✝¹ : a < n;  b : ℕ;  x✝ : b < n
    --> ⊢ inner ℝ (∑ t ∈ range 2, ((cr t) (r a)) (Φ a t)) (∑ t ∈ range 2, ((cr t) (r b)) (Φ b t)) ≤ … + (T a b + T b a) / 2
    rw [sum_inner]; simp only [inner_sum]
    --> ⊢ ∑ x ∈ range 2, ∑ i ∈ range 2, inner ℝ (((cr x) (r a)) (Φ a x)) (((cr i) (r b)) (Φ b i)) ≤ …
    refine (sle fun t _ => sle fun u _ => k ..).trans_eq ?_
    --> ⊢ ∑ i ∈ range 2, ∑ i_1 ∈ range 2, (δ i i_1 * (SS (r a)) (r b) * inner ℝ (Φ a i) (Φ b i_1) + (‖((ds i_1) (r b)) (Φ a i)‖ ^ 2 + ‖((ds i) (r a)) (Φ b i_1)‖ ^ 2) / 2) = …
    simp only [T, sum_range_succ, sum_range_zero, δ_self, δ01, δ10]; ring
  --> ⊢ ∑ a ∈ range n, ∑ b ∈ range n, (… + (T a b + T b a) / 2) = ∑ a ∈ range n, ∑ b ∈ range n, ((SS (r a)) (r b) * ∑ t ∈ range 2, inner ℝ (Φ a t) (Φ b t) + …)
  · simp only [sum_add_distrib, ← sum_div]; /-> ⊢ ∑ x ∈ range n, ∑ x_1 ∈ range n, (SS (r x)) (r x_1) * ∑ t ∈ range 2, inner ℝ (Φ x t) (Φ x_1 t) + (∑ x ∈ range n, ∑ x_1 ∈ range n, T x x_1 + ∑ x ∈ range n, ∑ x_1 ∈ range n, T x_1 x) / 2 = ∑ x ∈ range n, ∑ x_1 ∈ range n, (SS (r x)) (r x_1) * ∑ t ∈ range 2, inner ℝ (Φ x t) (Φ x_1 t) + ∑ x ∈ range n, ∑ x_1 ∈ range n, ∑ t ∈ range 2, ∑ u ∈ range 2, ‖((ds u) (r x)) (Φ x_1 t)‖ ^ 2 -/ rw [sum_comm (f := fun a b => T b a), add_self_div_two]
include hχ in
lemma cost_le (r) : ∑ s ∈ range 2, inner ℝ (Oc n (fun a t => Ap M φ (χ a) s t S.Ψ) r) (Oc n (fun a t => Ap M φ (χ a) s t S.Ψ) r) ≤
    ∑ a ∈ range n, (∑ b ∈ range n, (∑ s ∈ range 2, ∑ t ∈ range 2, inner ℝ (Ap M φ (χ a) s t S.Ψ) (Ap M φ (χ b) s t S.Ψ)) * SS (r a) (r b) + 72 * g1 S.Ψ (r a) (r a)) := by
  refine (sle fun s _ => Oc_le _ r).trans ?_
  --> ⊢ ∑ i ∈ range 2, ∑ a ∈ range n, ∑ b ∈ range n, ((SS (r a)) (r b) * ∑ t ∈ range 2, inner ℝ (Ap M φ (χ a) i t S.Ψ) (Ap M φ (χ b) i t S.Ψ) + ∑ t ∈ range 2, ∑ u ∈ range 2, ‖((ds u) (r a)) (Ap M φ (χ b) i t S.Ψ)‖ ^ 2) ≤ …
  rw [sum_comm]; refine sle fun a _ => ?_
  --> a : ℕ;  x✝ : a < n
  --> ⊢ ∑ x ∈ range 2, ∑ b ∈ range n, ((SS (r a)) (r b) * ∑ t ∈ range 2, inner ℝ (Ap M φ (χ a) x t S.Ψ) (Ap M φ (χ b) x t S.Ψ) + ∑ t ∈ range 2, ∑ u ∈ range 2, ‖((ds u) (r a)) (Ap M φ (χ b) x t S.Ψ)‖ ^ 2) ≤ … + 72 * ((g1 S.Ψ) (r a)) (r a)
  rw [sum_comm]; simp only [sum_add_distrib]
  --> ⊢ ∑ x ∈ range n, ∑ x_1 ∈ range 2, (SS (r a)) (r x) * ∑ t ∈ range 2, inner ℝ (Ap M φ (χ a) x_1 t S.Ψ) (Ap M φ (χ x) x_1 t S.Ψ) + ∑ x ∈ range n, ∑ x_1 ∈ range 2, ∑ t ∈ range 2, ∑ u ∈ range 2, ‖((ds u) (r a)) (Ap M φ (χ x) x_1 t S.Ψ)‖ ^ 2 ≤ …
  refine add_le_add (sle fun b _ => by rw [← mul_sum, mul_comm]) ?_
  --> ⊢ … ≤ 72 * ((g1 S.Ψ) (r a)) (r a)
  have c : Cnt 10 S.Ψ := fun w => by simp (disch := omega) only [S.NΨ, δ_self]; /-> w : Fock  ⊢ 5 * 1 * inner ℝ w S.Ψ + 5 * 1 * inner ℝ w S.Ψ = 10 * inner ℝ w S.Ψ -/ ring
  have m (u) (hu : u < 2) : ∑ s ∈ range 2, ∑ t ∈ range 2, ∑ b ∈ range n, ‖ds u (r a) (Ap M φ (χ b) s t S.Ψ)‖ ^ 2 ≤ 72 * ‖ds u (r a) S.Ψ‖ ^ 2 := by
    have e (x s t) : ds u (r a) (Ap M φ x s t S.Ψ) = Ap M φ x s t (ds u (r a) S.Ψ) := by
      simp only [Ap, map_sum, map_smul, ds_ds u _ (r a) (φ _), map_neg, neg_neg]
    have c9 := c.d hu (r a)
    --> c9 : Cnt (10 - 1) (((ds u) (r a)) S.Ψ)
    simp only [e]
    --> ⊢ ∑ x ∈ range 2, ∑ x_1 ∈ range 2, ∑ x_2 ∈ range n, ‖Ap M φ (χ x_2) x x_1 (((ds u) (r a)) S.Ψ)‖ ^ 2 ≤ 72 * ‖((ds u) (r a)) S.Ψ‖ ^ 2
    refine (sle fun s hs => (sle fun t _ => Ap_le hχ s t _).trans (sum_comm.trans_le (sle fun p _ => (c9.d hs (φ p)).le S))).trans ?_
    --> ⊢ ∑ i ∈ range 2, ∑ i_1 ∈ range M, (10 - 1 - 1) * ‖((ds i) (φ i_1)) (((ds u) (r a)) S.Ψ)‖ ^ 2 ≤ 72 * ‖((ds u) (r a)) S.Ψ‖ ^ 2
    simp only [← mul_sum]; /-> ⊢ (10 - 1 - 1) * ∑ i ∈ range 2, ∑ i_1 ∈ range M, … ≤ 72 * ‖((ds u) (r a)) S.Ψ‖ ^ 2 -/ linarith [c9.le S]
  have a := m 0 (by omega); have b := m 1 (by omega)
  --> x✝ : a✝ < n
  --> m : ∀ u < 2, ∑ s ∈ range 2, ∑ t ∈ range 2, ∑ b ∈ range n, ‖((ds u) (r a✝)) (Ap M φ (χ b) s t S.Ψ)‖ ^ 2 ≤ 72 * ‖((ds u) (r a✝)) S.Ψ‖ ^ 2
  --> a : ∑ s ∈ range 2, ∑ t ∈ range 2, ∑ b ∈ range n, ‖((ds 0) (r a✝)) (Ap M φ (χ b) s t S.Ψ)‖ ^ 2 ≤ 72 * ‖((ds 0) (r a✝)) S.Ψ‖ ^ 2
  --> b : ∑ s ∈ range 2, ∑ t ∈ range 2, ∑ b ∈ range n, ‖((ds 1) (r a✝)) (Ap M φ (χ b) s t S.Ψ)‖ ^ 2 ≤ 72 * ‖((ds 1) (r a✝)) S.Ψ‖ ^ 2
  --> ⊢ ∑ x ∈ range n, ∑ x_1 ∈ range 2, ∑ t ∈ range 2, ∑ u ∈ range 2, ‖((ds u) (r a✝)) (Ap M φ (χ x) x_1 t S.Ψ)‖ ^ 2 ≤ 72 * ((g1 S.Ψ) (r a✝)) (r a✝)
  simp only [g1_eq, sum_range_succ, sum_range_zero, zero_add, sum_add_distrib, real_inner_self_eq_norm_sq] at a b ⊢; linarith
end
end W
end
end

-- Module Ext
def Ext.Facts : Prop :=
  ((Numerics.«ofL» = (0 : ℕ)) ∧ ((Numerics.«npL» ≤ Numerics.«nY») ∧ ((Numerics.«nW» ≤ Numerics.«nY») ∧ (∀ «a» : ℕ, «a» < Numerics.«nA» → (∀ «p» : ℕ, «p» < Numerics.«ML» → (∀ «q» : ℕ, «q» < Numerics.«ML» → ((Numerics.«chi» «a» «q» «p») = ((Numerics.«sn» (Numerics.«sg» «a»)) * … (the rest restates the numerics in Lean)
section
noncomputable section
namespace W
open Finset QM Numerics Real L
set_option maxHeartbeats 100000

def pf (x : ℕ → ℕ → ℝ) : Orb2 := ∑ p ∈ range ML, ∑ q ∈ range ML, x p q • tn (φ p) (φ q)
def Ge (a : ℕ) : Orb2 := lc nE (ec a) fun e => tn (gb (en (2 * e))) (gb (en (2 * e + 1)))
def Hx (a : ℕ) : Orb2 := (2 : ℝ) • Ge a + pf (V2 a)
lemma pf_f (l : Orb2 →ₗ[ℝ] ℝ) (x) : l (pf x) = tr ML x fun p q => l (tn (φ p) (φ q)) := by simp [pf, tr]
def xp (m : ℕ) := lc ML (Jo m) φ
def xr' (m : ℕ) : Orb := (1 / 2 : ℝ) • (gb m + xp m)
def xq (m : ℕ) := gb m - xp m
def gm (a m n : ℕ) := ∑ d ∈ range (nE * 2), δ (en d) m * (δ (en (fl d)) n * gd a d)
def rv (m a : ℕ) := lc nW (gm a m) xr'
lemma trc (B : Orb →ₗ[ℝ] Orb →ₗ[ℝ] ℝ) (n m) (A c d : ℕ → ℕ → ℝ) (b : ℕ → Orb) : tr n A (fun i j => B (lc m (c i) b) (lc m (d j) b)) =
    tr m (fun k l => ∑ i ∈ range n, c i k * ∑ j ∈ range n, d j l * A i j) fun k l => B (b k) (b l) := by
  simp only [lc_lc, tr, bil, mul_sum, sum_mul, sum_comm (s := range n) (t := range m)]; /-> ⊢ ∑ x ∈ range m, ∑ y ∈ range m, ∑ x_1 ∈ range n, ∑ x_2 ∈ range n, A x_1 x_2 * (c x_1 x * (B (b x)) (b y) * d x_2 y) = ∑ x ∈ range m, ∑ x_1 ∈ range m, ∑ x_2 ∈ range n, ∑ i ∈ range n, c x_2 x * (d i x_1 * A x_2 i) * (B (b x)) (b x_1) -/ sring
lemma tr_cg {n} {A B C D : ℕ → ℕ → ℝ} (h : ∀ i < n, ∀ j < n, A i j * B i j = C i j * D i j) : tr n A B = tr n C D :=
  sc fun i hi => sc (h i hi)
variable (P : Prim.Facts) (O : OrbL.Facts) (F : Ext.Facts)
include F
lemma en_lt {d} (h : d < nE * 2) : en d < nW ∧ en (fl d) < nW := ⟨(F.2.1 d h).1, (F.2.1 _ (by unfold fl; omega)).1⟩
lemma gm_sum (a) (f : ℕ → ℕ → ℝ) : tr nW (gm a) f = ∑ d ∈ range (nE * 2), gd a d * f (en d) (en (fl d)) := by
  simp only [tr, gm, sum_mul, sum_comm (t := range (nE * 2))]
  --> ⊢ ∑ y ∈ range (nE * 2), ∑ x ∈ range nW, ∑ x_1 ∈ range nW, δ (en y) x * (δ (en (fl y)) x_1 * gd a y) * f x x_1 = …
  exact sc fun d hd => by simp [δ, en_lt F hd]
lemma gm_col (a) {n} (hn : n < nW) (f : ℕ → ℝ) : ∑ m ∈ range nW, gm a m n * f m = ∑ k ∈ range (deg n), gd a (ei n k) * f (en (ei n k)) := by
  have := gm_sum F a fun m k => if k = n then f m else 0
  --> this : (tr nW (gm a) fun m k => if k = n then f m else 0) = ∑ d ∈ range (nE * 2), gd a d * if en (fl d) = n then f (en d) else 0
  simp only [tr, mul_ite, mul_zero, sum_ite_eq', mem_range, hn, if_true] at this
  --> this : ∑ x ∈ range nW, gm a x n * f x = ∑ x ∈ range (nE * 2), if en (fl x) = n then gd a x * f (en x) else 0
  rw [this, ← sum_filter]
  --> ⊢ ∑ a_1 ∈ range (nE * 2) with en (fl a_1) = n, gd a a_1 * f (en a_1) = …
  have A := F.2.1; have B := F.2.2.1 n hn
  --> A : ∀ d < nE * 2, en d < nW ∧ ep d < deg (en (fl d)) ∧ ei (en (fl d)) (ep d) = d
  --> B : ∀ k < deg n, ei n k < nE * 2 ∧ en (fl (ei n k)) = n ∧ ep (ei n k) = k
  refine sum_nbij' ep (ei n) ?_ ?_ ?_ ?_ ?_ <;> simp only [mem_filter, mem_range]
  --> ⊢ ∀ (a : ℕ), a < nE * 2 ∧ en (fl a) = n → ep a < deg n
  · rintro d ⟨h, rfl⟩; /-> d : ℕ;  h : d < nE * 2;  hn : en (fl d) < nW;  this : ∑ x ∈ range nW, gm a x (en (fl d)) * f x = ∑ x ∈ range (nE * 2), if en (fl x) = en (fl d) then gd a x * f (en x) else 0;  B : ∀ k < deg (en (fl d)), ei (en (fl d)) k < nE * 2 ∧ en (fl (ei (en (fl d)) k)) = en (fl d) ∧ ep (ei (en (fl d)) k) = k  ⊢ ep d < deg (en (fl d)) -/ exact (A d h).2.1
  --> ⊢ ∀ a < deg n, ei n a < nE * 2 ∧ en (fl (ei n a)) = n
  · exact fun k h => ⟨(B k h).1, (B k h).2.1⟩
  --> ⊢ ∀ (a : ℕ), a < nE * 2 ∧ en (fl a) = n → ei n (ep a) = a
  · rintro d ⟨h, rfl⟩; /-> d : ℕ;  h : d < nE * 2;  hn : en (fl d) < nW;  this : ∑ x ∈ range nW, gm a x (en (fl d)) * f x = ∑ x ∈ range (nE * 2), if en (fl x) = en (fl d) then gd a x * f (en x) else 0;  B : ∀ k < deg (en (fl d)), ei (en (fl d)) k < nE * 2 ∧ en (fl (ei (en (fl d)) k)) = en (fl d) ∧ ep (ei (en (fl d)) k) = k  ⊢ ei (en (fl d)) (ep d) = d -/ exact (A d h).2.2
  --> ⊢ ∀ a < deg n, ep (ei n a) = a
  · exact fun k h => (B k h).2.2
  --> ⊢ ∀ (a_1 : ℕ), a_1 < nE * 2 ∧ en (fl a_1) = n → gd a a_1 * f (en a_1) = gd a (ei n (ep a_1)) * f (en (ei n (ep a_1)))
  · rintro d ⟨h, rfl⟩; /-> d : ℕ;  h : d < nE * 2;  hn : en (fl d) < nW;  this : ∑ x ∈ range nW, gm a x (en (fl d)) * f x = ∑ x ∈ range (nE * 2), if en (fl x) = en (fl d) then gd a x * f (en x) else 0;  B : ∀ k < deg (en (fl d)), ei (en (fl d)) k < nE * 2 ∧ en (fl (ei (en (fl d)) k)) = en (fl d) ∧ ep (ei (en (fl d)) k) = k  ⊢ gd a d * f (en d) = gd a (ei (en (fl d)) (ep d)) * f (en (ei (en (fl d)) (ep d))) -/ rw [(A d h).2.2]
lemma Ge_split (a) (l : Orb2 →ₗ[ℝ] ℝ) (h : ∀ f g, l (tn g f) = sn (sg a) * l (tn f g)) :
    l (Hx a) = 2 * (∑ m ∈ range nW, l (tn (xq m) (rv m a)) + ∑ b ∈ range nA, Kk a b * l (pf (chi b))) := by
  have e1 : ∑ m ∈ range nW, l (tn (xq m) (rv m a)) = tr nW (gm a) fun m n => l (tn (xq m) (xr' n)) := by simp [rv, lc, tr]
  have e2 : tr nW (gm a) (fun m n => l (tn (xp m) (xp n))) = l (pf fun p q => ∑ n ∈ range nW, GJ a p n * Jo n q) := by
    rw [pf_f]; refine (trc (tn.compr₂ l) nW ML (gm a) Jo Jo φ).trans (tr_cg fun p _ q _ => ?_); congr 1
    --> p : ℕ;  x✝¹ : p < ML;  q : ℕ;  x✝ : q < ML
    --> ⊢ ∑ i ∈ range nW, Jo i p * ∑ j ∈ range nW, Jo j q * gm a i j = ∑ n ∈ range nW, GJ a p n * Jo n q
    simp only [mul_sum]; rw [sum_comm]; refine sc fun n hn => ?_
    --> n : ℕ;  hn : n < nW  ⊢ ∑ x ∈ range nW, Jo x p * (Jo n q * gm a x n) = GJ a p n * Jo n q
    rw [GJ, ← gm_col F a hn (Jo · p), sum_mul]; /-> ⊢ ∑ x ∈ range nW, Jo x p * (Jo n q * gm a x n) = ∑ i ∈ range nW, gm a i n * Jo i p * Jo n q -/ sring
  have e3 : l (pf (V2 a)) = 2 * ∑ b ∈ range nA, Kk a b * l (pf (chi b)) - l (pf fun p q => ∑ n ∈ range nW, GJ a p n * Jo n q) := by
    simp only [pf_f, tr, V2, sub_mul, sum_sub_distrib]; congr 1
    --> ⊢ ∑ x ∈ range ML, ∑ x_1 ∈ range ML, (∑ b ∈ range nA, 2 * Kk a b * chi b x x_1) * l ((tn (φ x)) (φ x_1)) = 2 * ∑ x ∈ range nA, Kk a x * ∑ x_1 ∈ range ML, ∑ x_2 ∈ range ML, chi x x_1 x_2 * l ((tn (φ x_1)) (φ x_2))
    simp only [mul_sum, sum_mul, sum_comm (t := range nA)]; /-> ⊢ ∑ y ∈ range nA, ∑ x ∈ range ML, ∑ x_1 ∈ range ML, 2 * Kk a y * chi y x x_1 * l ((tn (φ x)) (φ x_1)) = ∑ x ∈ range nA, ∑ x_1 ∈ range ML, ∑ i ∈ range ML, 2 * (Kk a x * (chi x x_1 i * l ((tn (φ x_1)) (φ i)))) -/ sring
  have e4 : 2 * l (Ge a) = 2 * tr nW (gm a) (fun m n => l (tn (xq m) (xr' n))) + tr nW (gm a) fun m n => l (tn (xp m) (xp n)) := by
    simp only [gm_sum F, sum_md, Ge, lc_f, s2, mul_sum, ← sum_add_distrib]; refine sc fun e _ => ?_
    --> e : ℕ;  x✝ : e < nE
    --> ⊢ 2 * (ec a e * l ((tn (gb (en (2 * e)))) (gb (en (2 * e + 1))))) = 2 * (gd a (md 0 e) * l ((tn (xq (en (md 0 e)))) (xr' (en (fl (md 0 e))))) + gd a (md 1 e) * l ((tn (xq (en (md 1 e)))) (xr' (en (fl (md 1 e)))))) + (gd a (md 0 e) * l ((tn (xp (en (md 0 e)))) (xp (en (fl (md 0 e))))) + gd a (md 1 e) * l ((tn (xp (en (md 1 e)))) (xp (en (fl (md 1 e))))))
    simp only [md, gd, add_zero, show fl (2 * e) = 2 * e + 1 by unfold fl; omega, show fl (2 * e + 1) = 2 * e by unfold fl; /-> ⊢ 2 * e + 1 + 1 - 2 * ((2 * e + 1) % 2) = 2 * e -/ omega,
      show (2 * e + 1) / 2 = e by omega]
    generalize en (2 * e) = i; generalize en (2 * e + 1) = j
    --> i j : ℕ
    --> ⊢ 2 * (ec a e * l ((tn (gb i)) (gb j))) = 2 * ((ec a (2 * e / 2) * if 2 * e % 2 = 0 then 1 else sn (sg a)) * l ((tn (xq i)) (xr' j)) + (ec a e * if (2 * e + 1) % 2 = 0 then 1 else sn (sg a)) * l ((tn (xq j)) (xr' i))) + ((ec a (2 * e / 2) * if 2 * e % 2 = 0 then 1 else sn (sg a)) * l ((tn (xp i)) (xp j)) + (ec a e * if (2 * e + 1) % 2 = 0 then 1 else sn (sg a)) * l ((tn (xp j)) (xp i)))
    rw [h (xr' i) (xq j), h (xp i) (xp j)]; unfold sn; by_cases z : sg a = 0 <;> simp [z, xq, xr'] <;> ring
  rw [Hx, map_add, map_smul, smul_eq_mul]; /-> ⊢ 2 * l (Ge a) + l (pf (V2 a)) = … -/ linarith
lemma rv_tr (B : Orb →ₗ[ℝ] Orb →ₗ[ℝ] ℝ) (a b) : tr nW Cm (fun m n => B (rv m a) (rv n b)) =
    tr nW (fun k l => ∑ i ∈ range nW, gm a i k * Yt b i l) fun k l => B (xr' k) (xr' l) :=
  (trc B nW nW Cm (gm a) (gm b) xr').trans (tr_cg fun k _ l hl => by simp only [gm_col F b hl, Yt])
include O
lemma φ_cz {p} (h : p < ML) : φ p = lc nY (cz p) gb := by
  ext x; rw [φ_eq O h, lc_ev, lc_ev, cut F.1.2.1 _ fun i h => by simp [cz, h]]
  --> x : Space  ⊢ ∑ i ∈ range npL, coL p i * (b i).f x = ∑ i ∈ range npL, cz p i * (gb i).f x
  exact sc fun i h => by simp [cz, h, b, F.1.1]
lemma xp_cz (m) : xp m = lc nY (Jm m) gb := (sc fun p hp => by rw [φ_cz O F hp]).trans (lc_comp ML nY (Jo m) cz gb)
lemma Lp_eq (B : Orb →ₗ[ℝ] Orb →ₗ[ℝ] ℝ) : tr nY Numerics.Lp (fun i j => B (gb i) (gb j)) = tr nY LL (fun i j => B (gb i) (gb j)) -
    tr ML K1 (fun p q => B (φ p) (φ q)) - 72 * tr nW Et fun m n => B (xr' m) (xr' n) := by
  let z (m k) := (δ m k + Jm m k) / 2
  have r (m) (h : m < nW) : xr' m = lc nY (z m) gb := by
    ext x; simp only [xr', xp_cz O F, Orb.smul_f, Orb.add_f, lc_ev, z]
    --> x : Space
    --> ⊢ 1 / 2 * ((gb m).f x + ∑ i ∈ range nY, Jm m i * (gb i).f x) = ∑ i ∈ range nY, (δ m i + Jm m i) / 2 * (gb i).f x
    rw [← sum_δ (h.trans_le F.1.2.2.1) fun i => (gb i).f x, ← sum_add_distrib, mul_sum]; /-> ⊢ ∑ i ∈ range nY, 1 / 2 * (δ m i * (gb i).f x + Jm m i * (gb i).f x) = … -/ sring
  have s (l) (f : ℕ → ℝ) : ∑ j ∈ range nW, z j l * f j = ((if l < nW then f l else 0) + if l < npL then ∑ j ∈ range nW, Jm j l * f j else 0) / 2 := by
    simp only [z, div_mul_eq_mul_div, ← sum_div, add_mul, sum_add_distrib]; congr 2
    --> ⊢ ∑ x ∈ range nW, δ x l * f x = if l < nW then f l else 0
    · simp [δ]
    --> ⊢ ∑ x ∈ range nW, Jm x l * f x = if l < npL then ∑ j ∈ range nW, Jm j l * f j else 0
    · split_ifs with h; rfl; /-> h : ¬l < npL  ⊢ ∑ x ∈ range nW, Jm x l * f x = 0 -/ simp [Jm, cz, h]
  rw [tr_cg (n := ML) fun p hp q hq => by rw [φ_cz O F hp, φ_cz O F hq], tr_cg (n := nW) fun p hp q hq => by rw [r p hp, r q hq], trc, trc]
  --> ⊢ … = (… - tr nY (fun k l => ∑ i ∈ range ML, cz i k * ∑ j ∈ range ML, cz j l * K1 i j) fun k l => (B (gb k)) (gb l)) - 72 * tr nY (fun k l => ∑ i ∈ range nW, z i k * ∑ j ∈ range nW, z j l * Et i j) fun k l => (B (gb k)) (gb l)
  simp only [s, tr, mul_sum (range nY), ← sum_sub_distrib]
  refine sc fun k _ => sc fun l _ => ?_
  --> k : ℕ;  x✝¹ : k < nY;  l : ℕ;  x✝ : l < nY
  --> ⊢ Numerics.Lp k l * (B (gb k)) (gb l) = LL k l * (B (gb k)) (gb l) - (∑ i ∈ range ML, …) * (B (gb k)) (gb l) - 72 * (((if k < nW then ((if l < nW then Et k l else 0) + if l < npL then ∑ j ∈ range nW, Jm j l * Et k j else 0) / 2 else 0) + if k < npL then ∑ j ∈ range nW, Jm j k * (((if l < nW then Et j l else 0) + if l < npL then ∑ j_1 ∈ range nW, Jm j_1 l * Et j j_1 else 0) / 2) else 0) / 2 * (B (gb k)) (gb l))
  simp only [Numerics.Lp, E1, ← mul_assoc (72 : ℝ), ← sub_mul]; congr 3
  --> ⊢ (if k < npL ∧ l < npL then ∑ p ∈ range ML, cz p k * K1c p l else 0) = ∑ i ∈ range ML, …
  split_ifs with h; /-> h : k < npL ∧ l < npL  ⊢ ∑ p ∈ range ML, cz p k * K1c p l = ∑ i ∈ range ML, cz i k * ∑ j ∈ range ML, cz j l * K1 i j -/ rfl
  --> h : ¬(k < npL ∧ l < npL)  ⊢ 0 = ∑ i ∈ range ML, cz i k * ∑ j ∈ range ML, cz j l * K1 i j
  rcases not_and_or.1 h with h | h <;> simp [cz, h]
lemma blk_pos (d : Orb →ₗ[ℝ] Fock) (o : ℕ → Fock) : 0 ≤ tr nY Numerics.Lp (fun i j => inner ℝ (d (gb i)) (d (gb j))) +
    (∑ m ∈ range nW, inner ℝ (o m) (d (xq m)) + tr nW Cm fun m n => inner ℝ (o m) (o n)) := by
  refine (psd_vec F.2.2.2.2.1 fun i => if i < nY then d (gb i) else o (i - nY)).trans_eq ?_
  --> ⊢ (tr (nY + nW) (fun i j => Blk i j) fun i j => inner ℝ (if i < nY then d (gb i) else o (i - nY)) (if j < nY then d (gb j) else o (j - nY))) = …
  simp only [tr]; rw [sum_range_add, ← sum_add_distrib (s := range nW)]; congr 1
  --> ⊢ ∑ x ∈ range nY, ∑ x_1 ∈ range (nY + nW), Blk x x_1 * inner ℝ (if x < nY then d (gb x) else o (x - nY)) (if x_1 < nY then d (gb x_1) else o (x_1 - nY)) = ∑ x ∈ range nY, ∑ x_1 ∈ range nY, Numerics.Lp x x_1 * inner ℝ (d (gb x)) (d (gb x_1))
  · refine sc fun i hi => ?_
    --> i : ℕ;  hi : i < nY
    --> ⊢ ∑ x ∈ range (nY + nW), Blk i x * inner ℝ (if i < nY then d (gb i) else o (i - nY)) … = ∑ x ∈ range nY, Numerics.Lp i x * inner ℝ (d (gb i)) (d (gb x))
    rw [sum_range_add, sum_eq_zero (s := range nW) (by simp [Blk, hi]), add_zero]; /-> ⊢ ∑ x ∈ range nY, … = … -/ exact sc fun j hj => by simp only [Blk, hi, hj, if_true]
  --> ⊢ ∑ x ∈ range nW, ∑ x_1 ∈ range (nY + nW), Blk (nY + x) x_1 * inner ℝ (if nY + x < nY then d (gb (nY + x)) else o (nY + x - nY)) (if x_1 < nY then d (gb x_1) else o (x_1 - nY)) = ∑ x ∈ range nW, (inner ℝ (o x) (d (xq x)) + ∑ x_1 ∈ range nW, Cm x x_1 * inner ℝ (o x) (o x_1))
  · refine sc fun m hm => ?_
    --> m : ℕ;  hm : m < nW
    --> ⊢ ∑ x ∈ range (nY + nW), Blk (nY + m) x * inner ℝ (if nY + m < nY then d (gb (nY + m)) else o (nY + m - nY)) (if x < nY then d (gb x) else o (x - nY)) = inner ℝ (o m) (d (xq m)) + ∑ x ∈ range nW, Cm m x * inner ℝ (o m) (o x)
    have n (m) : ¬nY + m < nY := by omega
    rw [sum_range_add]; congr 1
    --> ⊢ ∑ x ∈ range nY, … = inner ℝ (o m) (d (xq m))
    · rw [xq, xp_cz O F, map_sub, inner_sub_right, ← sum_δ (hm.trans_le F.1.2.2.1) fun i => inner ℝ (o m) (d (gb i))]
      --> ⊢ … = ∑ q ∈ range nY, δ m q * inner ℝ (o m) (d (gb q)) - inner ℝ (o m) (d (lc nY (Jm m) gb))
      simp only [lc, map_sum, map_smul, inner_sum, real_inner_smul_right, ← sum_sub_distrib, ← sub_mul]
      --> ⊢ … = ∑ x ∈ range nY, (δ m x - Jm m x) * inner ℝ (o m) (d (gb x))
      refine sc fun j hj => ?_
      --> j : ℕ;  hj : j < nY
      --> ⊢ Blk (nY + m) j * inner ℝ … (if j < nY then d (gb j) else o (j - nY)) = (δ m j - Jm m j) * inner ℝ (o m) (d (gb j))
      simp only [Blk, n, hj, if_true, if_false, Nat.add_sub_cancel_left, dl_eq]; split_ifs with h; rfl; /-> h : ¬j < npL  ⊢ (δ m j - 0) * inner ℝ (o m) (d (gb j)) = (δ m j - Jm m j) * inner ℝ (o m) (d (gb j)) -/ simp [Jm, cz, h]
    --> ⊢ ∑ x ∈ range nW, Blk (nY + m) (nY + x) * inner ℝ … (if nY + x < nY then d (gb (nY + x)) else o (nY + x - nY)) = …
    · simp only [Blk, n, if_false, Nat.add_sub_cancel_left]
include P
lemma Sr_eq {m n} (hm : m < nW) (hn : n < nW) : SS (xr' m) (xr' n) = Sr m n := by
  have w := F.1.2.2.1
  --> w : nW ≤ nY
  have q (m n) (hm : m < nW) : Sq m n = SS (gb m) (xp n) + SS (xp m) (xp n) / 2 := by
    rw [show xp n = lc ML (Jo n) φ from rfl, lc_f, lc_f, sum_div, ← sum_add_distrib]; refine sc fun p hp => ?_
    --> p : ℕ;  hp : p < ML  ⊢ Jo n p * Xo m p = Jo n p * (SS (gb m)) (φ p) + Jo n p * (SS (xp m)) (φ p) / 2
    rw [Xo, mul_add, mul_div_assoc]; congr 2
    --> ⊢ ∑ j ∈ range npL, coL p j * ov m j = (SS (gb m)) (φ p)
    · rw [φ_eq O hp, lc_f]; /-> ⊢ ∑ j ∈ range npL, coL p j * ov m j = ∑ i ∈ range npL, coL p i * (SS (gb m)) (b i) -/ exact sc fun j hj => by rw [b, SS_gb (ea_pos P (by omega)) (pos O hj), F.1.1, zero_add]
    --> ⊢ Jo m p / 2 = (SS (xp m)) (φ p) / 2
    · rw [xp, lc_l, sc fun q hq => by rw [orth P O q hq p hp]]; /-> ⊢ Jo m p / 2 = (∑ i ∈ range ML, Jo m i * δ i p) / 2 -/ simp [δ, hp]
  rw [Sr, q m n hm, q n m hn, ← SS_gb (ea_pos P (by omega)) (ea_pos P (by omega)), SS_comm (gb n), SS_comm (xp n)]; simp [xr']; /-> ⊢ 2⁻¹ * (2⁻¹ * (SS (gb m)) (gb n) + 2⁻¹ * (SS (gb m)) (xp n)) + 2⁻¹ * (2⁻¹ * (SS (xp m)) (gb n) + 2⁻¹ * (SS (xp m)) (xp n)) = ((SS (gb m)) (gb n) + ((SS (gb m)) (xp n) + (SS (xp m)) (xp n) / 2) + ((SS (xp m)) (gb n) + (SS (xp m)) (xp n) / 2)) / 4 -/ ring
set_option maxHeartbeats 400000 in
lemma ext_le (S : Sys ML φ) (G : Orb2 →ₗ[ℝ] Orb2 →ₗ[ℝ] ℝ) (hG : ∀ a b c d, G (tn a b) (tn c d) =
    ∑ s ∈ range 2, ∑ t ∈ range 2, inner ℝ (ds t b (ds s a S.Ψ)) (ds t d (ds s c S.Ψ))) :
    tr ML K1 (γ S.toCar) ≤ tr nY LL (fun i j => g1 S.Ψ (gb i) (gb j)) + (∑ a ∈ range nA, G (Hx a) (pf (chi a))) / 2 := by
  let Φ (s a t) := Ap ML φ (chi a) s t S.Ψ
  let GG (a b) := ∑ s ∈ range 2, ∑ t ∈ range 2, inner ℝ (Φ s a t) (Φ s b t)
  have g (a u v) : G (tn u v) (pf (chi a)) = ∑ s ∈ range 2, ∑ t ∈ range 2, inner ℝ (Φ s a t) (ds t v (ds s u S.Ψ)) := by
    simp only [real_inner_comm _ (Φ _ _ _)]
    --> ⊢ (G ((tn u) v)) (pf (chi a)) = ∑ x ∈ range 2, ∑ x_1 ∈ range 2, inner ℝ (((ds x_1) v) (((ds x) u) S.Ψ)) (Φ x a x_1)
    simp only [pf_f, tr, hG, Φ, Ap, inner_sum, real_inner_smul_right, mul_sum, sum_comm (s := range 2) (t := range ML)]
  have gg (a b) : G (pf (chi b)) (pf (chi a)) = GG a b := by
    rw [← G.flip_apply, pf_f]; simp only [LinearMap.flip_apply, g, GG, show ∀ s t, Φ s b t = Ap ML φ (chi b) s t S.Ψ from fun _ _ => rfl]
    --> ⊢ (tr ML (chi b) fun p q => ∑ s ∈ range 2, ∑ t ∈ range 2, inner ℝ (Φ s a t) (((ds t) (φ q)) (((ds s) (φ p)) S.Ψ))) = ∑ x ∈ range 2, ∑ x_1 ∈ range 2, inner ℝ (Φ x a x_1) (Ap ML φ (chi b) x x_1 S.Ψ)
    simp only [tr, Ap, inner_sum, real_inner_smul_right, mul_sum, sum_comm (s := range 2) (t := range ML)]
  have sp (a) (ha : a < nA) := Ge_split F a (G.flip (pf (chi a))) fun u v => by
    --> a : ℕ;  ha : a < nA;  u v : Orb
    --> ⊢ (G.flip (pf (chi a))) ((tn v) u) = sn (sg a) * (G.flip (pf (chi a))) ((tn u) v)
    simp only [LinearMap.flip_apply, pf_f, tr, mul_sum]; rw [sum_comm]; refine sc fun p hp => sc fun q hq => ?_
    --> p : ℕ;  hp : p < ML;  q : ℕ;  hq : q < ML
    --> ⊢ chi a q p * (G ((tn v) u)) ((tn (φ q)) (φ p)) = sn (sg a) * (chi a p q * (G ((tn u) v)) ((tn (φ p)) (φ q)))
    rw [F.1.2.2.2 a ha p hp q hq, mul_assoc, hG, hG, sum_comm]; congr 2
    --> ⊢ ∑ y ∈ range 2, ∑ x ∈ range 2, inner ℝ (((ds y) u) (((ds x) v) S.Ψ)) (((ds y) (φ p)) (((ds x) (φ q)) S.Ψ)) = ∑ s ∈ range 2, ∑ t ∈ range 2, inner ℝ (((ds t) v) (((ds s) u) S.Ψ)) (((ds t) (φ q)) (((ds s) (φ p)) S.Ψ))
    exact sc fun s _ => sc fun t _ => by rw [ds_ds, ds_ds _ _ (φ p), inner_neg_neg]
  --> sp : ∀ a < nA, (G.flip (pf (chi a))) (Hx a) = 2 * (∑ m ∈ range nW, (G.flip (pf (chi a))) ((tn (xq m)) (rv m a)) + ∑ b ∈ range nA, Kk a b * (G.flip (pf (chi a))) (pf (chi b)))
  simp only [LinearMap.flip_apply, gg] at sp
  --> sp : ∀ a < nA, (G (Hx a)) (pf (chi a)) = 2 * (∑ m ∈ range nW, (G ((tn (xq m)) (rv m a))) (pf (chi a)) + ∑ x ∈ range nA, Kk a x * GG a x)
  rw [sc sp, ← mul_sum, mul_div_cancel_left₀ _ two_ne_zero, sum_add_distrib]
  --> ⊢ tr ML K1 (γ S.toCar) ≤ … + (∑ x ∈ range nA, ∑ m ∈ range nW, (G ((tn (xq m)) (rv m x))) (pf (chi x)) + ∑ x ∈ range nA, ∑ x_1 ∈ range nA, Kk x x_1 * GG x x_1)
  let o (s m) := Oc nA (Φ s) (rv m)
  have e1 : ∑ a ∈ range nA, ∑ m ∈ range nW, G (tn (xq m) (rv m a)) (pf (chi a)) = ∑ s ∈ range 2, ∑ m ∈ range nW, inner ℝ (o s m) (dv s S.Ψ (xq m)) := by
    simp only [g, o, Oc_eq, sum_inner, cr_adj, sum_comm (s := range nA)]; rw [sum_comm]; /-> ⊢ ∑ y ∈ range 2, ∑ x ∈ range nW, ∑ y_1 ∈ range 2, ∑ x_1 ∈ range nA, inner ℝ (Φ y x_1 y_1) (((ds y_1) (rv x x_1)) (((ds y) (xq x)) S.Ψ)) = ∑ x ∈ range 2, ∑ x_1 ∈ range nW, ∑ x_2 ∈ range 2, ∑ x_3 ∈ range nA, inner ℝ (Φ x x_3 x_2) (((ds x_2) (rv x_1 x_3)) ((dv x S.Ψ) (xq x_1))) -/ rfl
  obtain ⟨B, hB⟩ : ∃ B : (ℕ → Orb) →ₗ[ℝ] (ℕ → Orb) →ₗ[ℝ] ℝ, ∀ r r', B r r' = ∑ a ∈ range nA, (∑ b ∈ range nA, GG a b * SS (r a) (r' b) + 72 * g1 S.Ψ (r a) (r' a)) -
      ∑ s ∈ range 2, inner ℝ (Oc nA (Φ s) r) (Oc nA (Φ s) r') :=
    ⟨∑ a ∈ range nA, (∑ b ∈ range nA, GG a b • SS.compl₁₂ (.proj a) (.proj b) + (72 : ℝ) • (g1 S.Ψ).compl₁₂ (.proj a) (.proj a)) -
      ∑ s ∈ range 2, (innerₗ Fock).compl₁₂ (Oc nA (Φ s)) (Oc nA (Φ s)), fun _ _ => by
        --> x✝¹ x✝ : ℕ → Orb
        --> ⊢ ((∑ a ∈ range nA, (∑ b ∈ range nA, GG a b • SS.compl₁₂ (LinearMap.proj a) (LinearMap.proj b) + 72 • (g1 S.Ψ).compl₁₂ (LinearMap.proj a) (LinearMap.proj a)) - ∑ s ∈ range 2, (innerₗ Fock).compl₁₂ (Oc nA (Φ s)) (Oc nA (Φ s))) x✝¹) x✝ = ∑ a ∈ range nA, (∑ b ∈ range nA, GG a b * (SS (x✝¹ a)) (x✝ b) + 72 * ((g1 S.Ψ) (x✝¹ a)) (x✝ a)) - ∑ s ∈ range 2, inner ℝ ((Oc nA (Φ s)) x✝¹) ((Oc nA (Φ s)) x✝)
        simp only [LinearMap.sub_apply, LinearMap.sum_apply, LinearMap.add_apply]; /-> ⊢ ∑ x ∈ range nA, (∑ d ∈ range nA, ((GG x d • SS.compl₁₂ (LinearMap.proj x) (LinearMap.proj d)) x✝¹) x✝ + ((72 • (g1 S.Ψ).compl₁₂ (LinearMap.proj x) (LinearMap.proj x)) x✝¹) x✝) - ∑ d ∈ range 2, (((innerₗ Fock).compl₁₂ (Oc nA (Φ d)) (Oc nA (Φ d))) x✝¹) x✝ = … -/ rfl⟩
  have c := psd_trace (A := fun m n => B (rv m) (rv n)) (B := Cm) (fun x => le_of_le_of_eq
    (by rw [hB]; exact sub_nonneg.2 (cost_le S F.2.2.2.1.2 _)) (lc_quad B nW x rv rv)) F.2.2.2.1.1 fun i _ j _ => by simp only [Cm, max_comm, min_comm]
  --> c : 0 ≤ ∑ i ∈ range nW, ∑ j ∈ range nW, (B (rv i)) (rv j) * Cm i j
  have e2 : ∑ i ∈ range nW, ∑ j ∈ range nW, B (rv i) (rv j) * Cm i j = ∑ a ∈ range nA, ∑ b ∈ range nA, tr nW Cm (fun m n => SS (rv m a) (rv n b)) * GG a b +
      72 * ∑ a ∈ range nA, tr nW Cm (fun m n => g1 S.Ψ (rv m a) (rv n a)) - ∑ s ∈ range 2, tr nW Cm fun m n => inner ℝ (o s m) (o s n) := by
    simp only [hB, tr, o, sub_mul, add_mul, sum_sub_distrib, sum_add_distrib, sum_mul, mul_sum, sum_comm (s := range nW) (t := range nA), sum_comm (s := range nW) (t := range 2)]
    refine congrArg₂ (· - ·) (congrArg₂ (· + ·) ?_ ?_) ?_
    --> ⊢ ∑ x ∈ range nA, ∑ y ∈ range nA, ∑ x_1 ∈ range nW, ∑ x_2 ∈ range nW, GG x y * (SS (rv x_1 x)) (rv x_2 y) * Cm x_1 x_2 = ∑ x ∈ range nA, ∑ x_1 ∈ range nA, ∑ x_2 ∈ range nW, ∑ i ∈ range nW, Cm x_2 i * (SS (rv x_2 x)) (rv i x_1) * GG x x_1
    · exact sc fun _ _ => sc fun _ _ => sc fun _ _ => sc fun _ _ => by ring
    --> ⊢ ∑ y ∈ range nA, ∑ x ∈ range nW, ∑ x_1 ∈ range nW, 72 * ((g1 S.Ψ) (rv x y)) (rv x_1 y) * Cm x x_1 = ∑ x ∈ range nA, ∑ x_1 ∈ range nW, ∑ i ∈ range nW, 72 * (Cm x_1 i * ((g1 S.Ψ) (rv x_1 x)) (rv i x))
    · exact sc fun _ _ => sc fun _ _ => sc fun _ _ => by ring
    --> ⊢ ∑ y ∈ range 2, ∑ x ∈ range nW, ∑ x_1 ∈ range nW, inner ℝ ((Oc nA (Φ y)) (rv x)) ((Oc nA (Φ y)) (rv x_1)) * Cm x x_1 = ∑ s ∈ range 2, ∑ x ∈ range nW, ∑ x_1 ∈ range nW, Cm x x_1 * inner ℝ ((Oc nA (Φ s)) (rv x)) ((Oc nA (Φ s)) (rv x_1))
    · exact sc fun _ _ => sc fun _ _ => sc fun _ _ => by ring
  have e3 (a b) : tr nW Cm (fun m n => SS (rv m a) (rv n b)) = Kk a b := by
    rw [rv_tr F]; refine .trans ?_ (gm_sum F a fun i j => ∑ n ∈ range nW, Yt b i n * Sr j n)
    --> ⊢ (tr nW (fun k l => ∑ i ∈ range nW, gm a i k * Yt b i l) fun k l => (SS (xr' k)) (xr' l)) = tr nW (gm a) fun i j => ∑ n ∈ range nW, Yt b i n * Sr j n
    simp only [tr, sum_mul, mul_sum]; rw [rot3, rot3]; /-> ⊢ ∑ q ∈ range nW, ∑ r ∈ range nW, ∑ p ∈ range nW, gm a q r * Yt b q p * (SS (xr' r)) (xr' p) = ∑ x ∈ range nW, ∑ x_1 ∈ range nW, ∑ i ∈ range nW, gm a x x_1 * (Yt b x i * Sr x_1 i) -/ exact sc fun _ _ => sc fun m hm => sc fun n hn => by rw [Sr_eq P O F hm hn, mul_assoc]
  have e4 : ∑ a ∈ range nA, tr nW Cm (fun m n => g1 S.Ψ (rv m a) (rv n a)) = tr nW Et fun m n => g1 S.Ψ (xr' m) (xr' n) := by
    simp only [rv_tr F]; simp only [tr, sum_comm (s := range nA), ← sum_mul]; refine sc fun m hm => sc fun n _ => ?_
    --> m : ℕ;  hm : m < nW;  n : ℕ;  x✝ : n < nW
    --> ⊢ (∑ y ∈ range nW, ∑ x ∈ range nA, gm x y m * Yt x y n) * ((g1 S.Ψ) (xr' m)) (xr' n) = Et m n * ((g1 S.Ψ) (xr' m)) (xr' n)
    congr 1; rw [sum_comm]; simp only [gm_col F _ hm, Et]; split_ifs with h; simp [Yt, h]; /-> h : ¬deg n = 0  ⊢ ∑ x ∈ range nA, ∑ k ∈ range (deg m), gd x (ei m k) * Yt x (en (ei m k)) n = ∑ x ∈ range nA, ∑ k ∈ range (deg m), gd x (ei m k) * Yt x (en (ei m k)) n -/ rfl
  have e5 : tr ML K1 (γ S.toCar) = tr ML K1 fun p q => g1 S.Ψ (φ p) (φ q) := tr_cg fun p hp q hq => by
    --> p : ℕ;  hp : p < ML;  q : ℕ;  hq : q < ML  ⊢ K1 p q * γ S.toCar p q = K1 p q * ((g1 S.Ψ) (φ p)) (φ q)
    rw [g1_eq]; congr 1; /-> ⊢ γ S.toCar p q = ∑ s ∈ range 2, inner ℝ (((ds s) (φ p)) S.Ψ) (((ds s) (φ q)) S.Ψ) -/ exact sc fun s hs => by rw [Car.γ, S.ad s hs p hp, S.ad s hs q hq]
  have e6 : tr nY Numerics.Lp (fun i j => g1 S.Ψ (gb i) (gb j)) = ∑ s ∈ range 2, tr nY Numerics.Lp fun i j => inner ℝ (dv s S.Ψ (gb i)) (dv s S.Ψ (gb j)) := by
    simp only [tr, g1_eq, s2, mul_add, sum_add_distrib, dv, LinearMap.flip_apply]
  have p := sum_nonneg fun s (_ : s ∈ range 2) => blk_pos O F (dv s S.Ψ) (o s)
  --> p : 0 ≤ ∑ i ∈ range 2, ((tr nY Numerics.Lp fun i_1 j => inner ℝ ((dv i S.Ψ) (gb i_1)) ((dv i S.Ψ) (gb j))) + (∑ m ∈ range nW, inner ℝ (o i m) ((dv i S.Ψ) (xq m)) + tr nW Cm fun m n => inner ℝ (o i m) (o i n)))
  simp only [sum_add_distrib] at p; simp only [e3, e4] at e2
  --> p : 0 ≤ (∑ x ∈ range 2, tr nY Numerics.Lp fun i j => inner ℝ ((dv x S.Ψ) (gb i)) ((dv x S.Ψ) (gb j))) + (∑ x ∈ range 2, ∑ m ∈ range nW, inner ℝ (o x m) ((dv x S.Ψ) (xq m)) + ∑ x ∈ range 2, tr nW Cm fun m n => inner ℝ (o x m) (o x n))
  --> e2 : … = (∑ x ∈ range nA, ∑ x_1 ∈ range nA, Kk x x_1 * GG x x_1 + 72 * tr nW Et fun m n => ((g1 S.Ψ) (xr' m)) (xr' n)) - …
  linarith [Lp_eq O F (g1 S.Ψ)]
end W
end
end

-- Module Pb
def Pb.Facts : Prop :=
  ((Numerics.«nA0» ≤ Numerics.«nA») ∧ ((∀ «e» : ℕ, «e» < Numerics.«nE» → (((Numerics.«eg» «e») < (6 : ℕ)) ∧ ((Numerics.«er» (Numerics.«eo» «e»)) = (Numerics.«pe» (Numerics.«eg» «e») ((2 : ℕ) * «e»))))) ∧ (∀ «g» : ℕ, «g» < (6 : ℕ) → (∀ «d» : ℕ, «d» < (Numerics.«nE» * (2 : ℕ)) … (the rest restates the numerics in Lean)
section
noncomputable section
namespace W
open Finset QM Numerics Real L
set_option maxHeartbeats 100000

def OS (s : ℕ) := Os ω (ω_slow.comp (by fun_prop)).weight (sn s)
lemma ω_ev (x y) : ω (x - y) = ω (y - x) := by simp only [ω, norm_sub_rev]
lemma OS_comm (s u v) : OS s u v = OS s v u := by rw [OS, Os_eq, Os_eq, P2_comm, P2_comm _ _ u, P2_sw ω_ev]
lemma OS_tn (s a b c d) : OS s (tn a b) (tn c d) = (OO (mu a c) (mu b d) + sn s * OO (mu a d) (mu b c)) / 2 := by
  rw [OS, Os_eq, sw_tn, P2_tn _ _ ω_slow.weight, P2_tn _ _ ω_slow.weight]; /-> ⊢ (((II ω ⋯) ((mu a) c)) ((mu b) d) + sn s * ((II ω ⋯) ((mu a) d)) ((mu b) c)) / 2 = … -/ rfl
def hE (s m : ℕ) : Orb2 := tn (φ (hp s m)) (φ (hq s m))
def hH (s m : ℕ) : Orb2 := hE s m + hb s m • hE s (ho s m)
def fold0 (s : ℕ) (f : ℕ → ℕ → ℝ) (m : ℕ) := hw s m * (f (hp s m) (hq s m) + sn s * f (hq s m) (hp s m))
def fold1 (s : ℕ) (f : ℕ → ℕ → ℝ) (m : ℕ) := (fold0 s f m + hb s m * fold0 s f (ho s m)) / (1 + hb s m ^ 2)
lemma tri_rng (f : ℕ → ℕ → ℝ) (h : ∀ i j, f i j = f j i) (n) :
    ∑ i ∈ range n, (2 * ∑ j ∈ range i, f i j + f i i) = ∑ i ∈ range n, ∑ j ∈ range n, f i j := …  -- left out, as it's much like another proof
variable (F : Pb.Facts) {s : ℕ} (hs : s < 2)
include F hs
lemma fold_eq {l : Orb2 →ₗ[ℝ] ℝ} (h : ∀ u, l (sw u) = sn s * l u) (f) : l (pf f) = ∑ m ∈ range (hn s), fold1 s f m * l (hH s m) := by
  have A := F.2.2.1 s hs
  --> A : ∀ m < hn s, hp s m < ML ∧ hq s m < ML ∧ ho s m < hn s ∧ ho s (ho s m) = m ∧ hb s (ho s m) = -hb s m
  have k (u v) : l (tn v u) = sn s * l (tn u v) := by rw [← h, sw_tn]
  have c (g : ℕ → ℕ → ℝ) : tr ML (hcnt s) g = ∑ m ∈ range (hn s), hw s m * g (hp s m) (hq s m) := by
    simp only [tr, hcnt, sum_mul, sum_comm (t := range (hn s))]; /-> ⊢ ∑ y ∈ range (hn s), ∑ x ∈ range ML, ∑ x_1 ∈ range ML, (if hp s y = x ∧ hq s y = x_1 then hw s y else 0) * g x x_1 = … -/ exact sc fun m hm => by simp [ite_and, A m hm]
  have e : l (pf f) = ∑ m ∈ range (hn s), fold0 s f m * l (hE s m) := by
    trans tr ML (hcnt s) (fun p q => f p q * l (tn (φ p) (φ q))) + tr ML (hcnt s) fun p q => f q p * l (tn (φ q) (φ p))
    --> ⊢ l (pf f) = (tr ML (hcnt s) fun p q => f p q * l ((tn (φ p)) (φ q))) + tr ML (hcnt s) fun p q => f q p * l ((tn (φ q)) (φ p))
    · rw [pf_f, tr, tr, tr]; nth_rw 3 [sum_comm]; simp only [← sum_add_distrib, ← add_mul]
      --> ⊢ ∑ i ∈ range ML, ∑ j ∈ range ML, f i j * l ((tn (φ i)) (φ j)) = ∑ x ∈ range ML, ∑ x_1 ∈ range ML, (hcnt s x x_1 + hcnt s x_1 x) * (f x x_1 * l ((tn (φ x)) (φ x_1)))
      refine sc fun p hp => sc fun q hq => ?_
      --> p : ℕ;  hp : p < ML;  q : ℕ;  hq : q < ML
      --> ⊢ f p q * l ((tn (φ p)) (φ q)) = (hcnt s p q + hcnt s q p) * (f p q * l ((tn (φ p)) (φ q)))
      rcases F.2.1 s hs p hp q hq with ⟨rfl, rfl⟩ | e
      --> hs : 1 < 2;  h : ∀ (u : Orb2), l (sw u) = sn 1 * l u
      --> A : ∀ m < hn 1, Numerics.hp 1 m < ML ∧ Numerics.hq 1 m < ML ∧ ho 1 m < hn 1 ∧ ho 1 (ho 1 m) = m ∧ hb 1 (ho 1 m) = -hb 1 m
      --> k : ∀ (u v : Orb), l ((tn v) u) = sn 1 * l ((tn u) v)
      --> c : ∀ (g : ℕ → ℕ → ℝ), tr ML (hcnt 1) g = ∑ m ∈ range (hn 1), hw 1 m * g (Numerics.hp 1 m) (Numerics.hq 1 m)
      --> hq : p < ML
      --> ⊢ f p p * l ((tn (φ p)) (φ p)) = (hcnt 1 p p + hcnt 1 p p) * (f p p * l ((tn (φ p)) (φ p)))
      · have := k (φ p) (φ p); simp [sn] at this; /-> this : l ((tn (φ p)) (φ p)) = -l ((tn (φ p)) (φ p)) -/ simp [show l (tn (φ p) (φ p)) = 0 by linarith]
      --> e : hcnt s p q + hcnt s q p = 1
      · rw [e, one_mul]
    --> ⊢ ((tr ML (hcnt s) fun p q => f p q * l ((tn (φ p)) (φ q))) + tr ML (hcnt s) fun p q => f q p * l ((tn (φ q)) (φ p))) = …
    · rw [c, c, ← sum_add_distrib]; /-> ⊢ ∑ x ∈ range (hn s), (hw s x * (f (hp s x) (hq s x) * l ((tn (φ (hp s x))) (φ (hq s x)))) + hw s x * (f (hq s x) (hp s x) * l ((tn (φ (hq s x))) (φ (hp s x))))) = … -/ exact sc fun m _ => by rw [k (φ (hp s m)) (φ (hq s m)), fold0, hE]; /-> m : ℕ;  x✝ : m < hn s  ⊢ hw s m * (f (hp s m) (hq s m) * l ((tn (φ (hp s m))) (φ (hq s m)))) + hw s m * (f (hq s m) (hp s m) * (sn s * l ((tn (φ (hp s m))) (φ (hq s m))))) = hw s m * (f (hp s m) (hq s m) + sn s * f (hq s m) (hp s m)) * l ((tn (φ (hp s m))) (φ (hq s m))) -/ ring
  have i := sum_inj (V := ℝ) (ho s) (fun m h => (A m h).2.2.1) fun i hi j hj e => by rw [← (A i hi).2.2.2.1, e, (A j hj).2.2.2.1]
  --> i : ∀ (f : ℕ → ℝ), ∑ i ∈ range (hn s), f (ho s i) = ∑ i ∈ range (hn s), f i
  have a := i fun m => fold0 s f m * l (hE s m); have b := i fun m => fold1 s f m * l (hH s m)
  --> a : ∑ i ∈ range (hn s), fold0 s f (ho s i) * l (hE s (ho s i)) = ∑ i ∈ range (hn s), fold0 s f i * l (hE s i)
  --> b : ∑ i ∈ range (hn s), fold1 s f (ho s i) * l (hH s (ho s i)) = ∑ i ∈ range (hn s), fold1 s f i * l (hH s i)
  rw [e]; apply mul_left_cancel₀ (two_ne_zero (α := ℝ)); rw [two_mul, two_mul]
  --> ⊢ ∑ m ∈ range (hn s), fold0 s f m * l (hE s m) + ∑ m ∈ range (hn s), fold0 s f m * l (hE s m) = … + ∑ m ∈ range (hn s), fold1 s f m * l (hH s m)
  nth_rw 1 [← a, ← b]; simp only [← sum_add_distrib]; refine sc fun m hm => ?_
  --> m : ℕ;  hm : m < hn s
  --> ⊢ fold0 s f (ho s m) * l (hE s (ho s m)) + fold0 s f m * l (hE s m) = fold1 s f (ho s m) * l (hH s (ho s m)) + fold1 s f m * l (hH s m)
  simp only [fold1, hH, (A m hm).2.2.2, map_add, map_smul, smul_eq_mul, neg_sq]; field_simp; /-> ⊢ (… + fold0 s f m * l (hE s m)) * (1 + hb s m ^ 2) = (fold0 s f (ho s m) + -(fold0 s f m * hb s m)) * (l (hE s (ho s m)) + -(l (hE s m) * hb s m)) + (fold0 s f m + fold0 s f (ho s m) * hb s m) * (l (hE s m) + l (hE s (ho s m)) * hb s m) -/ ring
omit F hs in
lemma Fv_row {i} (hi : i < hn s) (f : ℕ → ℝ) : ∑ k ∈ range (hn s), Fv s i k * f k = ∑ k ∈ range (i + 1 - hl s i), Fd (hf s i + k) * f (hl s i + k) := by
  rw [band (n := hn s) (lo := hl s i) (len := i + 1 - hl s i) _ (by omega) fun k _ z => by rw [Fv, if_neg (by omega), zero_mul]]
  --> ⊢ ∑ k ∈ range (i + 1 - hl s i), Fv s i (hl s i + k) * f (hl s i + k) = …
  exact sc fun k hk => by rw [Fv, if_pos (by omega), Nat.add_sub_cancel_left]
lemma Fv_sup {i} (hi : i < hn s) (k) : Fv s i k = 0 ∨ hl s i ≤ k ∧ k ≤ i ∧ hl s k = hl s i ∧ i < hh s k := by
  unfold Fv; split_ifs with h
  --> h : hl s i ≤ k ∧ k ≤ i
  --> ⊢ Fd (hf s i + (k - hl s i)) = 0 ∨ hl s i ≤ k ∧ k ≤ i ∧ hl s k = hl s i ∧ i < hh s k
  · have := (F.2.2.2.1 s hs i hi).2 k (by omega); right; /-> this : k < hl s i ∨ hl s k = hl s i ∧ i < hh s k  ⊢ hl s i ≤ k ∧ k ≤ i ∧ hl s k = hl s i ∧ i < hh s k -/ omega
  --> h : ¬(hl s i ≤ k ∧ k ≤ i)  ⊢ 0 = 0 ∨ hl s i ≤ k ∧ k ≤ i ∧ hl s k = hl s i ∧ i < hh s k
  · simp
lemma Fv_col {m} (hm : m < hn s) (f : ℕ → ℝ) : ∑ i ∈ range (hn s), Fv s i m * f i = ∑ k ∈ range (hh s m - m), Fv s (m + k) m * f (m + k) :=
  band _ (by have := (F.2.2.2.1 s hs m hm).1; omega) fun i hi z => by rw [(Fv_sup F hs hi m).resolve_right (by omega), zero_mul]
lemma Xv_eq {m n} (hm : m < hn s) (h : n ≤ m) : Xv s m n = ∑ i ∈ range (hn s), Fv s i m * Fv s i n := by
  obtain ⟨a, b⟩ := F.2.2.2.1 s hs m hm
  --> a : hh s m ≤ hn s;  b : ∀ k < m + 1, k < hl s m ∨ hl s k = hl s m ∧ m < hh s k
  simp only [Xv]; split_ifs with k
  --> k : hl s m ≤ n  ⊢ ∑ k ∈ range (hh s m - m), FT s m (m - hl s m + k) * FT s n (m - hl s m + k) = …
  · have b := b n (by omega)
    --> b : n < hl s m ∨ hl s n = hl s m ∧ m < hh s n
    rw [Fv_col F hs hm]; refine sc fun i hi => ?_
    --> i : ℕ;  hi : i < hh s m - m
    --> ⊢ FT s m (m - hl s m + i) * FT s n (m - hl s m + i) = Fv s (m + i) m * Fv s (m + i) n
    rw [FT, FT, if_pos (by omega), if_pos (by omega)]; /-> ⊢ Fv s (hl s m + (m - hl s m + i)) m * Fv s (hl s n + (m - hl s m + i)) n = Fv s (m + i) m * Fv s (m + i) n -/ congr 2 <;> omega
  --> k : ¬hl s m ≤ n  ⊢ 0 = ∑ i ∈ range (hn s), Fv s i m * Fv s i n
  · symm; refine sum_eq_zero fun i hi => ?_
    --> i : ℕ;  hi : i ∈ range (hn s)  ⊢ Fv s i m * Fv s i n = 0
    rcases Fv_sup F hs (mem_range.1 hi) m with z | z; /-> z : Fv s i m = 0 -/ simp [z]
    --> z : hl s i ≤ m ∧ m ≤ i ∧ hl s m = hl s i ∧ i < hh s m
    rw [(Fv_sup F hs (mem_range.1 hi) n).resolve_right (by omega), mul_zero]
variable (P : Prim.Facts) (O : OrbL.Facts)
include P O
lemma Oh_eq {m n} (hm : m < hn s) (hn' : n < hn s) : Oh s m n = OS s (hH s m) (hH s n) := by
  have A := F.2.2.1 s hs
  --> A : ∀ m < hn s, hp s m < ML ∧ hq s m < ML ∧ ho s m < hn s ∧ ho s (ho s m) = m ∧ hb s (ho s m) = -hb s m
  have e {m n} (hm : m < hn s) (hn' : n < hn s) : O0 s m n = OS s (hE s m) (hE s n) := by
    obtain ⟨a, b, -⟩ := A m hm; obtain ⟨c, d, -⟩ := A n hn'
    --> a : hp s m < ML;  b : hq s m < ML;  c : hp s n < ML;  d : hq s n < ML
    rw [O0, ints P O a c b d, ints P O a d b c, hE, hE, OS_tn]
  have z (b x y : ℝ) : (if b = 0 then x else x + b * y) = x + b * y := by split_ifs with h <;> simp [h]
  have a := (A m hm).2.2.1; have b := (A n hn').2.2.1
  --> a : ho s m < hn s;  b : ho s n < hn s
  simp only [Oh, O1, z, e hm hn', e hm b, e a hn', e a b, hH, map_add, map_smul, LinearMap.add_apply, LinearMap.smul_apply, smul_eq_mul]; /-> ⊢ ((OS s) (hE s m)) (hE s n) + hb s n * ((OS s) (hE s m)) (hE s (ho s n)) + hb s m * (((OS s) (hE s (ho s m))) (hE s n) + hb s n * ((OS s) (hE s (ho s m))) (hE s (ho s n))) = ((OS s) (hE s m)) (hE s n) + hb s m * ((OS s) (hE s (ho s m))) (hE s n) + hb s n * (((OS s) (hE s m)) (hE s (ho s n)) + hb s m * ((OS s) (hE s (ho s m))) (hE s (ho s n))) -/ ring
def hF (s i : ℕ) := lc (hn s) (Fv s i) (hH s)
lemma hF_le (y) : OS s (lc (hn s) y (hF s)) (lc (hn s) y (hF s)) ≤ ∑ i ∈ range (hn s), y i ^ 2 := by
  let Q (m n) := OS s (hH s m) (hH s n)
  let D (m n) := (if hl s m = hl s n then Q m n else 0) + if m = n then Og s m else 0
  have Qc (m n) : Q m n = Q n m := OS_comm ..
  have Dc (m n) : D m n = D n m := by by_cases h : m = n <;> simp [D, h, eq_comm, Qc m n]
  have le (x) : quad (hn s) Q x ≤ quad (hn s) D x := by
    have a := (abs_le.1 (abs_quad_le (n := hn s) (A := fun m n => if hl s m = hl s n then 0 else Q m n) x)).2
    --> a : quad (hn s) (fun m n => if hl s m = hl s n then 0 else Q m n) x ≤ ∑ i ∈ range (hn s), (∑ j ∈ range (hn s), (|if hl s i = hl s j then 0 else Q i j| + |if hl s j = hl s i then 0 else Q j i|) / 2) * x i ^ 2
    rw [quad_cg x (A := Q) (B := fun m n => (if hl s m = hl s n then Q m n else 0) + if hl s m = hl s n then 0 else Q m n) fun _ _ _ _ => by split_ifs <;> simp]
    --> ⊢ quad (hn s) (fun m n => (if hl s m = hl s n then Q m n else 0) + if hl s m = hl s n then 0 else Q m n) x ≤ quad (hn s) D x
    simp only [D]; rw [quad_add, quad_add, quad_diagonal]; refine add_le_add le_rfl (a.trans_eq (sc fun m hm => ?_))
    --> m : ℕ;  hm : m < hn s
    --> ⊢ (∑ j ∈ range (hn s), (|if hl s m = hl s j then 0 else Q m j| + |if hl s j = hl s m then 0 else Q j m|) / 2) * x m ^ 2 = Og s m * x m ^ 2
    congr 1; refine sc fun n hn' => ?_
    --> n : ℕ;  hn' : n < hn s
    --> ⊢ (|if hl s m = hl s n then 0 else Q m n| + |if hl s n = hl s m then 0 else Q n m|) / 2 = if hl s m = hl s n then 0 else |Oh s m n|
    rw [Oh_eq F hs P O hm hn', Qc n]; /-> ⊢ (… + |if hl s n = hl s m then 0 else Q m n|) / 2 = if hl s m = hl s n then 0 else |((OS s) (hH s m)) (hH s n)| -/ by_cases h : hl s m = hl s n <;> simp [h, eq_comm (a := hl s n), Q]
  let M (i j) := ∑ k ∈ range (hn s), ∑ l ∈ range (hn s), Fv s i k * D k l * Fv s j l
  have Mc (i j) : M i j = M j i := by simp only [M]; rw [sum_comm]; /-> ⊢ ∑ y ∈ range (hn s), ∑ x ∈ range (hn s), Fv s i x * D x y * Fv s j y = ∑ k ∈ range (hn s), ∑ l ∈ range (hn s), Fv s j k * D k l * Fv s i l -/ exact sc fun k _ => sc fun l _ => by rw [Dc]; /-> k : ℕ;  x✝¹ : k < hn s;  l : ℕ;  x✝ : l < hn s  ⊢ Fv s i l * D k l * Fv s j k = Fv s j k * D k l * Fv s i l -/ ring
  have e {i j} (hi : i < hn s) (h : j ≤ i) : M j i = if hl s i ≤ j then FF s i (j - hl s i) else 0 := by
    have B := (F.2.2.2.1 s hs i hi).2
    --> B : ∀ k < i + 1, k < hl s i ∨ hl s k = hl s i ∧ i < hh s k
    split_ifs with k
    --> k : hl s i ≤ j  ⊢ M j i = FF s i (j - hl s i)
    · have b : hl s j = hl s i := by have := B j (by omega); /-> this : j < hl s i ∨ hl s j = hl s i ∧ i < hh s j -/ omega
      simp only [M, mul_assoc, ← mul_sum, FF, Nat.add_sub_cancel' k, h, if_true, min_eq_left h]
      --> ⊢ ∑ x ∈ range (hn s), Fv s j x * ∑ i_1 ∈ range (hn s), D x i_1 * Fv s i i_1 = ∑ x ∈ range (j - hl s i + 1), Fd (hf s j + x) * FO s i x
      rw [Fv_row (by omega), b, Nat.sub_add_comm k]; refine sc fun l hl' => ?_; congr 1
      --> l : ℕ;  hl' : l < j - hl s i + 1  ⊢ ∑ i_1 ∈ range (hn s), D (hl s i + l) i_1 * Fv s i i_1 = FO s i l
      simp only [FO]; rw [if_pos (by omega), ← Fv_row hi (Oh s _ ·)]
      --> ⊢ … = ∑ k ∈ range (hn s), Fv s i k * Oh s (hl s i + l) k + Fv s i (hl s i + l) * Og s (hl s i + l)
      simp only [D, add_mul, sum_add_distrib]; congr 1
      --> ⊢ ∑ x ∈ range (hn s), (if hl s (hl s i + l) = hl s x then Q (hl s i + l) x else 0) * Fv s i x = …
      · refine sc fun n hn' => ?_
        --> n : ℕ;  hn' : n < hn s
        --> ⊢ (if hl s (hl s i + l) = hl s n then Q (hl s i + l) n else 0) * Fv s i n = Fv s i n * Oh s (hl s i + l) n
        rcases Fv_sup F hs hi n with z | z; /-> z : Fv s i n = 0 -/ simp [z]
        --> z : hl s i ≤ n ∧ n ≤ i ∧ hl s n = hl s i ∧ i < hh s n
        rw [if_pos (by have := B (hl s i + l) (by omega); omega), Oh_eq F hs P O (by omega) hn', mul_comm]
      --> ⊢ ∑ x ∈ range (hn s), (if hl s i + l = x then Og s (hl s i + l) else 0) * Fv s i x = …
      · simp [show hl s i + l < hn s by omega, mul_comm]
    --> k : ¬hl s i ≤ j  ⊢ M j i = 0
    · refine sum_eq_zero fun m _ => sum_eq_zero fun n _ => ?_
      --> m : ℕ;  x✝¹ : m ∈ range (hn s);  n : ℕ;  x✝ : n ∈ range (hn s)  ⊢ Fv s j m * D m n * Fv s i n = 0
      rcases Fv_sup F hs hi n with z | z; simp [z]
      --> z : hl s i ≤ n ∧ n ≤ i ∧ hl s n = hl s i ∧ i < hh s n
      rcases Fv_sup F hs (h.trans_lt hi) m with w | w; /-> w : Fv s j m = 0 -/ simp [w]
      --> w : hl s j ≤ m ∧ m ≤ j ∧ hl s m = hl s j ∧ j < hh s m
      simp [D, show hl s m ≠ hl s n by omega, show m ≠ n by omega]
  have fm (i j) (hi : i < hn s) (hj : j < hn s) : FM s i j = (if i = j then 1 else 0) - M i j := by
    rcases le_total i j with h | h
    --> h : i ≤ j
    · rw [e hj h]; /-> ⊢ FM s i j = (if i = j then 1 else 0) - if hl s j ≤ i then FF s j (i - hl s j) else 0 -/ simp [FM, h, dl]
    --> h : j ≤ i
    · rw [Mc, e hi h]; /-> ⊢ FM s i j = (if i = j then 1 else 0) - if hl s i ≤ j then FF s i (j - hl s i) else 0 -/ simp [FM, h, dl]
  have p : psd (hn s) (FM s) := psd_of_dominant fun i hi => (F.2.2.2.2.2.1 s hs i hi).trans_eq' (sc fun j hj => by
    --> i : ℕ;  hi : i < hn s;  j : ℕ;  hj : j < hn s  ⊢ |FM s i j| = (|FM s i j| + |FM s j i|) / 2
    rw [fm j i hj hi, fm i j hi hj, Mc]; /-> ⊢ |(if i = j then 1 else 0) - M j i| = (|(if i = j then 1 else 0) - M j i| + |(if j = i then 1 else 0) - M j i|) / 2 -/ simp [eq_comm])
  have q := quad_le (psd_congr p fun i hi j hj => fm i j hi hj) y
  --> q : quad (hn s) M y ≤ quad (hn s) (fun i j => if i = j then 1 else 0) y
  rw [quad_diagonal] at q
  --> q : quad (hn s) M y ≤ ∑ i ∈ range (hn s), 1 * y i ^ 2
  unfold hF; rw [lc_comp, lc_quad]; refine (le _).trans ?_
  --> ⊢ (quad (hn s) D fun j => ∑ i ∈ range (hn s), y i * Fv s i j) ≤ ∑ i ∈ range (hn s), y i ^ 2
  rw [quad_conj]; /-> ⊢ ∑ a ∈ range (hn s), ∑ b ∈ range (hn s), (y a * ∑ i ∈ range (hn s), ∑ j ∈ range (hn s), Fv s a i * D i j * Fv s b j) * y b ≤ ∑ i ∈ range (hn s), y i ^ 2 -/ simpa only [one_mul] using! q
variable (E : Ext.Facts)
include E
omit hs in
lemma OO_gb {i j k l} (hi : i < nY) (hj : j < nY) (hk : k < nY) (hl : l < nY) {g} (hg : g < 6) :
    intL (pm g i) (pm g j) (pm g k) (pm g l) = OO (mu (gb i) (gb j)) (mu (gb k) (gb l)) := by
  have n := P.1.1; have p := @ea_pos P
  --> n : nY < nG;  p : ∀ {i : ℕ}, i < nY → 0 < ea i
  rw [mu_gb (p hi) (p hj), mu_gb (p hk) (p hl), OO, avg_om.gp _ (add_pos (p hi) (p hj)) (add_pos (p hk) (p hl))]
  --> ⊢ intL (pm g i) (pm g j) (pm g k) (pm g l) = int4 om i j k l
  exact int4_pm P om hg (by omega) (by omega) (by omega) (by omega)
lemma pair_le (l : Orb2 →ₗ[ℝ] ℝ) (w : ℝ) (h : ∀ u, l (sw u) = sn s * l u) (H : ∀ u, 2 * l u - OS s u u ≤ w) :
    2 * l (pf fun p q => l (pf (K2 p q))) + ∑ a ∈ range nA, l (Hx a) * l (pf (chi a)) ≤ w := by
  have sgs (a) (ha : a < an s) : sg (a0 s + a) = s := by unfold an at ha; unfold sg a0; /-> ha : a < if s = 0 then nA0 else nA - nA0  ⊢ (if (if s = 0 then 0 else nA0) + a < nA0 then 0 else 1) = s -/ grind
  rw [band (n := nA) (lo := a0 s) (len := an s) _ (by have := F.1.1; unfold an a0; grind) fun a ha z => by
    --> a : ℕ;  ha : a < nA;  z : a < a0 s ∨ a0 s + an s ≤ a  ⊢ l (Hx a) * l (pf (chi a)) = 0
    have e : l (pf (chi a)) = sn (sg a) * sn s * l (pf (chi a)) := by
      simp only [pf_f, tr, mul_sum]; rw [sum_comm]; refine sc fun p hp => sc fun q hq => ?_
      --> p : ℕ;  hp : p < ML;  q : ℕ;  hq : q < ML
      --> ⊢ chi a q p * l ((tn (φ q)) (φ p)) = sn (sg a) * sn s * (chi a p q * l ((tn (φ p)) (φ q)))
      rw [E.1.2.2.2 a ha p hp q hq, ← sw_tn, h]; /-> ⊢ sn (sg a) * chi a p q * (sn s * l ((tn (φ p)) (φ q))) = sn (sg a) * sn s * (chi a p q * l ((tn (φ p)) (φ q))) -/ ring
    rw [show sn (sg a) * sn s = -1 by unfold an a0 at z; unfold sn sg; grind] at e
    --> e : l (pf (chi a)) = -1 * l (pf (chi a))
    simp [show l (pf (chi a)) = 0 by linarith]]
  --> ⊢ 2 * l (pf fun p q => l (pf (K2 p q))) + ∑ k ∈ range (an s), l (Hx (a0 s + k)) * l (pf (chi (a0 s + k))) ≤ w
  have f2 (e) : fl (2 * e) = 2 * e + 1 := by unfold fl; /-> ⊢ 2 * e + 1 - 2 * (2 * e % 2) = 2 * e + 1 -/ omega
  have lt {e} (he : e < nE) : en (2 * e) < nY ∧ en (2 * e + 1) < nY := by
    have := en_lt E (d := 2 * e) (by omega); have := E.1.2.2.1; rw [f2] at *; /-> this✝ : en (2 * e) < nW ∧ en (2 * e + 1) < nW;  this : nW ≤ nY -/ omega
  let T (e) := tn (gb (en (2 * e))) (gb (en (2 * e + 1)))
  have ez' (a e x) : (if ez a e = 0 then 0 else ecd a e * x) = ec a e * x := by unfold ec; /-> ⊢ (if ez a e = 0 then 0 else ecd a e * x) = (if ez a e = 0 then 0 else ecd a e) * x -/ split_ifs <;> simp
  have tf {e f} (he : e < nE) (hf : f ≤ e) : TF s (eo e) (pe (eg e) (2 * f)) = OS s (T e) (T f) := by
    obtain ⟨g, r⟩ := F.1.2.1 e he
    --> g : eg e < 6;  r : er (eo e) = pe (eg e) (2 * e)
    have a := F.1.2.2 _ g (2 * e) (by omega); have b := F.1.2.2 _ g (2 * f) (by omega)
    --> a : en (pe (eg e) (2 * e)) = pm (eg e) (en (2 * e)) ∧ en (fl (pe (eg e) (2 * e))) = pm (eg e) (en (fl (2 * e)))
    --> b : en (pe (eg e) (2 * f)) = pm (eg e) (en (2 * f)) ∧ en (fl (pe (eg e) (2 * f))) = pm (eg e) (en (fl (2 * f)))
    have c := F.2.2.2.2.1 e he f (by omega); have x := lt he; have y := lt (hf.trans_lt he)
    --> c : eo (pe (eg e) (2 * f) / 2) ≤ eo e;  x : en (2 * e) < nY ∧ en (2 * e + 1) < nY
    --> y : en (2 * f) < nY ∧ en (2 * f + 1) < nY
    simp only [TF, TE, show ∀ d, fl d / 2 = d / 2 from fun d => by unfold fl; omega, show ∀ d, fl (fl d) = d from fun d => by unfold fl; /-> d : ℕ  ⊢ d + 1 - 2 * (d % 2) + 1 - 2 * ((d + 1 - 2 * (d % 2)) % 2) = d -/ omega,
      c, if_true, Oe, r, a, b, f2, T, OS_tn, OO_gb F P O E x.1 y.1 x.2 y.2 g, OO_gb F P O E x.1 y.2 x.2 y.1 g]
  have bh (a m) (hm : m < hn s) : Bh s a m = OS s (Ge a) (hH s m) := by
    let B := P2 ω (ω_slow.comp (by fun_prop)).weight (Ge a)
    have br {p q} (hp : p < ML) (hq : q < ML) : BR a p q = B (tn (φ p) (φ q)) := by
      rw [φ_eq O hp, φ_eq O hq, ← LinearMap.compr₂_apply, lc_l]; refine sc fun k hk => ?_
      --> k : ℕ;  hk : k < npL  ⊢ coL p k * BQ a k q = coL p k * ((tn.compr₂ B) (b k)) (lc npL (coL q) b)
      rw [lc_f]; congr 1; refine sc fun j hj => ?_; congr 1
      --> j : ℕ;  hj : j < npL  ⊢ BP k j a = ((tn.compr₂ B) (b k)) (b j)
      simp only [LinearMap.compr₂_apply, B]; rw [Ge, lc_l]; refine sc fun e he => ?_
      --> e : ℕ;  he : e < nE
      --> ⊢ (if ez a e = 0 then 0 else ecd a e * TC (pm (eg e) k) (pm (eg e) j) (eo e)) = ec a e * ((P2 ω ⋯) ((tn (gb (en (2 * e)))) (gb (en (2 * e + 1))))) ((tn (b k)) (b j))
      obtain ⟨g, r⟩ := F.1.2.1 e he
      --> g : eg e < 6;  r : er (eo e) = pe (eg e) (2 * e)
      have x := lt he; have n := E.1.2.1
      --> x : en (2 * e) < nY ∧ en (2 * e + 1) < nY;  n : npL ≤ nY
      simp only [ez', TC, r, F.1.2.2 _ g (2 * e) (by omega), f2, P2_tn _ _ ω_slow.weight, b, E.1.1, zero_add]
      --> ⊢ ec a e * intL (pm (eg e) (en (2 * e))) (pm (eg e) k) (pm (eg e) (en (2 * e + 1))) (pm (eg e) j) = ec a e * ((II ω ⋯) ((mu (gb (en (2 * e)))) (gb k))) ((mu (gb (en (2 * e + 1)))) (gb j))
      rw [OO_gb F P O E x.1 (by omega) x.2 (by omega) g, OO]
    have bs (m) (hm : m < hn s) : Bs s a m = OS s (Ge a) (hE s m) := by
      obtain ⟨p, q, -⟩ := F.2.2.1 s hs m hm
      --> p : hp s m < ML;  q : hq s m < ML
      rw [Bs, br p q, br q p, OS, Os_eq, hE, sw_tn]
    rw [Bh, bs m hm, bs _ (F.2.2.1 s hs m hm).2.2.1, hH, map_add, map_smul, smul_eq_mul]
  have fo := fold_eq F hs h
  --> fo : ∀ (f : ℕ → ℕ → ℝ), l (pf f) = ∑ m ∈ range (hn s), fold1 s f m * l (hH s m)
  obtain ⟨z, hz⟩ : ∃ z : ℕ → ℝ, ∀ m, l (hH s m) = z m := ⟨_, fun _ => rfl⟩
  obtain ⟨t, ht⟩ : ∃ t : ℕ → ℝ, ∀ a, l (pf (chi (a0 s + a))) = t a := ⟨_, fun _ => rfl⟩
  simp only [hz] at fo
  --> fo : ∀ (f : ℕ → ℕ → ℝ), l (pf f) = ∑ x ∈ range (hn s), fold1 s f x * z x
  let g := lc (an s) t fun a => Ge (a0 s + a)
  let u (i) := ∑ m ∈ range (hn s), Fv s i m * z m
  let v (i) := ∑ a ∈ range (an s), t a * FB s (a0 s + a) i
  let x := lc (hn s) (fun i => u i - v i) (hF s)
  have h1 : l x = ∑ i ∈ range (hn s), (u i - v i) * u i := by simp only [x, lc_f, hF, hz, u]
  have h2 : OS s g x = ∑ i ∈ range (hn s), (u i - v i) * v i := by
    simp only [x]; rw [lc_f]; refine sc fun i hi => ?_; congr 1; simp only [g]; rw [lc_l]; refine sc fun a _ => ?_; congr 1
    --> i : ℕ;  hi : i < hn s;  a : ℕ;  x✝ : a < an s
    --> ⊢ ((OS s) (Ge (a0 s + a))) (hF s i) = FB s (a0 s + a) i
    rw [FB, ← Fv_row hi (Bh s _ ·), hF, lc_f]; /-> ⊢ ∑ i_1 ∈ range (hn s), Fv s i i_1 * ((OS s) (Ge (a0 s + a))) (hH s i_1) = ∑ k ∈ range (hn s), Fv s i k * Bh s (a0 s + a) k -/ exact sc fun m hm => by rw [bh _ m hm]
  have h3 : OS s x x ≤ _ := hF_le F hs P O _
  --> h3 : ((OS s) x) x ≤ ∑ i ∈ range (hn s), (u i - v i) ^ 2
  have h4 : OS s g g = quad (an s) (fun a b => ∑ e ∈ range nE, ec (a0 s + a) e * Numerics.GE e (a0 s + b)) t := by
    let c (e) := ∑ a ∈ range (an s), t a * ec (a0 s + a) e
    have : g = lc nE c T := lc_comp (an s) nE t _ T
    rw [this, lc_quad, quad, ← tri_rng (fun i j => c i * OS s (T i) (T j) * c j) fun i j => by rw [OS_comm]; /-> i j : ℕ  ⊢ c i * ((OS s) (T j)) (T i) * c j = c j * ((OS s) (T j)) (T i) * c i -/ ring]
    --> ⊢ ∑ i ∈ range nE, (2 * ∑ j ∈ range i, c i * ((OS s) (T i)) (T j) * c j + c i * ((OS s) (T i)) (T i) * c i) = …
    simp only [quad, mul_sum (range nE), sum_mul (range nE), sum_comm (t := range nE)]; refine sc fun e he => ?_
    --> e : ℕ;  he : e < nE
    --> ⊢ 2 * ∑ j ∈ range e, c e * ((OS s) (T e)) (T j) * c j + c e * ((OS s) (T e)) (T e) * c e = ∑ x ∈ range (an s), ∑ x_1 ∈ range (an s), t x * (ec (a0 s + x) e * GE e (a0 s + x_1)) * t x_1
    trans c e * ∑ b ∈ range (an s), t b * (2 * ∑ f ∈ range e, ec (a0 s + b) f * OS s (T e) (T f) + ec (a0 s + b) e * OS s (T e) (T e))
    --> ⊢ … = c e * ∑ b ∈ range (an s), t b * (2 * ∑ f ∈ range e, ec (a0 s + b) f * ((OS s) (T e)) (T f) + ec (a0 s + b) e * ((OS s) (T e)) (T e))
    · simp only [mul_assoc (c e), ← mul_sum, mul_left_comm 2 (c e), ← mul_add]; congr 1
      --> ⊢ 2 * ∑ i ∈ range e, ((OS s) (T e)) (T i) * c i + ((OS s) (T e)) (T e) * c e = …
      simp only [c, mul_add, sum_add_distrib, mul_sum]; rw [sum_comm]; /-> ⊢ ∑ y ∈ range (an s), ∑ x ∈ range e, 2 * (((OS s) (T e)) (T x) * (t y * ec (a0 s + y) x)) + ∑ i ∈ range (an s), ((OS s) (T e)) (T e) * (t i * ec (a0 s + i) e) = ∑ x ∈ range (an s), ∑ i ∈ range e, t x * (2 * (ec (a0 s + x) i * ((OS s) (T e)) (T i))) + ∑ x ∈ range (an s), t x * (ec (a0 s + x) e * ((OS s) (T e)) (T e)) -/ congr 1 <;> sring
    --> ⊢ c e * ∑ b ∈ range (an s), t b * (2 * ∑ f ∈ range e, ec (a0 s + b) f * ((OS s) (T e)) (T f) + ec (a0 s + b) e * ((OS s) (T e)) (T e)) = …
    · simp only [c]; rw [sum_mul_sum]; refine sc fun a _ => sc fun b hb => ?_
      --> a : ℕ;  x✝ : a < an s;  b : ℕ;  hb : b < an s
      --> ⊢ t a * ec (a0 s + a) e * (t b * …) = t a * (ec (a0 s + a) e * GE e (a0 s + b)) * t b
      simp only [Numerics.GE, ez', sgs b hb, tf he le_rfl]; rw [sc (f := fun f => ec _ f * TF _ _ _) fun f hf => by rw [tf he hf.le]]; /-> ⊢ … = t a * (ec (a0 s + a) e * (2 * ∑ i ∈ range e, ec (a0 s + b) i * ((OS s) (T e)) (T i) + ec (a0 s + b) e * ((OS s) (T e)) (T e))) * t b -/ ring
  have p : 0 ≤ quad (hn s) _ z := F.2.2.2.2.2.2.1 s hs z
  --> p : 0 ≤ quad (hn s) (fun m n => (if m < n then 0 else (if m = n then 1 else 2) * Xv s m n) - 2 * k3 s m n + ∑ a ∈ range (an s), ch s m (a0 s + a) * vh s n (a0 s + a)) z
  rw [quad_add, quad_sub, quad_mul, quad_sum] at p
  --> p : 0 ≤ quad (hn s) (fun m n => if m < n then 0 else (if m = n then 1 else 2) * Xv s m n) z - 2 * quad (hn s) (k3 s) z + ∑ a ∈ range (an s), quad (hn s) (fun m n => …) z
  have p1 : quad (hn s) (fun m n => if m < n then 0 else (if m = n then 1 else 2) * Xv s m n) z = ∑ i ∈ range (hn s), u i * u i := by
    simp only [u, sum_mul_sum]; rw [rot3, ← tri_sum _ id _ fun _ _ _ _ => by simp only [mul_comm]]
    --> ⊢ … = ∑ i ∈ range (hn s), ∑ j ∈ range (hn s), if id i < id j then 0 else (if id i = id j then 1 else 2) * ∑ p ∈ range (hn s), Fv s p i * z i * (Fv s p j * z j)
    refine sc fun m hm => sc fun n _ => ?_
    --> m : ℕ;  hm : m < hn s;  n : ℕ;  x✝ : n < hn s
    --> ⊢ z m * … m n * z n = if id m < id n then 0 else (if id m = id n then 1 else 2) * ∑ p ∈ range (hn s), Fv s p m * z m * (Fv s p n * z n)
    by_cases k : m < n; /-> k : m < n -/ simp [k]
    --> k : ¬m < n
    simp only [id, k, if_false, Xv_eq F hs hm (not_lt.1 k), mul_sum, sum_mul]; /-> ⊢ ∑ i ∈ range (hn s), z m * ((if m = n then 1 else 2) * (Fv s i m * Fv s i n)) * z n = ∑ i ∈ range (hn s), (if m = n then 1 else 2) * (Fv s i m * z m * (Fv s i n * z n)) -/ sring
  have p2 : quad (hn s) (k3 s) z = l (pf fun p q => l (pf (K2 p q))) := by
    have zz (b x y : ℝ) : (if b = 0 then x else (x + b * y) / (1 + b ^ 2)) = (x + b * y) / (1 + b ^ 2) := by split_ifs with h <;> simp [h]
    have k (p q n) : fold1 s (K2 p q) n = k1 s p q n := by rw [k1, zz]; /-> ⊢ fold1 s (K2 p q) n = (k0 s p q n + hb s n * k0 s p q (ho s n)) / (1 + hb s n ^ 2) -/ rfl
    simp only [fo, k]; refine sc fun m _ => ?_
    --> m : ℕ;  x✝ : m < hn s
    --> ⊢ ∑ j ∈ range (hn s), z m * k3 s m j * z j = fold1 s (fun p q => ∑ x ∈ range (hn s), k1 s p q x * z x) m * z m
    simp only [k3, zz, k2, fold1, fold0, mul_sum, ← sum_add_distrib, sum_div, sum_mul]; sring
  have ct (a) : ∑ m ∈ range (hn s), ch s m (a0 s + a) * z m = t a := by rw [← ht, fo]; /-> ⊢ ∑ m ∈ range (hn s), ch s m (a0 s + a) * z m = ∑ x ∈ range (hn s), fold1 s (chi (a0 s + a)) x * z x -/ rfl
  have p3 (a) (ha : a < an s) : quad (hn s) (fun m n => ch s m (a0 s + a) * vh s n (a0 s + a)) z = t a *
      (∑ b ∈ range (an s), GG s (a0 s + a) (a0 s + b) * t b - 2 * ∑ i ∈ range (hn s), FB s (a0 s + a) i * u i - l (pf (V2 (a0 s + a)))) := by
    trans t a * ∑ n ∈ range (hn s), vh s n (a0 s + a) * z n
    --> ⊢ … = t a * ∑ n ∈ range (hn s), vh s n (a0 s + a) * z n
    · rw [← ct, sum_mul_sum, quad]; /-> ⊢ ∑ i ∈ range (hn s), ∑ j ∈ range (hn s), z i * (ch s i (a0 s + a) * vh s j (a0 s + a)) * z j = ∑ i ∈ range (hn s), ∑ j ∈ range (hn s), ch s i (a0 s + a) * z i * (vh s j (a0 s + a) * z j) -/ sring
    --> ⊢ t a * ∑ n ∈ range (hn s), vh s n (a0 s + a) * z n = …
    congr 1; simp only [vh, sgs a ha, if_true, sub_mul, sum_sub_distrib]; congr 1; congr 1
    --> ⊢ ∑ x ∈ range (hn s), (∑ b ∈ range (an s), GG s (a0 s + a) (a0 s + b) * ch s x (a0 s + b)) * z x = …
    · simp only [← ct, mul_sum, sum_mul]; rw [sum_comm]; /-> ⊢ ∑ y ∈ range (an s), ∑ x ∈ range (hn s), GG s (a0 s + a) (a0 s + y) * ch s x (a0 s + y) * z x = ∑ x ∈ range (an s), ∑ i ∈ range (hn s), GG s (a0 s + a) (a0 s + x) * (ch s i (a0 s + x) * z i) -/ sring
    --> ⊢ ∑ x ∈ range (hn s), (2 * ∑ k ∈ range (hh s x - x), Fv s (x + k) x * FB s (a0 s + a) (x + k)) * z x = …
    · rw [sc fun m hm => by rw [← Fv_col F hs hm (FB s _ ·)]]; simp only [u, mul_sum, sum_mul]; rw [sum_comm]; /-> ⊢ ∑ y ∈ range (hn s), ∑ x ∈ range (hn s), 2 * (Fv s y x * FB s (a0 s + a) y) * z x = ∑ x ∈ range (hn s), ∑ i ∈ range (hn s), 2 * (FB s (a0 s + a) x * (Fv s x i * z i)) -/ sring
    --> ⊢ ∑ x ∈ range (hn s), (vh0 s (a0 s + a) x + hb s x * vh0 s (a0 s + a) (ho s x)) / (1 + hb s x ^ 2) * z x = l (pf (V2 (a0 s + a)))
    · rw [fo]; /-> ⊢ … = ∑ x ∈ range (hn s), fold1 s (V2 (a0 s + a)) x * z x -/ rfl
  rw [p1, p2, sc p3] at p
  --> p : 0 ≤ ∑ i ∈ range (hn s), u i * u i - 2 * l (pf fun p q => l (pf (K2 p q))) + ∑ i ∈ range (an s), t i * (∑ b ∈ range (an s), GG s (a0 s + i) (a0 s + b) * t b - 2 * ∑ i_1 ∈ range (hn s), FB s (a0 s + i) i_1 * u i_1 - l (pf (V2 (a0 s + i))))
  have p4 : ∑ a ∈ range (an s), t a * ∑ b ∈ range (an s), GG s (a0 s + a) (a0 s + b) * t b = ∑ i ∈ range (hn s), v i * v i - OS s g g := by
    simp only [h4, GG, sub_mul, mul_sub, sum_sub_distrib]; congr 1
    --> ⊢ ∑ x ∈ range (an s), t x * ∑ x_1 ∈ range (an s), (∑ i ∈ range (hn s), FB s (a0 s + x) i * FB s (a0 s + x_1) i) * t x_1 = ∑ i ∈ range (hn s), v i * v i
    · simp only [v, sum_mul_sum]; simp only [mul_sum, sum_mul, sum_comm (s := range (hn s))]; /-> ⊢ ∑ x ∈ range (an s), ∑ x_1 ∈ range (an s), ∑ i ∈ range (hn s), t x * (… * t x_1) = ∑ x ∈ range (an s), ∑ y ∈ range (an s), ∑ x_1 ∈ range (hn s), t x * FB s (a0 s + x) x_1 * (t y * FB s (a0 s + y) x_1) -/ sring
    --> ⊢ ∑ x ∈ range (an s), t x * ∑ x_1 ∈ range (an s), (∑ e ∈ range nE, ec (a0 s + x) e * GE e (a0 s + x_1)) * t x_1 = quad (an s) (fun a b => ∑ e ∈ range nE, ec (a0 s + a) e * GE e (a0 s + b)) t
    · simp only [quad, mul_sum (range (an s))]; /-> ⊢ ∑ x ∈ range (an s), ∑ i ∈ range (an s), t x * ((∑ e ∈ range nE, ec (a0 s + x) e * GE e (a0 s + i)) * t i) = ∑ x ∈ range (an s), ∑ x_1 ∈ range (an s), (t x * ∑ e ∈ range nE, ec (a0 s + x) e * GE e (a0 s + x_1)) * t x_1 -/ sring
  have p5 : ∑ a ∈ range (an s), t a * (2 * ∑ i ∈ range (hn s), FB s (a0 s + a) i * u i) = 2 * ∑ i ∈ range (hn s), v i * u i := by
    simp only [v, mul_sum, sum_mul]; rw [sum_comm]; /-> ⊢ ∑ y ∈ range (hn s), ∑ x ∈ range (an s), t x * (2 * (FB s (a0 s + x) y * u y)) = ∑ x ∈ range (hn s), ∑ i ∈ range (an s), 2 * (t i * FB s (a0 s + i) x * u x) -/ sring
  have p6 : ∑ a ∈ range (an s), l (Hx (a0 s + a)) * l (pf (chi (a0 s + a))) = 2 * l g + ∑ a ∈ range (an s), t a * l (pf (V2 (a0 s + a))) := by
    simp only [ht, Hx, g, lc_f, map_add, map_smul, smul_eq_mul, mul_sum, ← sum_add_distrib]; /-> ⊢ ∑ x ∈ range (an s), (2 * l (Ge (a0 s + x)) + l (pf (V2 (a0 s + x)))) * t x = ∑ x ∈ range (an s), (2 * (t x * l (Ge (a0 s + x))) + t x * l (pf (V2 (a0 s + x)))) -/ sring
  have m := H (x + g)
  --> m : 2 * l (x + g) - ((OS s) (x + g)) (x + g) ≤ w
  simp only [map_add, LinearMap.add_apply, OS_comm s x g] at m
  --> m : 2 * (l x + l g) - (((OS s) x) x + ((OS s) g) x + (((OS s) g) x + ((OS s) g) g)) ≤ w
  simp only [mul_sub, sub_mul, sq, sum_sub_distrib, mul_comm (u _) (v _)] at p h1 h2 h3
  --> p : 0 ≤ … + (∑ x ∈ range (an s), t x * ∑ b ∈ range (an s), GG s (a0 s + x) (a0 s + b) * t b - ∑ x ∈ range (an s), t x * (2 * ∑ i ∈ range (hn s), FB s (a0 s + x) i * u i) - ∑ x ∈ range (an s), t x * l (pf (V2 (a0 s + x))))
  --> h1 : l x = ∑ x ∈ range (hn s), u x * u x - ∑ x ∈ range (hn s), v x * u x
  --> h2 : ((OS s) g) x = ∑ x ∈ range (hn s), v x * u x - ∑ x ∈ range (hn s), v x * v x
  --> h3 : ((OS s) x) x ≤ ∑ x ∈ range (hn s), u x * u x - ∑ x ∈ range (hn s), v x * u x - (∑ x ∈ range (hn s), v x * u x - ∑ x ∈ range (hn s), v x * v x)
  linarith
end W
end
end

-- Module Low
def Low.Facts : Prop :=
  ((Numerics.«eLow» ≤ (0 : ℝ)) ∧ (((0 : ℝ) ≤ (Numerics.«oc0» (1 : ℕ))) ∧ ((-(76.7021 : ℝ)) ≤ ((Numerics.«eLow» - ((Numerics.«oc0» (1 : ℕ)) / (4 : ℝ))))))) ∧
  True
section
noncomputable section
namespace W
open Finset QM Numerics Real L FockSpace
set_option maxHeartbeats 100000

def amp (ψ : Config 10 → ℝ) : ℝ :=
  (((List.range 10).foldl (fun A k => remove (mode ML φ k) * A) (1 : Module.End ℝ Fock)) (Fock.embed 5 ψ)).part 0 default
lemma amp_lin {f g : Config 10 → ℝ} (t : ℝ) (hf : Test f) (hg : Test g) : amp (t • f + g) = t * amp f + amp g := by
  have : place 5 (t • f + g) = t • place 5 f + place 5 g := by
    ext n z
    --> n : ℕ;  z : Fin n → Label × Space
    --> ⊢ (place 5 (t • f + g)).part n z = (t • place 5 f + place 5 g).part n z
    rw [part_add, part_smul, part_place (tame hf.rapid), part_place (tame hg.rapid), part_place (tame (Test.rapid (by fun_prop)))]
    --> ⊢ Pi.single 10 (alt (withSpin 5 (t • f + g))) n z = t * Pi.single 10 (alt (withSpin 5 f)) n z + Pi.single 10 (alt (withSpin 5 g)) n z
    by_cases k : n = 10
    --> k : n = 10
    · subst k; simp only [Pi.single_eq_same, alt, withSpin, tag, mul_sum, ← sum_add_distrib, Pi.add_apply, Pi.smul_apply, smul_eq_mul]
      --> z : Fin 10 → Label × Space
      --> ⊢ ∑ σ, parity σ * ((if Prod.fst ∘ z ∘ ⇑σ = labels 5 then 1 else 0) * (t * f (Prod.snd ∘ z ∘ ⇑σ) + g (Prod.snd ∘ z ∘ ⇑σ))) = ∑ x, (t * (parity x * ((if Prod.fst ∘ z ∘ ⇑x = labels 5 then 1 else 0) * f (Prod.snd ∘ z ∘ ⇑x))) + parity x * ((if Prod.fst ∘ z ∘ ⇑x = labels 5 then 1 else 0) * g (Prod.snd ∘ z ∘ ⇑x)))
      exact sum_congr rfl fun _ _ => by ring
    --> k : ¬n = 10
    · simp [k]
  simp only [amp, Fock.embed, this, map_smul, map_add, part_add, part_smul]; ring
lemma P0_amp (m : Car) {ψ : Config 10 → ℝ} (h : Test ψ) (e : m.Ψ = Fock.embed 5 ψ) (a : ∀ k, m.a k = remove (mode ML φ k)) (z : amp ψ = 0) : P0 m = 0 := by
  have d (k n) (u : Fock) (h : u.part (n + 1) = 0) : (m.a k u).part n = 0 := by
    rw [a, part_remove _ (mode_tame ..), h]; ext; /-> x✝ : Fin n → LX  ⊢ lower (mode ML φ k) 0 x✝ = 0 x✝ -/ simp [lower]
  have this (n) : (full m m.Ψ).part n = 0 := by
    cases n with
    --> ⊢ Vec.part ((full m) m.Ψ) 0 = 0
    | zero => ext x; rw [Subsingleton.elim x default]; /-> x : Fin 0 → Label × Space  ⊢ Vec.part ((full m) m.Ψ) 0 default = 0 default -/ simpa [amp, full, vv, List.range_succ, a, e] using z
    | succ n =>
      --> ⊢ Vec.part ((full m) m.Ψ) (n + 1) = 0
      simp [full, vv]; iterate 10 apply d
      --> ⊢ Vec.part m.Ψ (n + 1 + 1 + 1 + 1 + 1 + 1 + 1 + 1 + 1 + 1 + 1) = 0
      ext; /-> x✝ : Fin (n + 1 + 1 + 1 + 1 + 1 + 1 + 1 + 1 + 1 + 1 + 1) → Label × Space  ⊢ Vec.part m.Ψ (n + 1 + 1 + 1 + 1 + 1 + 1 + 1 + 1 + 1 + 1 + 1) x✝ = 0 x✝ -/ simp [e, Fock.embed, part_place (tame h.rapid)]
  simp [P0, inner_eq, pairing, this, -real_inner_self_eq_norm_sq, -inner_self_eq_norm_sq_to_K]
variable (P : Prim.Facts) (O : OrbL.Facts) (Oc : Occ.Facts) (So : Sos.Facts) (C : Cov.Facts) (Le : Leh.Facts) (R : Rad.Facts) (E : Ext.Facts) (B : Pb.Facts)
include P O Oc So C Le R E B
lemma state_ge {ψ} (h : states.IsState ψ) : ∃ p ≤ 1, (amp ψ = 0 → p = 0) ∧ eLow - oc0 1 * p ≤ states.energy ψ := by
  obtain ⟨h1, h2, ⟨pa, sp, -⟩, n⟩ := h
  --> h1 : ContDiff ℝ (↑⊤) ψ;  h2 : HasCompactSupport ψ;  n : ∫ (x : Fin 10 → Space), ψ x ^ 2 = 1
  --> pa : (molecule 10 5 nuclei).Allowed ψ;  sp : PureSpin 5 ψ
  have t : Test ψ := ⟨h1, h2⟩
  obtain ⟨S, eS, aS⟩ : ∃ S : Sys ML φ, S.Ψ = Fock.embed 5 ψ ∧ ∀ k, S.a k = remove (mode ML φ k) :=
    ⟨mkSys (by have := So.1.1; omega) (orth P O) t.rapid pa sp n, rfl, fun _ => rfl⟩
  refine ⟨P0 S.toCar, P0_le _, P0_amp _ t eS aS, ?_⟩
  --> ⊢ eLow - oc0 1 * P0 S.toCar ≤ states.energy ψ
  have s := sos So Oc S
  --> s : 0 ≤ Ln S.toCar ML (K0 + oc0 1 * P0 S.toCar) K1 K2
  have hG := G2_tn t.rapid pa; rw [← eS] at hG
  --> hG : ∀ (a b c d : Orb), ((G2 ⋯) ((tn a) b)) ((tn c) d) = ∑ s ∈ range 2, ∑ t ∈ range 2, inner ℝ (((ds t) b) (((ds s) a) S.Ψ)) (((ds t) d) (((ds s) c) S.Ψ))
  have x := ext_le P O E S _ hG
  --> x : tr ML K1 (γ S.toCar) ≤ (tr nY LL fun i j => ((g1 S.Ψ) (gb i)) (gb j)) + (∑ a ∈ range nA, ((G2 ⋯) (Hx a)) (pf (chi a))) / 2
  have two := lift_pairs (K := Ws) (fun _ => Ws_w R) (ω_slow.comp (by fun_prop)).weight (fun x y => by simp only [Ws, norm_sub_rev]) ω_ev (fun _ => Ws_ge R)
    ((range ML ×ˢ range ML).disjSum (range nA)) (Sum.elim (fun i => (2 : ℝ) • tn (φ i.1) (φ i.2)) Hx) (Sum.elim (fun i => pf (K2 i.1 i.2)) fun a => pf (chi a))
    (fun s hs l w a b => by
      --> s : ℝ;  hs : s = 1 ∨ s = -1;  l : Orb2 →ₗ[ℝ] ℝ;  w : ℝ;  a : ∀ (u : Orb2), l (sw u) = s * l u
      --> b : ∀ (u : Orb2), 2 * l u - ((Os ω ⋯ s) u) u ≤ w
      --> ⊢ ∑ a ∈ (range ML ×ˢ range ML).disjSum (range nA), l (Sum.elim (fun i => 2 • (tn (φ i.1)) (φ i.2)) Hx a) * l (Sum.elim (fun i => pf (K2 i.1 i.2)) (fun a => pf (chi a)) a) ≤ w
      obtain ⟨k, hk, rfl⟩ : ∃ k < 2, sn k = s := by rcases hs with rfl | rfl; /-> s : 0 ≤ Ln S.toCar ML (K0 + oc0 1 * P0 S.toCar) K1 K2;  a : ∀ (u : Orb2), l (sw u) = 1 * l u;  b : ∀ (u : Orb2), 2 * l u - ((Os ω ⋯ 1) u) u ≤ w  ⊢ ∃ k < 2, sn k = 1 -/ exacts [⟨0, by simp [sn]⟩, ⟨1, by simp [sn]⟩]
      refine (pair_le B hk P O E l w a b).trans_eq' ?_
      --> ⊢ 2 * l (pf fun p q => l (pf (K2 p q))) + ∑ a ∈ range nA, l (Hx a) * l (pf (chi a)) = …
      rw [sum_disjSum, sum_product, pf_f]; congr 1
      --> ⊢ (2 * tr ML (fun p q => l (pf (K2 p q))) fun p q => l ((tn (φ p)) (φ q))) = ∑ x ∈ range ML, ∑ y ∈ range ML, l (Sum.elim (fun i => 2 • (tn (φ i.1)) (φ i.2)) Hx (Sum.inl (x, y))) * l (Sum.elim (fun i => pf (K2 i.1 i.2)) (fun a => pf (chi a)) (Sum.inl (x, y)))
      simp only [tr, mul_sum, Sum.elim_inl, map_smul, smul_eq_mul]; sring) t
  --> two : ∑ a ∈ (range ML ×ˢ range ML).disjSum (range nA), ((G2 ⋯) (Sum.elim (fun i => 2 • (tn (φ i.1)) (φ i.2)) Hx a)) (Sum.elim (fun i => pf (K2 i.1 i.2)) (fun a => pf (chi a)) a) ≤ 2 * ∑ i, ∑ j < i, ∫ (x : Config 10), Ws (x i - x j) * ψ x ^ 2
  have k2 : ∑ p ∈ range ML, ∑ q ∈ range ML, G2 t.rapid (tn (φ p) (φ q)) (pf (K2 p q)) = S4 ML fun p q r s => K2 p q r s * Γ S.toCar p q r s := by
    refine sc fun p hp => sc fun q hq => (pf_f _ _).trans (sc fun r hr => sc fun s hs => ?_)
    --> p : ℕ;  hp : p < ML;  q : ℕ;  hq : q < ML;  r : ℕ;  hr : r < ML;  s : ℕ;  hs : s < ML
    --> ⊢ K2 p q r s * (fun p_1 q_1 => ((G2 ⋯) ((tn (φ p)) (φ q))) ((tn (φ p_1)) (φ q_1))) r s = (fun p q r s => K2 p q r s * Γ S.toCar p q r s) p q r s
    congr 1; beta_reduce; rw [hG]; /-> ⊢ ∑ s_1 ∈ range 2, ∑ t ∈ range 2, inner ℝ (((ds t) (φ q)) (((ds s_1) (φ p)) S.Ψ)) (((ds t) (φ s)) (((ds s_1) (φ r)) S.Ψ)) = Γ S.toCar p q r s -/ exact sc fun a ha => sc fun b hb => by rw [Car.Γ, S.ad a ha p hp, S.ad a ha r hr, S.ad b hb q hq, S.ad b hb s hs]
  simp only [sum_disjSum, sum_product, Sum.elim_inl, Sum.elim_inr, map_smul, LinearMap.smul_apply, smul_eq_mul, ← mul_sum, k2] at two
  --> two : (2 * S4 ML fun p q r s => K2 p q r s * Γ S.toCar p q r s) + ∑ x ∈ range nA, ((G2 ⋯) (Hx x)) (pf (chi x)) ≤ …
  have w := Ve_w R; have w2 := fun i j : Fin 10 => Ws_w R i j
  --> w : Weight Ve;  w2 : ∀ (i j : Fin 10), Weight fun x => Ws (x i - x j)
  have one (s) := lift_spin (up := 5) (t := range nY) (M := fun i j => -LL i j) (f := fun i => (gb i).f) (e := e00) s (by norm_num) t w (fun _ _ => Orb.ra _) fun u hu => by
    --> s : ℕ;  u : Space → ℝ;  hu : Test u
    --> ⊢ e00 * ∫ (y : Space), u y ^ 2 ≤ form₁ Ve u u + ∑ a ∈ range nY, ∑ b ∈ range nY, -LL a b * ((∫ (y : Space), (gb a).f y * u y) * ∫ (y : Space), (gb b).f y * u y)
    have := one_ge R P C Le hu
    --> this : ((e00 * ∫ (x : Space), u x ^ 2) + quad nY LL fun j => ∫ (x : Space), (gb j).f x * u x) ≤ form₁ Ve u u
    simp only [quad, mul_comm _ (LL _ _), mul_assoc, neg_mul, sum_neg_distrib] at this ⊢; /-> this : (e00 * ∫ (x : Space), u x ^ 2) + ∑ x ∈ range nY, ∑ x_1 ∈ range nY, LL x x_1 * ((∫ (x_2 : Space), (gb x).f x_2 * u x_2) * ∫ (x : Space), (gb x_1).f x * u x) ≤ form₁ Ve u u  ⊢ e00 * ∫ (y : Space), u y ^ 2 ≤ form₁ Ve u u + -∑ x ∈ range nY, ∑ x_1 ∈ range nY, LL x x_1 * ((∫ (y : Space), (gb x).f y * u y) * ∫ (y : Space), (gb x_1).f y * u y) -/ linarith
  --> one : ∀ (s : ℕ), (↑(spinCount 10 5 s) * e00 * ∫ (x : Config 10), ψ x ^ 2) - ∑ a ∈ range nY, ∑ b ∈ range nY, -LL a b * spinRdm₁ 5 ψ s (gb a).f (gb b).f ≤ ∑ i with spin 5 i = s, ((∫ (x : Config 10), gradSqOf i ψ x) / 2 + ∫ (x : Config 10), Ve (x i) * ψ x ^ 2)
  have one := add_spins (one 0) (one 1)
  --> one : (↑(spinCount 10 5 0) * e00 * ∫ (x : Config 10), ψ x ^ 2) - ∑ a ∈ range nY, ∑ b ∈ range nY, -LL a b * spinRdm₁ 5 ψ 0 (gb a).f (gb b).f + ((↑(spinCount 10 5 1) * e00 * ∫ (x : Config 10), ψ x ^ 2) - ∑ a ∈ range nY, ∑ b ∈ range nY, -LL a b * spinRdm₁ 5 ψ 1 (gb a).f (gb b).f) ≤ ∑ i, …
  simp only [tr, g1_eq, eS, ds_eq, Fock.inner_destroy₁ _ pa t.rapid (Orb.ra _) (Orb.ra _), s2, mul_add, sum_add_distrib] at x
  --> x : ∑ i ∈ range ML, ∑ j ∈ range ML, K1 i j * γ S.toCar i j ≤ ∑ x ∈ range nY, ∑ x_1 ∈ range nY, LL x x_1 * spinRdm₁ 5 ψ 0 (gb x).f (gb x_1).f + ∑ x ∈ range nY, ∑ x_1 ∈ range nY, LL x x_1 * spinRdm₁ 5 ψ 1 (gb x).f (gb x_1).f + …
  norm_num [spinCount, n, sum_add_distrib] at one
  --> one : 5 * e00 + ∑ x ∈ range nY, ∑ x_1 ∈ range nY, LL x x_1 * spinRdm₁ 5 ψ 0 (gb x).f (gb x_1).f + (5 * e00 + ∑ x ∈ range nY, ∑ x_1 ∈ range nY, LL x x_1 * spinRdm₁ 5 ψ 1 (gb x).f (gb x_1).f) ≤ ∑ x, (∫ (x_1 : Config 10), gradSqOf x ψ x_1) / 2 + ∑ x, ∫ (x_1 : Config 10), Ve (x_1 x) * ψ x_1 ^ 2
  have wv : Weight states.potential := (regular_molecule 10 5 nuclei).weight
  have i : ∫ x, (enuc - eref + 45 * c00) * ψ x ^ 2 + ∑ i, Ve (x i) * ψ x ^ 2 + ∑ i, ∑ j ∈ Iio i, Ws (x i - x j) * ψ x ^ 2 ≤ ∫ x, states.potential x * ψ x ^ 2 ∧
      ∫ x, (enuc - eref + 45 * c00) * ψ x ^ 2 + ∑ i, Ve (x i) * ψ x ^ 2 + ∑ i, ∑ j ∈ Iio i, Ws (x i - x j) * ψ x ^ 2 =
      (enuc - eref + 45 * c00) + (∑ i, ∫ x, Ve (x i) * ψ x ^ 2) + ∑ i, ∑ j ∈ Iio i, ∫ x, Ws (x i - x j) * ψ x ^ 2 := by
    have r : Rapid fun x => ψ x ^ 2 := by fun_prop
    have a := r.integrable.const_mul (enuc - eref + 45 * c00)
    --> a : Integrable (fun x => (enuc - eref + 45 * c00) * ψ x ^ 2) volume
    have b (i) (_ : i ∈ univ) := ((w.comp (Slice.one (N := 10) i).onto).mul_rapid r).integrable
    --> b : ∀ i ∈ univ, Integrable (fun x => Ve ((Slice.one i).get x) * ψ x ^ 2) volume
    simp only [Slice.one_get] at b
    --> b : ∀ i ∈ univ, Integrable (fun x => Ve (x i) * ψ x ^ 2) volume
    have c (i j) (_ : j ∈ Iio i) := ((w2 i j).mul_rapid r).integrable
    --> c : ∀ (i j : Fin 10), j ∈ Iio i → Integrable (fun x => Ws (x i - x j) * ψ x ^ 2) volume
    have d (i) (_ : i ∈ univ) := integrable_finsetSum _ (c i)
    --> d : ∀ i ∈ univ, Integrable (fun a => ∑ i_1 < i, Ws (a i - a i_1) * ψ a ^ 2) volume
    have ab := a.fun_add (integrable_finsetSum _ b)
    --> ab : Integrable (fun i => (enuc - eref + 45 * c00) * ψ i ^ 2 + ∑ i_1, Ve (i i_1) * ψ i ^ 2) volume
    constructor
    --> ⊢ ∫ (x : Fin 10 → Space), (enuc - eref + 45 * c00) * ψ x ^ 2 + ∑ i, Ve (x i) * ψ x ^ 2 + ∑ i, ∑ j < i, Ws (x i - x j) * ψ x ^ 2 ≤ ∫ (x : Fin 10 → Space), states.potential x * ψ x ^ 2
    · exact integral_mono (ab.fun_add (integrable_finsetSum _ d)) (wv.mul_rapid r).integrable fun x => by
        --> x : Fin 10 → Space  ⊢ … ≤ states.potential x * ψ x ^ 2
        simpa only [add_mul, sum_mul] using mul_le_mul_of_nonneg_right (pot_ge R x) (sq_nonneg (ψ x))
    --> ⊢ ∫ (x : Fin 10 → Space), (enuc - eref + 45 * c00) * ψ x ^ 2 + ∑ i, Ve (x i) * ψ x ^ 2 + ∑ i, ∑ j < i, Ws (x i - x j) * ψ x ^ 2 = (enuc - eref + 45 * c00 + ∑ i, ∫ (x : Fin 10 → Space), Ve (x i) * ψ x ^ 2) + ∑ i, ∑ j < i, ∫ (x : Fin 10 → Space), Ws (x i - x j) * ψ x ^ 2
    · rw [integral_add ab (integrable_finsetSum _ d), integral_add a (integrable_finsetSum _ b), integral_const_mul, n, mul_one, integral_finsetSum _ b, integral_finsetSum _ d]
      --> ⊢ (enuc - eref + 45 * c00 + ∑ i, ∫ (a : Config 10), Ve (a i) * ψ a ^ 2) + ∑ i, ∫ (a : Config 10), ∑ i_1 < i, Ws (a i - a i_1) * ψ a ^ 2 = …
      simp only [integral_finsetSum _ (c _)]
  rw [energy_eq wv t.trial]
  --> ⊢ eLow - oc0 1 * P0 S.toCar ≤ ∑ i, (∫ (x : Config 10), gradSqOf i ψ x) / (2 * states.mass i) + ∫ (x : Fin 10 → Space), states.potential x * ψ x ^ 2
  simp only [show ∀ i, states.mass i = 1 from fun _ => rfl, mul_one, eLow, Ln, tr] at s ⊢; /-> s : 0 ≤ K0 + oc0 1 * P0 S.toCar + ∑ i ∈ range ML, ∑ j ∈ range ML, K1 i j * γ S.toCar i j + S4 ML fun p q r s => K2 p q r s * Γ S.toCar p q r s  ⊢ enuc - eref + 45 * c00 + 10 * e00 - K0 - oc0 1 * P0 S.toCar ≤ ∑ x, (∫ (x_1 : Config 10), gradSqOf x ψ x_1) / 2 + … -/ linarith [i.1, i.2]
lemma lower_bound (F : Low.Facts) (reg : Regular states) : eLow - oc0 1 / 4 ≤ quantity := by
  have sub := reg.sector.subspace
  --> sub : IsSubspace fun ψ => Test ψ ∧ states.Allowed ψ
  have g (ψ) (h : Test ψ ∧ states.Allowed ψ) : ∃ p ≤ 1, (amp ψ = 0 → p = 0) ∧ (eLow - oc0 1 * p) * ∫ x, ψ x ^ 2 ≤ states.energy ψ := by
    rcases (integral_nonneg fun x => sq_nonneg (ψ x) : 0 ≤ ∫ x, ψ x ^ 2).eq_or_lt with z | z
    --> z : 0 = ∫ (x : Fin 10 → Space), ψ x ^ 2
    · obtain ⟨b, hb⟩ := reg.bounded; /-> b : ℝ;  hb : AtLeast states b -/ exact ⟨0, by simpa [← z] using hb ψ h.1 h.2⟩
    --> z : 0 < ∫ (x : Fin 10 → Space), ψ x ^ 2
    obtain ⟨c, hc⟩ : ∃ c : ℝ, c ^ 2 * ∫ x, ψ x ^ 2 = 1 := ⟨(√(∫ x, ψ x ^ 2))⁻¹, by rw [inv_pow, sq_sqrt z.le]; /-> ⊢ (∫ (x : Fin 10 → Space), ψ x ^ 2)⁻¹ * ∫ (x : Fin 10 → Space), ψ x ^ 2 = 1 -/ field_simp⟩
    have k := sub.closed c ψ 0 h sub.zero
    --> k : Test (c • ψ + 0) ∧ states.Allowed (c • ψ + 0)
    have a := amp_lin (c - 1) h.1 h.1
    --> a : amp ((c - 1) • ψ + ψ) = (c - 1) * amp ψ + amp ψ
    rw [add_zero] at k; rw [show (c - 1) • ψ + ψ = c • ψ by module] at a
    --> k : Test (c • ψ) ∧ states.Allowed (c • ψ);  a : amp (c • ψ) = (c - 1) * amp ψ + amp ψ
    obtain ⟨p, p1, p0, e⟩ := state_ge P O Oc So C Le R E B ⟨k.1.1, k.1.2, k.2, by simpa [mul_pow, integral_const_mul] using hc⟩
    --> p : ℝ;  p1 : p ≤ 1;  p0 : amp (c • ψ) = 0 → p = 0;  e : eLow - oc0 1 * p ≤ states.energy (c • ψ)
    refine ⟨p, p1, fun z => p0 (by simp [a, z]), ?_⟩
    --> ⊢ (eLow - oc0 1 * p) * ∫ (x : Fin 10 → Space), ψ x ^ 2 ≤ states.energy ψ
    have := form_sum_sum reg.weight {0} {0} (fun _ : ℕ => c) (fun _ : ℕ => c) (fun _ _ => h.1.trial) fun _ _ => h.1.trial
    --> this : (form states (fun x => ∑ i ∈ {0}, c * ψ x) fun x => ∑ j ∈ {0}, c * ψ x) = ∑ i ∈ {0}, ∑ j ∈ {0}, c * form states ψ ψ * c
    simp only [sum_singleton, form_self] at this
    --> this : (states.energy fun x => c * ψ x) = c * states.energy ψ * c
    refine (mul_le_mul_of_nonneg_right (e.trans_eq this) z.le).trans_eq (by linear_combination states.energy ψ * hc)
  obtain ⟨e0, l0, -⟩ := F.1
  --> e0 : eLow ≤ 0;  l0 : 0 ≤ oc0 1
  have a : eLow - oc0 1 ≤ states.level 0 := le_level (D := fun ψ => Test ψ ∧ states.Allowed ψ) (indexLE_zero.2 fun ψ h => by
    --> ψ : Config 10 → ℝ;  h : Test ψ ∧ states.Allowed ψ
    --> ⊢ 0 ≤ form states ψ ψ - (eLow - oc0 1) * ∫ (x : Config 10), ψ x ^ 2
    obtain ⟨p, p1, -, e⟩ := g ψ h
    --> p : ℝ;  p1 : p ≤ 1;  e : (eLow - oc0 1 * p) * ∫ (x : Fin 10 → Space), ψ x ^ 2 ≤ states.energy ψ
    rw [form_self]
    --> ⊢ 0 ≤ states.energy ψ - (eLow - oc0 1) * ∫ (x : Config 10), ψ x ^ 2
    exact sub_nonneg.2 (le_trans (mul_le_mul_of_nonneg_right (show eLow - oc0 1 ≤ eLow - oc0 1 * p by nlinarith) (by positivity)) e)) (fun _ => And.intro) (.inl (by linarith))
  have b (k) : eLow ≤ states.level (k + 1) := le_level (IndexLE.of_conditions sub {0} (fun _ : ℕ => amp) (fun _ _ t f g a b => amp_lin t a.1 b.1) (by simp) fun ψ h z => by
    --> k : ℕ;  ψ : Config 10 → ℝ;  h : Test ψ ∧ states.Allowed ψ;  z : ∀ a ∈ {0}, amp ψ = 0
    --> ⊢ 0 ≤ form states ψ ψ - eLow * ∫ (x : Config 10), ψ x ^ 2
    obtain ⟨p, -, p0, e⟩ := g ψ h
    --> p : ℝ;  p0 : amp ψ = 0 → p = 0
    --> e : (eLow - oc0 1 * p) * ∫ (x : Fin 10 → Space), ψ x ^ 2 ≤ states.energy ψ
    simpa [form_self, p0 (z 0 (by simp))] using e) (fun _ => And.intro) (.inl e0)
  simp only [quantity, sum_range_succ, sum_range_zero]; /-> ⊢ eLow - oc0 1 / 4 ≤ (0 + states.level 0 + states.level 1 + states.level 2 + states.level 3) / 4 -/ linarith [b 0, b 1, b 2]
end W
end
end

-- Module Main
theorem Facts.Prim (h : _root_.Facts) : Prim.Facts :=
  ⟨h.1, h.2.1, trivial⟩
theorem Facts.OrbU (h : _root_.Facts) : OrbU.Facts :=
  ⟨h.2.2.1, h.2.2.2.1, h.2.2.2.2.1, h.2.2.2.2.2.1, h.2.2.2.2.2.2.1, h.2.2.2.2.2.2.2.1, trivial⟩
theorem Facts.Up (h : _root_.Facts) : Up.Facts := …  -- left out, as it's much like another proof
theorem Facts.Occ (h : _root_.Facts) : Occ.Facts :=
  ⟨h.2.2.2.2.2.2.2.2.2.2.2.2.2.2.2.1, h.2.2.2.2.2.2.2.2.2.2.2.2.2.2.2.2.1, trivial⟩
theorem Facts.OrbL (h : _root_.Facts) : OrbL.Facts := …  -- left out, as it's much like another proof
theorem Facts.Sos (h : _root_.Facts) : Sos.Facts :=
  ⟨h.2.2.2.2.2.2.2.2.2.2.2.2.2.2.2.2.2.2.2.2.2.2.2.1, trivial⟩
theorem Facts.Cov (h : _root_.Facts) : Cov.Facts := …  -- left out, as it's much like another proof
theorem Facts.Leh (h : _root_.Facts) : Leh.Facts :=
  ⟨h.2.2.2.2.2.2.2.2.2.2.2.2.2.2.2.2.2.2.2.2.2.2.2.2.2.2.2.1, h.2.2.2.2.2.2.2.2.2.2.2.2.2.2.2.2.2.2.2.2.2.2.2.2.2.2.2.2.1, trivial⟩
theorem Facts.Rad (h : _root_.Facts) : Rad.Facts := …  -- left out, as it's much like another proof
theorem Facts.Ext (h : _root_.Facts) : Ext.Facts := …  -- left out, as it's much like another proof
theorem Facts.Pb (h : _root_.Facts) : Pb.Facts := …  -- left out, as it's much like another proof
theorem Facts.Low (h : _root_.Facts) : Low.Facts :=
  ⟨h.2.2.2.2.2.2.2.2.2.2.2.2.2.2.2.2.2.2.2.2.2.2.2.2.2.2.2.2.2.2.2.2.2.2.2.2.2.2.2.2.2.2.2.2.2.1, trivial⟩
section
theorem main : Facts → Claim (-76.7021) ∧ ¬Claim (-76.14832) := fun h => by
  --> ⊢ Claim (-76.7021) ∧ ¬Claim (-76.14832)
  constructor
  --> ⊢ Claim (-76.7021)
  · exact h.Low.1.2.2.trans (W.lower_bound h.Prim h.OrbL h.Occ h.Sos h.Cov h.Leh h.Rad h.Ext h.Pb h.Low (W.U.regular h.Up h.Prim h.OrbU))
  --> ⊢ ¬Claim (-76.14832)
  · have l (k) (hk : k < 4) := W.U.level_lt h.Up h.Prim h.OrbU hk
    --> l : ∀ k < 4, states.level k < Numerics.Eu k
    have e := h.Up.2.2.2.2.2.2.1
    --> e : (∑ k ∈ Finset.range 4, Numerics.Eu k) / 4 ≤ -76.14832
    simp only [Claim, quantity, Finset.sum_range_succ, Finset.sum_range_zero, not_le] at e ⊢
    --> e : (0 + Numerics.Eu 0 + Numerics.Eu 1 + Numerics.Eu 2 + Numerics.Eu 3) / 4 ≤ -76.14832
    --> ⊢ (0 + states.level 0 + states.level 1 + states.level 2 + states.level 3) / 4 < -76.14832
    linarith [l 0 (by omega), l 1 (by omega), l 2 (by omega), l 3 (by omega)]
end
```
